# Ballistic spin transport in the XXZ chain: bounds proved in Lean

## Problem

I want a rigorous lower bound on the part of the spin current that never decays in the spin-1/2 XXZ chain at infinite temperature. It is proportional to the spin Drude weight, and if it is positive then spin moves ballistically, despite the interactions. The Hamiltonian is H = Σᵢ (Sᵢˣ Sᵢ₊₁ˣ + Sᵢʸ Sᵢ₊₁ʸ + Δ Sᵢᶻ Sᵢ₊₁ᶻ) with Δ = cos(2π/5), on a ring of L sites, and ħ = 1. The current is J = Σᵢ (Sᵢˣ Sᵢ₊₁ʸ − Sᵢʸ Sᵢ₊₁ˣ), and its autocorrelation per site is C(t) = tr[J(t) J]/(L 2ᴸ), which starts at 1/8. The quantity is the long-time average of C(t), with the limit of large L taken first. The known value, from generalized hydrodynamics (Ilievski and De Nardis, arXiv:1702.02930), is 0.079579.

## Result

The exact value is 0.079579486196782671641558036058629435446225586769117695810236221643051109046447… The proved lower and upper bounds agree to 998999 decimal places. The bounds differ by 1.3e-998999 of the upper one. The known value quoted above is only approximate.

## The claim in Lean 4

```lean
import Mathlib

open MeasureTheory

/-- The anisotropy is the cosine of `π * numerator / denominator`. -/
abbrev numerator : ℕ := 2

/-- The denominator of that fraction. -/
abbrev denominator : ℕ := 5

/-- Operators on spins 1/2 at the sites `Λ`. In a basis state each spin is up (0) or down (1). -/
abbrev Operator (Λ : Type) := Matrix (Λ → Fin 2) (Λ → Fin 2) ℂ

/-- The x, y and z components of one spin. -/
noncomputable def spinMatrix : Fin 3 → Matrix (Fin 2) (Fin 2) ℂ :=
  ![!![0, 1 / 2; 1 / 2, 0], !![0, -Complex.I / 2; Complex.I / 2, 0], !![1 / 2, 0; 0, -1 / 2]]

/-- Component `a` of the spin at site `x`. -/
noncomputable def spin {Λ : Type} [Fintype Λ] [DecidableEq Λ] (a : Fin 3) (x : Λ) : Operator Λ :=
  .of fun s t => if ∀ y, y ≠ x → s y = t y then spinMatrix a (s x) (t x) else 0

/-- The Hamiltonian of a ring of `L` spins. -/
noncomputable def hamiltonian (L : ℕ) [NeZero L] : Operator (ZMod L) :=
  ∑ x, (spin 0 x * spin 0 (x + 1) + spin 1 x * spin 1 (x + 1) +
    Real.cos (Real.pi * numerator / denominator) • (spin 2 x * spin 2 (x + 1)))

/-- The total spin current. -/
noncomputable def current (L : ℕ) [NeZero L] : Operator (ZMod L) :=
  ∑ x, (spin 0 x * spin 1 (x + 1) - spin 1 x * spin 0 (x + 1))

/-- The evolution over a time `t`. `NormedSpace.exp` is the exponential of a matrix. -/
noncomputable def evolution (L : ℕ) [NeZero L] (t : ℝ) : Operator (ZMod L) :=
  NormedSpace.exp ((-Complex.I * t) • hamiltonian L)

/-- The current's autocorrelation per site, at infinite temperature. -/
noncomputable def autocorrelation (L : ℕ) [NeZero L] (t : ℝ) : ℝ :=
  (evolution L (-t) * current L * evolution L t * current L).trace.re / (L * 2 ^ L)

/-- However long the time `T`, on every large enough ring, the current's average over that time has a
mean square of at least `bound` per site. -/
def Claim (bound : ℝ) : Prop :=
  ∀ T : ℝ, 0 < T → ∀ᶠ L : ℕ in Filter.atTop, ∀ [NeZero L],
    bound ≤ (∫ s in (0 : ℝ)..T, ∫ t in (0 : ℝ)..T, autocorrelation L (t - s)) / T ^ 2
```

## Numerical facts

These assertions were checked in ball arithmetic. The proof assumes them, as the proposition `Facts` about exact real numbers, with their definitions in the namespace `Numerics`. A body of `...` stands for an array in the certificate.

```python
bits = 512

# The start of Newton's method for exp(2 pi i / m). Lean's kernel computes the other digits.
assert abs(35781723388511148928263063171375329196250653127332474941666743431503116552011 / real(2) ** 256 - cos(2 * pi / 5)) <= 1 / real(2) ** 256
assert abs(110124821004579486771135949735167008104627882066688963087558142878611465630746 / real(2) ** 256 - sin(2 * pi / 5)) <= 1 / real(2) ** 256
```

## Proof

Comments that start with `-->` or `/->` are Lean's own output: what is new in the first goal and its hypotheses before the next tactic, apart from very long entries. In them, … is a subterm that hasn't changed since that goal or hypothesis was last shown.

```lean
/-! ## Spin rings, their trace norms, and locality -/
noncomputable section
namespace XXZ
open Filter Topology ComplexConjugate Finset
open scoped Matrix.Norms.L2Operator

abbrev M2 := Matrix (Fin 2) (Fin 2) ℂ
def sp : M2 := !![0, 1; 0, 0]
def sm : M2 := !![0, 0; 1, 0]
def sz : M2 := !![1, 0; 0, -1]

macro "mat2" : tactic => `(tactic|
  (ext i j; fin_cases i <;> fin_cases j <;>
    simp [sp, sm, sz, Matrix.mul_apply, Fin.sum_univ_two, -Matrix.cons_mul] <;> ring))

/-- The commutator. -/
def ad {A : Type*} [Ring A] [Algebra ℂ A] : A →ₗ[ℂ] A →ₗ[ℂ] A :=
  LinearMap.mul ℂ A - (LinearMap.mul ℂ A).flip
lemma ad_eq {A : Type*} [Ring A] [Algebra ℂ A] (a b : A) : ad a b = a * b - b * a := rfl
lemma ad_zero {A : Type*} [Ring A] [Algebra ℂ A] {a b : A} (h : Commute a b) : ad a b = 0 := by
  rw [ad_eq, h.eq, sub_self]

/-- A ring of `L` spins, with its normalised trace. -/
structure Chain where
  L : ℕ
  three : 3 ≤ L
  A : Type
  [inst : CStarAlgebra A]
  tau : A →L[ℂ] ℂ
  tau_one : tau 1 = 1
  tau_comm : ∀ a b, tau (a * b) = tau (b * a)
  tau_star : ∀ a, tau (star a) = conj (tau a)
  tau_pos : ∀ a, 0 ≤ (tau (star a * a)).re
  site : ZMod L → M2 →⋆ₐ[ℂ] A
  comm : ∀ x y p p', x ≠ y → Commute (site x p) (site y p')
  center : ∀ a : A, (∀ x p, Commute (site x p) a) → ∃ c : ℂ, a = c • 1

attribute [instance] Chain.inst
instance (C : Chain) : NeZero C.L := ⟨by have := C.three; /-> this : 3 ≤ C.L  ⊢ C.L ≠ 0 -/ omega⟩
variable {C : Chain}
lemma Chain.L1 (C : Chain) : (1 : ℝ) ≤ C.L := by have := C.three; /-> this : 3 ≤ C.L -/ exact_mod_cast (by omega)
lemma Chain.L0 (C : Chain) : (0 : ℝ) < C.L := by linarith [C.L1]
instance : Nontrivial C.A := ⟨⟨1, 0, fun h => by simpa [h] using C.tau_one⟩⟩

@[reducible] def Chain.core (C : Chain) : PreInnerProductSpace.Core ℂ C.A where
  inner a b := C.tau (star a * b)
  conj_inner_symm a b := by simp [← C.tau_star]
  re_inner_nonneg a := C.tau_pos a
  add_left a b c := by simp [add_mul]
  smul_left a b r := by simp

def n2 (a : C.A) : ℝ := √(C.tau (star a * a)).re
lemma n2_nonneg (a : C.A) : 0 ≤ n2 a := Real.sqrt_nonneg _
lemma n2_sq (a : C.A) : n2 a ^ 2 = (C.tau (star a * a)).re := Real.sq_sqrt (C.tau_pos a)
lemma tau_self (a : C.A) : C.tau (star a * a) = ((n2 a ^ 2 : ℝ) : ℂ) := by
  rw [n2_sq]; /-> ⊢ C.tau (star a * a) = ↑(C.tau (star a * a)).re -/ exact (Complex.conj_eq_iff_re.1 (by simp [← C.tau_star])).symm
@[simp] lemma n2_star (a : C.A) : n2 (star a) = n2 a := by simp [n2, C.tau_comm a]
@[simp] lemma n2_zero : n2 (0 : C.A) = 0 := by simp [n2]
@[simp] lemma n2_one : n2 (1 : C.A) = 1 := by simp [n2, C.tau_one]
@[simp] lemma n2_neg (a : C.A) : n2 (-a) = n2 a := by simp [n2]
lemma tau_le (a b : C.A) : ‖C.tau (a * b)‖ ≤ n2 a * n2 b := by
  have h : ‖C.tau (star (star a) * b)‖ ≤ n2 (star a) * n2 b :=
    @InnerProductSpace.Core.norm_inner_le_norm ℂ C.A _ _ _ C.core (star a) b
  simpa using h
lemma n2_smul (c : ℂ) (a : C.A) : n2 (c • a) = ‖c‖ * n2 a := by
  have := n2_nonneg a
  --> this : 0 ≤ n2 a
  rw [← sq_eq_sq₀ (n2_nonneg _) (by positivity)]
  --> ⊢ n2 (c • a) ^ 2 = (‖c‖ * n2 a) ^ 2
  apply Complex.ofReal_injective
  --> ⊢ ↑(n2 (c • a) ^ 2) = ↑((‖c‖ * n2 a) ^ 2)
  rw [← tau_self, star_smul, smul_mul_smul, map_smul, tau_self]
  --> ⊢ (star c * c) • ↑(n2 a ^ 2) = ↑((‖c‖ * n2 a) ^ 2)
  simp [Complex.conj_mul', mul_pow]
lemma n2_add (a b : C.A) : n2 (a + b) ≤ n2 a + n2 b := by
  apply le_of_sq_le_sq _ (add_nonneg (n2_nonneg _) (n2_nonneg _))
  --> ⊢ n2 (a + b) ^ 2 ≤ (n2 a + n2 b) ^ 2
  have h1 := (Complex.re_le_norm _).trans (tau_le (star a) b)
  --> h1 : (C.tau (star a * b)).re ≤ n2 (star a) * n2 b
  have h2 := (Complex.re_le_norm _).trans (tau_le (star b) a)
  --> h2 : (C.tau (star b * a)).re ≤ n2 (star b) * n2 a
  rw [n2_sq]
  --> ⊢ (C.tau (star (a + b) * (a + b))).re ≤ (n2 a + n2 b) ^ 2
  simp only [star_add, add_mul, mul_add, map_add, Complex.add_re, ← n2_sq, n2_star] at *
  --> h1 : (C.tau (star a * b)).re ≤ n2 a * n2 b;  h2 : (C.tau (star b * a)).re ≤ n2 b * n2 a
  --> ⊢ n2 a ^ 2 + (C.tau (star b * a)).re + ((C.tau (star a * b)).re + n2 b ^ 2) ≤ (n2 a + n2 b) ^ 2
  nlinarith
lemma n2_sub (a b : C.A) : n2 (a - b) ≤ n2 a + n2 b := by
  simpa [sub_eq_add_neg] using n2_add a (-b)
lemma n2_rev (a b : C.A) : n2 (a - b) = n2 (b - a) := by rw [← n2_neg, neg_sub]
lemma n2_sum {ι : Type*} (s : Finset ι) (f : ι → C.A) : n2 (∑ i ∈ s, f i) ≤ ∑ i ∈ s, n2 (f i) :=
  Finset.le_sum_of_subadditive n2 n2_zero.le n2_add s f
lemma n2_sumL {f : ZMod C.L → C.A} {c : ℝ} (h : ∀ x, n2 (f x) ≤ c) : n2 (∑ x, f x) ≤ C.L * c :=
  (n2_sum _ _).trans ((sum_le_sum fun x _ => h x).trans (by simp))
lemma n2_mul (a b : C.A) : n2 (a * b) ≤ ‖a‖ * n2 b := by
  let _ := CStarAlgebra.spectralOrder C.A
  have := CStarAlgebra.spectralOrderedRing C.A
  --> this : StarOrderedRing C.A
  obtain ⟨c, hc⟩ := CStarAlgebra.nonneg_iff_eq_star_mul_self.1
    (sub_nonneg.2 (CStarAlgebra.star_mul_le_algebraMap_norm_sq (a := a)))
  --> c : C.A;  hc : (algebraMap ℝ C.A) (‖a‖ ^ 2) - star a * a = star c * c
  apply le_of_sq_le_sq _ (mul_nonneg (norm_nonneg _) (n2_nonneg _))
  --> ⊢ n2 (a * b) ^ 2 ≤ (‖a‖ * n2 b) ^ 2
  have h := C.tau_pos (c * b)
  --> h : 0 ≤ (C.tau (star (c * b) * (c * b))).re
  have e : star (c * b) * (c * b) = (‖a‖ ^ 2) • (star b * b) - star (a * b) * (a * b) := by
    rw [star_mul, mul_assoc, ← mul_assoc (star c), ← hc, Algebra.algebraMap_eq_smul_one]
    --> ⊢ star b * ((‖a‖ ^ 2 • 1 - star a * a) * b) = ‖a‖ ^ 2 • (star b * b) - star (a * b) * (a * b)
    simp [sub_mul, mul_sub, mul_assoc]
  rw [e, map_sub, ContinuousLinearMap.map_smul_of_tower, Complex.sub_re, Complex.smul_re,
    ← n2_sq, ← n2_sq] at h
  --> h : 0 ≤ ‖a‖ ^ 2 • n2 b ^ 2 - n2 (a * b) ^ 2
  simpa [mul_pow] using h
lemma n2_mul' (a b : C.A) : n2 (b * a) ≤ ‖a‖ * n2 b := by
  rw [← n2_star, star_mul]; /-> ⊢ n2 (star a * star b) ≤ ‖a‖ * n2 b -/ simpa using n2_mul (star a) (star b)
lemma n2_le (a : C.A) : n2 a ≤ ‖a‖ := by simpa using n2_mul a 1
lemma n2_ad (a b : C.A) : n2 (ad a b) ≤ 2 * ‖a‖ * n2 b := by
  rw [ad_eq]; /-> ⊢ n2 (a * b - b * a) ≤ 2 * ‖a‖ * n2 b -/ linarith [n2_sub (a * b) (b * a), n2_mul a b, n2_mul' a b]
lemma norm_ad (a b : C.A) : ‖ad a b‖ ≤ 2 * ‖a‖ * ‖b‖ := by
  rw [ad_eq]; /-> ⊢ ‖a * b - b * a‖ ≤ 2 * ‖a‖ * ‖b‖ -/ linarith [norm_sub_le (a * b) (b * a), norm_mul_le a b, norm_mul_le b a]
lemma tau_ad (a b c : C.A) : C.tau (a * ad b c) = C.tau (ad a b * c) := by
  simp only [ad_eq, mul_sub, sub_mul, map_sub, mul_assoc, C.tau_comm b]
lemma tau_ad_le (z a b : C.A) : ‖C.tau (z * ad a b)‖ ≤ 2 * ‖z‖ * n2 a * n2 b := by
  rw [tau_ad]; /-> ⊢ ‖C.tau ((ad z) a * b)‖ ≤ 2 * ‖z‖ * n2 a * n2 b -/ exact (tau_le _ _).trans (mul_le_mul_of_nonneg_right (n2_ad _ _) (n2_nonneg _))
lemma tau_le' (z a : C.A) : ‖C.tau (z * a)‖ ≤ ‖z‖ * n2 a :=
  (tau_le _ _).trans (mul_le_mul_of_nonneg_right (n2_le _) (n2_nonneg _))
lemma norm_site (x : ZMod C.L) (p : M2) : ‖C.site x p‖ ≤ ‖p‖ :=
  NonUnitalStarAlgHom.norm_apply_le _ _

/-- `a` does not act on the site `x`. -/
def Off (x : ZMod C.L) (a : C.A) : Prop := ∀ p, Commute (C.site x p) a

def Chain.loc (C : Chain) (S : Set (ZMod C.L)) : Subalgebra ℂ C.A :=
  Algebra.adjoin ℂ {a | ∃ x ∈ S, ∃ p, a = C.site x p}
lemma site_loc {S : Set (ZMod C.L)} {x} (h : x ∈ S) (p : M2) : C.site x p ∈ C.loc S :=
  Algebra.subset_adjoin ⟨x, h, p, rfl⟩
lemma loc_mono {S T : Set (ZMod C.L)} {a} (h : a ∈ C.loc S) (hs : S ⊆ T) : a ∈ C.loc T :=
  Algebra.adjoin_le (by rintro _ ⟨x, hx, p, rfl⟩; exact site_loc (hs hx) p) h
lemma loc_comm {S : Set (ZMod C.L)} {a b} (h : a ∈ C.loc S) (hb : ∀ x ∈ S, Off x b) :
    Commute a b :=
  (Algebra.commute_of_mem_adjoin_of_forall_mem_commute h
    (by rintro _ ⟨x, hx, p, rfl⟩; exact (hb x hx p).symm)).symm
lemma loc_off {S : Set (ZMod C.L)} {a x} (h : a ∈ C.loc S) (hx : x ∉ S) : Off x a :=
  fun _ => (loc_comm h fun _ hy _ => C.comm _ _ _ _ (by rintro rfl; exact hx hy)).symm

def pauli : Fin 4 → M2 := ![1, !![0, 1; 1, 0], !![0, -Complex.I; Complex.I, 0], sz]
lemma pauli_sq (k) : pauli k * pauli k = 1 := by
  fin_cases k <;> simp only [pauli] <;> mat2
lemma pauli_star (k) : star (pauli k) = pauli k := by
  fin_cases k <;> simp only [pauli] <;> mat2
lemma norm_pauli (x : ZMod C.L) (k) : ‖C.site x (pauli k)‖ = 1 := by
  apply CStarRing.norm_of_mem_unitary
  --> ⊢ (C.site x) (pauli k) ∈ unitary C.A
  constructor <;> rw [← map_star, ← map_mul, pauli_star, pauli_sq, map_one]

/-- The partial trace over one site. -/
def cex (x : ZMod C.L) (a : C.A) : C.A :=
  (1 / 4 : ℂ) • ∑ k, C.site x (pauli k) * a * C.site x (pauli k)
lemma cex_sub (x : ZMod C.L) (a b : C.A) : cex x (a - b) = cex x a - cex x b := by
  simp [cex, mul_sub, sub_mul, smul_sub]
lemma cex_fix {x : ZMod C.L} {a : C.A} (h : Off x a) : cex x a = a := by
  simp only [cex, (h _).eq, mul_assoc, ← map_mul, pauli_sq, map_one, mul_one, Fin.sum_univ_four]
  --> ⊢ (1 / 4) • (a + a + a + a) = a
  module
lemma norm_cex (x : ZMod C.L) (a : C.A) : ‖cex x a‖ ≤ ‖a‖ := by
  have : ‖∑ k, C.site x (pauli k) * a * C.site x (pauli k)‖ ≤ ∑ _k : Fin 4, ‖a‖ :=
    norm_sum_le_of_le _ fun k _ => norm_mul₃_le.trans (by simp [norm_pauli])
  rw [cex, norm_smul]; norm_num at this ⊢; /-> this : ‖∑ k, (C.site x) (pauli k) * a * (C.site x) (pauli k)‖ ≤ 4 * ‖a‖  ⊢ 1 / 4 * ‖∑ k, (C.site x) (pauli k) * a * (C.site x) (pauli k)‖ ≤ ‖a‖ -/ linarith
lemma cex_off' {x y : ZMod C.L} {a : C.A} (h : Off y a) : Off y (cex x a) := by
  by_cases e : y = x
  --> e : y = x
  · subst e; /-> ⊢ Off y (cex y a) -/ rwa [cex_fix h]
  --> e : ¬y = x
  · exact fun p => (Commute.sum_right _ _ _ fun k _ =>
      ((C.comm _ _ _ _ e).mul_right (h p)).mul_right (C.comm _ _ _ _ e)).smul_right _
lemma cex_off (x : ZMod C.L) (a : C.A) : Off x (cex x a) := by
  intro p
  --> p : M2  ⊢ Commute ((C.site x) p) (cex x a)
  have key (u v : M2) : C.site x u * a * C.site x v = ∑ i, ∑ j, ∑ k, ∑ l,
      (u k l * v i j) • (C.site x (Matrix.single k l 1) * a * C.site x (Matrix.single i j 1)) := by
    have e (u : M2) : C.site x u = ∑ i, ∑ j, u i j • C.site x (Matrix.single i j 1) := by
      simp only [← map_smul, ← map_sum]; congr 1; /-> ⊢ u = ∑ x, ∑ x_1, u x x_1 • Matrix.single x x_1 1 -/ mat2
    rw [e u, e v]
    --> ⊢ (∑ i, ∑ j, u i j • (C.site x) (Matrix.single i j 1)) * a * ∑ i, ∑ j, v i j • (C.site x) (Matrix.single i j 1) = …
    simp only [Fin.sum_univ_two, add_mul, mul_add, smul_mul_assoc, mul_smul_comm]
    module
  apply Commute.smul_right
  --> ⊢ Commute ((C.site x) p) (∑ k, (C.site x) (pauli k) * a * (C.site x) (pauli k))
  have e1 (k) : C.site x p * (C.site x (pauli k) * a * C.site x (pauli k)) =
    C.site x (p * pauli k) * a * C.site x (pauli k) := by simp [mul_assoc]
  have e2 (k) : (C.site x (pauli k) * a * C.site x (pauli k)) * C.site x p =
    C.site x (pauli k) * a * C.site x (pauli k * p) := by simp [mul_assoc]
  rw [commute_iff_eq, mul_sum, sum_mul]
  --> ⊢ ∑ i, (C.site x) p * ((C.site x) (pauli i) * a * (C.site x) (pauli i)) = ∑ i, (C.site x) (pauli i) * a * (C.site x) (pauli i) * (C.site x) p
  simp only [e1, e2]
  --> ⊢ ∑ x_1, (C.site x) (p * pauli x_1) * a * (C.site x) (pauli x_1) = ∑ x_1, (C.site x) (pauli x_1) * a * (C.site x) (pauli x_1 * p)
  simp only [key (p * _), key (pauli _), Fin.sum_univ_four, Fin.sum_univ_two, Matrix.mul_apply]
  match_scalars <;> simp [pauli, sz] <;> grind [Complex.I_sq]
lemma tau_cex {x : ZMod C.L} (a) {b : C.A} (h : Off x b) : C.tau (cex x a * b) = C.tau (a * b) := by
  have this (k) : C.tau (C.site x (pauli k) * a * C.site x (pauli k) * b) = C.tau (a * b) := by
    rw [mul_assoc _ _ b, (h _).eq, ← mul_assoc, C.tau_comm]
    --> ⊢ C.tau ((C.site x) (pauli k) * ((C.site x) (pauli k) * a * b)) = C.tau (a * b)
    simp only [← mul_assoc, ← map_mul, pauli_sq, map_one, one_mul]
  simp [cex, sum_mul, this]
lemma tau_site {x : ZMod C.L} (p : M2) {b : C.A} (h : Off x b) :
    C.tau (C.site x p * b) = p.trace / 2 * C.tau b := by
  have : cex x (C.site x p) = C.site x ((p.trace / 2) • 1) := by
    simp only [cex, ← map_mul, ← map_sum, ← map_smul]; congr 1
    --> ⊢ (1 / 4) • ∑ x, pauli x * p * pauli x = (Matrix.trace p / 2) • 1
    ext i j
    --> i j : Fin 2  ⊢ ((1 / 4) • ∑ x, pauli x * p * pauli x) i j = ((Matrix.trace p / 2) • 1) i j
    simp only [Fin.sum_univ_four, Matrix.smul_apply, Matrix.add_apply, Matrix.mul_apply,
      Fin.sum_univ_two, Matrix.trace_fin_two]
    fin_cases i <;> fin_cases j <;> simp [pauli, sz] <;> grind [Complex.I_sq]
  rw [← tau_cex _ h, this]; /-> ⊢ C.tau ((C.site x) ((Matrix.trace p / 2) • 1) * b) = Matrix.trace p / 2 * C.tau b -/ simp
lemma Off.star {x : ZMod C.L} {a : C.A} (h : Off x a) : Off x (star a) := fun p => by
  --> ⊢ Commute ((C.site x) p) (Star.star a)
  simpa [map_star] using (h (Star.star p)).star_star

/-- `a` is within `c` of an operator that does not act on the site `x`. -/
def Near (x : ZMod C.L) (a : C.A) (c : ℝ) : Prop := ∃ b, Off x b ∧ ‖a - b‖ ≤ c
lemma Near.mono {x : ZMod C.L} {a : C.A} {c d} (h : Near x a c) (e : c ≤ d) : Near x a d :=
  let ⟨b, h1, h2⟩ := h; ⟨b, h1, h2.trans e⟩
lemma near_norm (x : ZMod C.L) (a : C.A) : Near x a ‖a‖ := ⟨0, fun _ => by simp, by simp⟩

/-- The martingale decomposition of a traceless operator. -/
lemma decompose (Y : C.A) (h0 : C.tau Y = 0) : ∃ Z : ZMod C.L → C.A, Y = ∑ p, Z p ∧
    (∀ p b, Off p b → C.tau (Z p * b) = 0) ∧ (∀ p c, Near p Y c → ‖Z p‖ ≤ 2 * c) ∧
    ∑ p, n2 (Z p) ^ 2 ≤ n2 Y ^ 2 := by
  have key (S : Finset (ZMod C.L)) : ∃ (Z : ZMod C.L → C.A) (R : C.A), Y = ∑ p ∈ S, Z p + R ∧
      (∀ p ∈ S, Off p R ∧ (∀ b, Off p b → C.tau (Z p * b) = 0) ∧ ∀ c, Near p Y c → ‖Z p‖ ≤ 2 * c) ∧
      (∀ p c, Near p Y c → Near p R c) ∧ ∑ p ∈ S, n2 (Z p) ^ 2 + n2 R ^ 2 = n2 Y ^ 2 ∧
      C.tau R = 0 := by
    induction S using Finset.induction_on with
    --> ⊢ ∃ Z R, Y = ∑ p ∈ ∅, Z p + R ∧ (∀ p ∈ ∅, …) ∧ … ∧ ∑ p ∈ ∅, n2 (Z p) ^ 2 + n2 R ^ 2 = n2 Y ^ 2 ∧ C.tau R = 0
    | empty => exact ⟨0, Y, by simp [h0]⟩
    | insert x S hx ih =>
      --> x : ZMod C.L;  hx : x ∉ S
      --> ih : ∃ Z R, Y = ∑ p ∈ S, Z p + R ∧ (∀ p ∈ S, Off p R ∧ (∀ (b : C.A), Off p b → C.tau (Z p * b) = 0) ∧ ∀ (c : ℝ), Near p Y c → ‖Z p‖ ≤ 2 * c) ∧ (∀ (p : ZMod C.L) (c : ℝ), Near p Y c → Near p R c) ∧ ∑ p ∈ S, n2 (Z p) ^ 2 + n2 R ^ 2 = n2 Y ^ 2 ∧ C.tau R = 0
      --> ⊢ ∃ Z R, Y = ∑ p ∈ insert x S, Z p + R ∧ (∀ p ∈ insert x S, …) ∧ … ∧ ∑ p ∈ insert x S, n2 (Z p) ^ 2 + n2 R ^ 2 = n2 Y ^ 2 ∧ C.tau R = 0
      obtain ⟨Z, R, h1, h2, h3, h4, h5⟩ := ih
      --> Z : ZMod C.L → C.A;  R : C.A;  h1 : Y = ∑ p ∈ S, Z p + R
      --> h2 : ∀ p ∈ S, Off p R ∧ (∀ (b : C.A), Off p b → C.tau (Z p * b) = 0) ∧ ∀ (c : ℝ), Near p Y c → ‖Z p‖ ≤ 2 * c
      --> h3 : ∀ (p : ZMod C.L) (c : ℝ), Near p Y c → Near p R c
      --> h4 : ∑ p ∈ S, n2 (Z p) ^ 2 + n2 R ^ 2 = n2 Y ^ 2;  h5 : C.tau R = 0
      have hz (p) (hp : p ∈ S) : Function.update Z x (R - cex x R) p = Z p :=
        Function.update_of_ne (by rintro rfl; exact hx hp) _ _
      refine ⟨Function.update Z x (R - cex x R), cex x R, ?_, ?_, ?_, ?_, ?_⟩
      --> ⊢ Y = ∑ p ∈ insert x S, Function.update Z x (R - cex x R) p + cex x R
      · rw [sum_insert hx, sum_congr rfl hz, Function.update_self, h1]; /-> ⊢ ∑ p ∈ S, Z p + R = R - cex x R + S.sum Z + cex x R -/ abel
      --> ⊢ ∀ p ∈ insert x S, Off p (cex x R) ∧ (∀ (b : C.A), Off p b → C.tau (Function.update Z x (R - cex x R) p * b) = 0) ∧ ∀ (c : ℝ), Near p Y c → ‖Function.update Z x (R - cex x R) p‖ ≤ 2 * c
      · intro p hp
        --> p : ZMod C.L;  hp : p ∈ insert x S
        rcases mem_insert.1 hp with rfl | hp
        --> hx : p ∉ S;  hz : ∀ p_1 ∈ S, Function.update Z p (R - cex p R) p_1 = Z p_1;  hp : p ∈ insert p S
        --> ⊢ Off p (cex p R) ∧ (∀ (b : C.A), Off p b → C.tau (Function.update Z p (R - cex p R) p * b) = 0) ∧ ∀ (c : ℝ), Near p Y c → ‖Function.update Z p (R - cex p R) p‖ ≤ 2 * c
        · rw [Function.update_self]
          --> ⊢ Off p (cex p R) ∧ (∀ (b : C.A), Off p b → C.tau ((R - cex p R) * b) = 0) ∧ ∀ (c : ℝ), Near p Y c → ‖R - cex p R‖ ≤ 2 * c
          refine ⟨cex_off _ _, fun b hb => by simp [sub_mul, tau_cex _ hb], fun c hc => ?_⟩
          --> c : ℝ;  hc : Near p Y c
          obtain ⟨b, hb, e⟩ := h3 p c hc
          --> b : C.A;  hb : Off p b;  e : ‖R - b‖ ≤ c
          rw [show R - cex p R = (R - b) - cex p (R - b) by rw [cex_sub, cex_fix hb]; /-> ⊢ R - cex p R = R - b - (cex p R - b) -/ abel]
          --> ⊢ ‖R - b - cex p (R - b)‖ ≤ 2 * c
          linarith [norm_sub_le (R - b) (cex p (R - b)), norm_cex p (R - b)]
        --> hp : p ∈ S
        · rw [hz p hp]; /-> ⊢ Off p (cex x R) ∧ (∀ (b : C.A), Off p b → C.tau (Z p * b) = 0) ∧ ∀ (c : ℝ), Near p Y c → ‖Z p‖ ≤ 2 * c -/ exact ⟨cex_off' (h2 p hp).1, (h2 p hp).2⟩
      --> ⊢ ∀ (p : ZMod C.L) (c : ℝ), Near p Y c → Near p (cex x R) c
      · intro p c hc
        --> p : ZMod C.L;  c : ℝ;  hc : Near p Y c
        obtain ⟨b, hb, e⟩ := h3 p c hc
        --> b : C.A;  hb : Off p b;  e : ‖R - b‖ ≤ c
        exact ⟨cex x b, cex_off' hb, by rw [← cex_sub]; /-> ⊢ ‖cex x (R - b)‖ ≤ c -/ exact (norm_cex _ _).trans e⟩
      --> ⊢ ∑ p ∈ insert x S, n2 (Function.update Z x (R - cex x R) p) ^ 2 + n2 (cex x R) ^ 2 = n2 Y ^ 2
      · rw [sum_insert hx, sum_congr rfl (g := fun p => n2 (Z p) ^ 2) fun p hp => by rw [hz p hp],
          Function.update_self, ← h4]
        --> ⊢ n2 (R - cex x R) ^ 2 + ∑ p ∈ S, n2 (Z p) ^ 2 + n2 (cex x R) ^ 2 = ∑ p ∈ S, n2 (Z p) ^ 2 + n2 R ^ 2
        have e1 := tau_cex R (cex_off x R).star
        --> e1 : C.tau (cex x R * star (cex x R)) = C.tau (R * star (cex x R))
        have e2 := congrArg conj e1
        --> e2 : (starRingEnd ℂ) (C.tau (cex x R * star (cex x R))) = (starRingEnd ℂ) (C.tau (R * star (cex x R)))
        rw [← C.tau_star, ← C.tau_star] at e2
        --> e2 : C.tau (star (cex x R * star (cex x R))) = C.tau (star (R * star (cex x R)))
        simp only [star_mul, star_star, C.tau_comm _ (star _)] at e1 e2
        --> e1 : C.tau (star (cex x R) * cex x R) = C.tau (star (cex x R) * R)
        --> e2 : C.tau (star (cex x R) * cex x R) = C.tau (star R * cex x R)
        rw [n2_sq (R - _), n2_sq R, n2_sq (cex x R)]
        --> ⊢ (C.tau (star (R - cex x R) * (R - cex x R))).re + ∑ p ∈ S, n2 (Z p) ^ 2 + (C.tau (star (cex x R) * cex x R)).re = ∑ p ∈ S, n2 (Z p) ^ 2 + (C.tau (star R * R)).re
        simp only [star_sub, sub_mul, mul_sub, map_sub, ← e1, ← e2, Complex.sub_re]; /-> ⊢ (C.tau (star R * R)).re - … - ((C.tau (star (cex x R) * cex x R)).re - (C.tau (star (cex x R) * cex x R)).re) + ∑ p ∈ S, n2 (Z p) ^ 2 + (C.tau (star (cex x R) * cex x R)).re = … -/ ring
      --> ⊢ C.tau (cex x R) = 0
      · simpa [h5] using tau_cex (x := x) R (b := 1) (fun _ => by simp)
  obtain ⟨Z, R, h1, h2, -, h4, h5⟩ := key univ
  --> Z : ZMod C.L → C.A;  R : C.A;  h1 : Y = ∑ p, Z p + R
  --> h2 : ∀ p ∈ univ, Off p R ∧ (∀ (b : C.A), Off p b → C.tau (Z p * b) = 0) ∧ ∀ (c : ℝ), Near p Y c → ‖Z p‖ ≤ 2 * c
  --> h4 : ∑ p, n2 (Z p) ^ 2 + n2 R ^ 2 = n2 Y ^ 2;  h5 : C.tau R = 0
  obtain ⟨c, rfl⟩ := C.center R fun x => (h2 x (mem_univ _)).1
  --> c : ℂ;  h1 : Y = ∑ p, Z p + c • 1;  h2 : ∀ p ∈ univ, Off p (c • 1) ∧ …
  --> h4 : ∑ p, n2 (Z p) ^ 2 + n2 (c • 1) ^ 2 = n2 Y ^ 2;  h5 : C.tau (c • 1) = 0
  obtain rfl : c = 0 := by simpa [C.tau_one] using h5
  exact ⟨Z, by simpa using h1, fun p => (h2 p (mem_univ _)).2.1,
    fun p => (h2 p (mem_univ _)).2.2, by simpa using h4.le⟩

/-- The distance from the origin of the ring. -/
def ds {L : ℕ} (x : ZMod L) : ℕ := x.valMinAbs.natAbs
lemma ds_add {L : ℕ} (x y : ZMod L) : ds (x + y) ≤ ds x + ds y :=
  (ZMod.natAbs_valMinAbs_add_le x y).trans (Int.natAbs_add_le _ _)
@[simp] lemma ds_neg {L : ℕ} (x : ZMod L) : ds (-x) = ds x := ZMod.natAbs_valMinAbs_neg x
@[simp] lemma ds_zero {L : ℕ} : ds (0 : ZMod L) = 0 := by simp [ds]
lemma ds_rev {L : ℕ} (x y : ZMod L) : ds (x - y) = ds (y - x) := by rw [← ds_neg, neg_sub]
lemma ds_tri {L : ℕ} (x y z : ZMod L) : ds (x - z) ≤ ds (x - y) + ds (y - z) := by
  simpa using ds_add (x - y) (y - z)
lemma ds_nat (n : ℕ) : ds (n : ZMod C.L) ≤ n :=
  ZMod.natAbs_min_of_le_div_two C.L _ n (by simp) (ZMod.natAbs_valMinAbs_le _)
lemma ds_one : ds (1 : ZMod C.L) ≤ 1 := by simpa using ds_nat (C := C) 1
lemma sum_ds {f : ℕ → ℝ} (h0 : ∀ n, 0 ≤ f n) (hs : Summable f) (y : ZMod C.L) :
    ∑ x, f (ds (x - y)) ≤ 2 * ∑' n, f n := by
  rw [Fintype.sum_equiv (Equiv.subRight y) (fun x => f (ds (x - y))) (fun x => f (ds x)) fun _ => rfl, sum_comp]
  --> ⊢ ∑ b ∈ image ds univ, #{a | ds a = b} • f b ≤ 2 * ∑' (n : ℕ), f n
  refine le_trans ?_ (mul_le_mul_of_nonneg_left
    (hs.sum_le_tsum (univ.image (ds (L := C.L))) fun n _ => h0 n) zero_le_two)
  --> ⊢ ∑ b ∈ image ds univ, #{a | ds a = b} • f b ≤ 2 * ∑ i ∈ image ds univ, f i
  rw [mul_sum]
  --> ⊢ ∑ b ∈ image ds univ, #{a | ds a = b} • f b ≤ ∑ i ∈ image ds univ, 2 * f i
  refine sum_le_sum fun n hn => ?_
  --> n : ℕ;  hn : n ∈ image ds univ  ⊢ #{a | ds a = n} • f n ≤ 2 * f n
  obtain ⟨x, -, rfl⟩ := mem_image.1 hn
  --> x : ZMod C.L;  hn : ds x ∈ image ds univ  ⊢ #{a | ds a = ds x} • f (ds x) ≤ 2 * f (ds x)
  rw [nsmul_eq_mul]
  --> ⊢ ↑(#{a | ds a = ds x}) * f (ds x) ≤ 2 * f (ds x)
  refine mul_le_mul_of_nonneg_right ?_ (h0 _)
  --> ⊢ ↑(#{a | ds a = ds x}) ≤ 2
  norm_cast
  --> ⊢ #{a | ds a = ds x} ≤ 2
  refine (card_le_card (t := {x, -x}) fun z hz => ?_).trans card_le_two
  --> z : ZMod C.L;  hz : z ∈ {a | ds a = ds x}  ⊢ z ∈ {x, -x}
  simpa [ds, ZMod.natAbs_valMinAbs_eq_natAbs_valMinAbs] using hz
lemma nat_ne {i : ℕ} (h0 : 0 < i) (h : i < C.L) : (i : ZMod C.L) ≠ 0 := fun e => by
  --> ⊢ False
  have := Nat.le_of_dvd h0 ((ZMod.natCast_eq_zero_iff _ _).1 e); /-> this : C.L ≤ i -/ omega
lemma one_ne : (1 : ZMod C.L) ≠ 0 := by simpa using nat_ne (C := C) one_pos (by linarith [C.three])

/-- Large rings. -/
def big : Filter Chain := comap Chain.L atTop
lemma big_L : Tendsto Chain.L big atTop := tendsto_comap
lemma big_ge (n : ℕ) : ∀ᶠ C in big, n ≤ C.L := big_L.eventually_ge_atTop n

end XXZ
end
/-! ## The Lax operator and the Sutherland equation -/
noncomputable section
namespace XXZ
open Filter Topology ComplexConjugate Finset

/-- The anisotropy is `(q + q⁻¹) / 2`, where `q ^ 2` has order `m`. -/
structure Par where
  m : ℕ
  q : ℂ
  two : 2 ≤ m
  prim : IsPrimitiveRoot (q ^ 2) m

namespace Par
variable (P : Par)
instance : NeZero P.m := ⟨by have := P.two; /-> this : 2 ≤ P.m  ⊢ P.m ≠ 0 -/ omega⟩
lemma norm_q : ‖P.q‖ = 1 := by
  have := P.prim.norm'_eq_one (NeZero.ne _)
  --> this : ‖P.q ^ 2‖ = 1
  rw [norm_pow] at this; /-> this : ‖P.q‖ ^ 2 = 1 -/ nlinarith [norm_nonneg P.q]
lemma q0 : P.q ≠ 0 := fun h => by simpa [h] using P.norm_q
lemma conj_q : conj P.q = P.q⁻¹ := (Complex.inv_eq_conj P.norm_q).symm
def mu (k : ℤ) : ℂ := (P.q ^ 2) ^ k - 1
lemma mu_zero {k : ℤ} : P.mu k = 0 ↔ (P.m : ℤ) ∣ k := by
  rw [mu, sub_eq_zero, P.prim.zpow_eq_one_iff_dvd]
lemma conj_mu (k : ℤ) : conj (P.mu k) = P.mu (-k) := by simp [mu, conj_q]
def kap : ℂ := (P.q - P.q⁻¹) / 2
def hr : Fin 3 → M2 := ![((P.q + P.q⁻¹) / 8) • sz, (P.q / 2) • sm, (P.q⁻¹ / 2) • sp]
end Par
def hl : Fin 3 → M2 := ![sz, sp, sm]
def dl : Fin 3 → ℤ := ![0, 1, -1]
def mv (c a b : ℂ) : Fin 3 → M2 := ![c • 1 + a • sz, b • sp, b • sm]

lemma m_pp : sp * sp = 0 := by mat2
lemma m_mm : sm * sm = 0 := by mat2
lemma m_zz : sz * sz = 1 := by mat2
lemma m_pm : sp * sm = (1 / 2 : ℂ) • 1 + (1 / 2 : ℂ) • sz := by mat2
lemma m_mp : sm * sp = (1 / 2 : ℂ) • 1 - (1 / 2 : ℂ) • sz := by mat2
lemma m_zp : sz * sp = sp := by mat2
lemma m_pz : sp * sz = -sp := by mat2
lemma m_zm : sz * sm = -sm := by mat2
lemma m_mz : sm * sz = sm := by mat2
@[simp] lemma star_sp : star sp = sm := by mat2
@[simp] lemma star_sm : star sm = sp := by mat2
@[simp] lemma star_sz : star sz = sz := by mat2
lemma trace_hl (a) : (hl a).trace = 0 := by fin_cases a <;> simp [hl, sp, sm, sz]

def tt (z : ℂ) : ℂ := Complex.sinh z / (2 * Complex.cosh z)
def bb (z : ℂ) : ℂ := 1 / (2 * Complex.cosh z)
lemma tb {z : ℂ} (h : Complex.cosh z ≠ 0) : tt z ^ 2 + bb z ^ 2 = 1 / 4 := by
  unfold tt bb; field_simp; rw [Complex.cosh_sq]; /-> ⊢ (Complex.sinh z ^ 2 + 1) * 4 = 2 ^ 2 * (Complex.sinh z ^ 2 + 1) -/ ring
lemma conj_tt (z : ℂ) : conj (tt z) = tt (conj z) := by
  simp [tt, Complex.sinh_conj, Complex.cosh_conj, map_ofNat]
lemma conj_bb (z : ℂ) : conj (bb z) = bb (conj z) := by simp [bb, Complex.cosh_conj, map_ofNat]

/-- For each height, the spin operators that go with staying, stepping up and stepping down. -/
abbrev Moves := ℤ → Fin 3 → M2
variable (P : Par)
def Par.lax (z : ℂ) : Moves := fun k => mv (1 + P.mu k / 2) (P.mu k * tt z) (P.mu k * bb z)
def Par.lax' (z : ℂ) : Moves := fun k =>
  mv 0 (P.mu k * (P.kap * bb z ^ 2)) (P.mu k * -(P.kap * tt z * bb z))
def head (z : ℂ) : Moves := fun _ => mv 0 (tt z) (bb z)
def Par.head' (z : ℂ) : Moves := fun _ => mv 0 (P.kap * bb z ^ 2) (-(P.kap * tt z * bb z))
def idle : Moves := fun _ => mv 1 0 0

variable {M N : Type*} [AddCommGroup M] [Module ℂ M] [AddCommGroup N] [Module ℂ N]
variable (pre : M2 →ₗ[ℂ] M →ₗ[ℂ] M)

/-- Add one site at the left end of a string. -/
def step (A : Moves) : (ℤ → M) →ₗ[ℂ] (ℤ → M) where
  toFun Φ k := ∑ i, pre (A k i) (Φ (k + dl i))
  map_add' _ _ := by ext; /-> x✝ : ℤ  ⊢ ∑ i, (pre (A x✝ i)) ((x✝² + x✝¹) (x✝ + dl i)) = ((fun k => ∑ i, (pre (A k i)) (x✝² (k + dl i))) + fun k => ∑ i, (pre (A k i)) (x✝¹ (k + dl i))) x✝ -/ simp [sum_add_distrib]
  map_smul' _ _ := by ext; /-> x✝ : ℤ  ⊢ ∑ i, (pre (A x✝ i)) ((x✝² • x✝¹) (x✝ + dl i)) = ((RingHom.id ℂ) x✝² • fun k => ∑ i, (pre (A k i)) (x✝¹ (k + dl i))) x✝ -/ simp [smul_sum]
lemma step_eq (A : Moves) (Φ : ℤ → M) (k) : step pre A Φ k = ∑ i, pre (A k i) (Φ (k + dl i)) := rfl
lemma sum_mv (c a b : ℂ) (Φ : ℤ → M) (k) : ∑ i, pre (mv c a b i) (Φ (k + dl i)) =
    c • pre 1 (Φ k) + a • pre sz (Φ k) + b • pre sp (Φ (k + 1)) + b • pre sm (Φ (k - 1)) := by
  simp [Fin.sum_univ_three, mv, dl, sub_eq_add_neg]
lemma step_wall (z : ℂ) (Φ : ℤ → M) {k : ℤ} (h : (P.m : ℤ) ∣ k) :
    step pre (P.lax z) Φ k = pre 1 (Φ k) := by
  simp [step_eq, Par.lax, sum_mv, P.mu_zero.2 h]

/-- The commutator of the first bond with two steps. -/
def hcs (A B : Moves) (Φ : ℤ → M) : ℤ → M :=
  ∑ a, (step pre (fun k i => hl a * A k i) (step pre (fun k i => P.hr a * B k i) Φ) -
    step pre (fun k i => A k i * hl a) (step pre (fun k i => B k i * P.hr a) Φ))

def junction (z : ℂ) (B B' : Moves) (Φ : ℤ → M) : ℤ → M :=
  hcs P pre (P.lax z) B Φ - step pre (P.lax z) (step pre B' Φ) + step pre (P.lax' z) (step pre B Φ)

/-- The current of the charge whose density is `step pre (head z) Φ 0`. -/
def flux (z : ℂ) (Φ : ℤ → M) : M :=
  hcs P pre idle (head z) Φ 0 - pre 1 (step pre (P.head' z) Φ 0)

macro "lax_simp" : tactic => `(tactic|
  simp only [junction, flux, hcs, step_eq, Fin.sum_univ_three, Pi.add_apply, Pi.sub_apply,
    Pi.zero_apply, Par.lax, Par.lax', head, Par.head', idle, mv, dl, hl, Par.hr,
    Matrix.cons_val, add_zero, add_neg_cancel_right, neg_add_cancel_right, zero_add,
    add_neg_cancel, neg_add_cancel, Matrix.mul_add, Matrix.add_mul, Matrix.smul_mul,
    Matrix.mul_smul, Matrix.mul_one, Matrix.one_mul,
    m_pp, m_mm, m_zz, m_pm, m_mp, m_zp, m_pz, m_zm, m_mz, map_add, map_sub, map_neg, map_smul,
    map_zero, LinearMap.add_apply, LinearMap.sub_apply, LinearMap.neg_apply, LinearMap.smul_apply,
    LinearMap.zero_apply, smul_zero])

set_option maxHeartbeats 2000000 in
lemma sutherland {z : ℂ} (hz : Complex.cosh z ≠ 0) (Φ : ℤ → M) :
    junction P pre z (P.lax z) (P.lax' z) Φ = 0 := by
  ext k
  --> k : ℤ  ⊢ junction P pre z (P.lax z) (P.lax' z) Φ k = 0 k
  have h := tb hz
  --> h : tt z ^ 2 + bb z ^ 2 = 1 / 4
  have q0 := P.q0
  --> q0 : P.q ≠ 0
  have e1 : P.mu (k + 1) = (P.mu k + 1) * P.q ^ 2 - 1 := by
    simp [Par.mu, zpow_add₀ (pow_ne_zero 2 q0)]
  have e2 : P.mu (k + -1) = (P.mu k + 1) * P.q⁻¹ ^ 2 - 1 := by
    simp [Par.mu, zpow_add₀ (pow_ne_zero 2 q0)]
  lax_simp
  simp only [e1, e2, Par.kap]
  have hq := mul_inv_cancel₀ q0
  --> hq : P.q * P.q⁻¹ = 1  ⊢ (long)
  clear e1 e2 q0 hz
  generalize P.q⁻¹ = r at *
  --> r : ℂ;  hq : P.q * r = 1  ⊢ (long)
  match_scalars <;> grind

set_option maxHeartbeats 2000000 in
lemma sutherland_head {z : ℂ} (hz : Complex.cosh z ≠ 0) (Φ : ℤ → M) :
    hcs P pre (head z) (P.lax z) Φ 0 + flux P pre z Φ =
      step pre (head z) (step pre (P.lax' z) Φ) 0 -
        step pre (P.head' z) (step pre (P.lax z) Φ) 0 := by
  have h := tb hz
  --> h : tt z ^ 2 + bb z ^ 2 = 1 / 4
  have q0 := P.q0
  --> q0 : P.q ≠ 0
  have e0 : P.mu 0 = 0 := by simp [Par.mu]
  have e1 : P.mu 1 = P.q ^ 2 - 1 := by simp [Par.mu]
  have e2 : P.mu (-1) = P.q⁻¹ ^ 2 - 1 := by simp [Par.mu]
  lax_simp
  simp only [e0, e1, e2, Par.kap]
  have hq := mul_inv_cancel₀ q0
  --> hq : P.q * P.q⁻¹ = 1  ⊢ (long)
  clear e0 e1 e2 q0 hz
  generalize P.q⁻¹ = r at *
  --> r : ℂ;  hq : P.q * r = 1  ⊢ (long)
  match_scalars <;> grind

/-- A linear map that respects the adding of sites. -/
def Mor (pre' : M2 →ₗ[ℂ] N →ₗ[ℂ] N) (f : M →ₗ[ℂ] N) : Prop := ∀ p a, f (pre p a) = pre' p (f a)

variable {pre} {pre' : M2 →ₗ[ℂ] N →ₗ[ℂ] N} {f : M →ₗ[ℂ] N}
lemma Mor.map_step (h : Mor pre pre' f) (A Φ k) :
    f (step pre A Φ k) = step pre' A (fun k => f (Φ k)) k := by
  simp only [step_eq, map_sum, h _ _]
lemma Mor.map_pow (h : Mor pre pre' f) (A Φ) (n : ℕ) (k) :
    f ((step pre A ^ n) Φ k) = (step pre' A ^ n) (fun k => f (Φ k)) k := by
  induction n generalizing k with
  --> ⊢ f ((step pre A ^ 0) Φ k) = (step pre' A ^ 0) (fun k => f (Φ k)) k
  | zero => rfl
  --> ih : ∀ (k : ℤ), f ((step pre A ^ n) Φ k) = (step pre' A ^ n) (fun k => f (Φ k)) k
  --> ⊢ f ((step pre A ^ (n + 1)) Φ k) = (step pre' A ^ (n + 1)) (fun k => f (Φ k)) k
  | succ n ih => simp only [pow_succ', Module.End.mul_apply, h.map_step, ih]
lemma Mor.map_junction (h : Mor pre pre' f) (z B B' Φ k) :
    f (junction P pre z B B' Φ k) = junction P pre' z B B' (fun k => f (Φ k)) k := by
  simp only [junction, hcs, Pi.add_apply, Pi.sub_apply, Finset.sum_apply, map_add, map_sub, map_sum,
    h.map_step]

/-- The normalised inner product of one-site operators. -/
def ip (p p' : M2) : ℂ := (star p * p').trace / 2
lemma ip_eq (p p' : M2) : ip p p' = (conj (p 0 0) * p' 0 0 + conj (p 0 1) * p' 0 1 +
    conj (p 1 0) * p' 1 0 + conj (p 1 1) * p' 1 1) / 2 := by
  simp [ip, Matrix.trace_fin_two, Matrix.mul_apply]; /-> ⊢ (starRingEnd ℂ) (p 0 0) * p' 0 0 + (starRingEnd ℂ) (p 1 0) * p' 1 0 + ((starRingEnd ℂ) (p 0 1) * p' 0 1 + (starRingEnd ℂ) (p 1 1) * p' 1 1) = … + (starRingEnd ℂ) (p 1 1) * p' 1 1 -/ ring

/-- Overlaps of strings obey a discrete Helmholtz equation. -/
lemma gram_rec {z w : ℂ} (hz : Complex.cosh z ≠ 0) (hw : Complex.cosh w ≠ 0) (G : ℤ → ℤ → ℂ) (k) :
    ∑ i, ∑ j, ip (P.lax z k i) (P.lax w k j) * G (k + dl i) (k + dl j) =
    G k k + conj (P.mu k * bb z) * (P.mu k * bb w) / 2 *
      (G (k + 1) (k + 1) + G (k - 1) (k - 1) - 2 * Complex.cosh (w - conj z) * G k k) := by
  have h1 : conj (P.mu k) * P.mu k + conj (P.mu k) + P.mu k = 0 := by
    have := zpow_ne_zero k (pow_ne_zero 2 P.q0)
    --> this : (P.q ^ 2) ^ k ≠ 0
    rw [P.conj_mu]; simp only [Par.mu, zpow_neg]; field_simp; /-> ⊢ (1 - (P.q ^ 2) ^ k) * ((P.q ^ 2) ^ k - 1 + 1) + (P.q ^ 2) ^ k * ((P.q ^ 2) ^ k - 1) = (P.q ^ 2) ^ k * 0 -/ ring
  have h2 : conj (bb z) * bb w * Complex.cosh (w - conj z) = 1 / 4 - conj (tt z) * tt w := by
    have : Complex.cosh (conj z) ≠ 0 := by simpa [Complex.cosh_conj] using hz
    rw [conj_bb, conj_tt, Complex.cosh_sub]; unfold bb tt; field_simp; /-> ⊢ (Complex.cosh ((starRingEnd ℂ) z) * Complex.cosh w - Complex.sinh w * Complex.sinh ((starRingEnd ℂ) z)) * 4 = 2 ^ 2 * Complex.cosh ((starRingEnd ℂ) z) * Complex.cosh w - Complex.sinh w * Complex.sinh ((starRingEnd ℂ) z) * 4 -/ ring
  simp [Fin.sum_univ_three, Par.lax, mv, dl, ip_eq, sp, sm, sz, map_ofNat, ← sub_eq_add_neg]
  linear_combination (G k k / 2) * h1 + (G k k * conj (P.mu k) * P.mu k) * h2

/-- The strip of spectral parameters in which strings decay. -/
def Par.strip : Set ℂ := {z | |2 * z.im| < Real.pi / P.m}
lemma Par.m2 : (2 : ℝ) ≤ P.m := by exact_mod_cast P.two
lemma Par.al_pos : 0 < Real.pi / P.m := by have := P.m2; /-> this : 2 ≤ ↑P.m -/ positivity
lemma Par.al_le : Real.pi / P.m ≤ Real.pi / 2 := by have := P.m2; gcongr
variable {P}
lemma strip_conj {z} (h : z ∈ P.strip) : conj z ∈ P.strip := by simpa [Par.strip] using h
lemma strip_cos {z} (h : z ∈ P.strip) : Real.cos (Real.pi / P.m) < Real.cos (2 * z.im) := by
  rw [← Real.cos_abs (2 * _)]
  --> ⊢ Real.cos (Real.pi / ↑P.m) < Real.cos |2 * z.im|
  exact Real.cos_lt_cos_of_nonneg_of_le_pi (abs_nonneg _) (by linarith [P.al_le, Real.pi_pos]) h
lemma Par.cos_nonneg (P : Par) : 0 ≤ Real.cos (Real.pi / P.m) :=
  Real.cos_nonneg_of_mem_Icc ⟨by linarith [P.al_pos, Real.pi_pos], P.al_le⟩
lemma norm_cosh (z : ℂ) : ‖Complex.cosh z‖ ^ 2 = (Real.cosh (2 * z.re) + Real.cos (2 * z.im)) / 2 := by
  apply Complex.ofReal_injective
  --> ⊢ ↑(‖Complex.cosh z‖ ^ 2) = ↑((Real.cosh (2 * z.re) + Real.cos (2 * z.im)) / 2)
  have h1 := Complex.add_conj z
  --> h1 : z + (starRingEnd ℂ) z = ↑(2 * z.re)
  have h2 := Complex.sub_conj z
  --> h2 : z - (starRingEnd ℂ) z = ↑(2 * z.im) * Complex.I
  push_cast at *
  --> h1 : z + (starRingEnd ℂ) z = 2 * ↑z.re;  h2 : z - (starRingEnd ℂ) z = 2 * ↑z.im * Complex.I
  --> ⊢ ↑‖Complex.cosh z‖ ^ 2 = (Complex.cosh (2 * ↑z.re) + Complex.cos (2 * ↑z.im)) / 2
  rw [← Complex.cosh_mul_I, ← h1, ← h2, Complex.cosh_add, Complex.cosh_sub, Complex.cosh_conj,
    ← Complex.mul_conj']
  --> ⊢ Complex.cosh z * (starRingEnd ℂ) (Complex.cosh z) = (Complex.cosh z * (starRingEnd ℂ) (Complex.cosh z) + Complex.sinh z * Complex.sinh ((starRingEnd ℂ) z) + (Complex.cosh z * (starRingEnd ℂ) (Complex.cosh z) - Complex.sinh z * Complex.sinh ((starRingEnd ℂ) z))) / 2
  ring
lemma cosh_ne {z : ℂ} (h : 0 ≤ Real.cos (2 * z.im)) : Complex.cosh z ≠ 0 := fun e => by
  --> ⊢ False
  have := norm_cosh z
  --> this : ‖Complex.cosh z‖ ^ 2 = (Real.cosh (2 * z.re) + Real.cos (2 * z.im)) / 2
  rw [e, norm_zero] at this; /-> this : 0 ^ 2 = (Real.cosh (2 * z.re) + Real.cos (2 * z.im)) / 2 -/ linarith [Real.cosh_pos (2 * z.re)]
lemma strip_cosh {z} (h : z ∈ P.strip) : Complex.cosh z ≠ 0 :=
  cosh_ne (P.cos_nonneg.trans (strip_cos h).le)

variable (P)
/-- The Perron vector at the edge of the strip. -/
def Par.wt (k : ℤ) : ℝ := |Real.sin (k * (Real.pi / P.m))|
lemma Par.wt_nonneg (k) : 0 ≤ P.wt k := abs_nonneg _
lemma Par.wt_le (k) : P.wt k ≤ 1 := Real.abs_sin_le_one _
lemma Par.wt_eq (j i : ℤ) (h0 : 0 ≤ i) (h1 : i ≤ P.m) :
    P.wt (P.m * j + i) = Real.sin (i * (Real.pi / P.m)) := by
  have := P.m2
  --> this : 2 ≤ ↑P.m
  have hm : P.m * (Real.pi / P.m) = Real.pi := by field_simp
  have h0 : (0 : ℝ) ≤ i := by exact_mod_cast h0
  have h1 : (i : ℝ) ≤ P.m := by exact_mod_cast h1
  rw [wt, show ((P.m * j + i : ℤ) : ℝ) * (Real.pi / P.m) = i * (Real.pi / P.m) + j * Real.pi by
    push_cast; linear_combination j * hm, Real.sin_add_int_mul_pi]
  --> ⊢ |(-1) ^ j * Real.sin (↑i * (Real.pi / ↑P.m))| = Real.sin (↑i * (Real.pi / ↑P.m))
  simp only [abs_mul, abs_neg_one_zpow, one_mul, abs_eq_self]
  --> ⊢ 0 ≤ Real.sin (↑i * (Real.pi / ↑P.m))
  exact Real.sin_nonneg_of_nonneg_of_le_pi (by positivity) (by nlinarith [P.al_pos])
lemma Par.split (k : ℤ) : ∃ j : ℤ, ∃ i : ℕ, k = P.m * j + i ∧ i < P.m := by
  have := P.two
  --> this : 2 ≤ P.m
  have h1 := Int.emod_nonneg k (b := P.m) (by omega)
  --> h1 : 0 ≤ k % ↑P.m
  have h2 := Int.emod_lt_of_pos k (b := P.m) (by omega)
  --> h2 : k % ↑P.m < ↑P.m
  exact ⟨k / P.m, (k % P.m).toNat, by rw [Int.toNat_of_nonneg h1, Int.mul_ediv_add_emod], by omega⟩
lemma Par.wt_zero {k : ℤ} : P.wt k = 0 ↔ (P.m : ℤ) ∣ k := by
  have := P.m2
  --> this : 2 ≤ ↑P.m
  rw [wt, abs_eq_zero, Real.sin_eq_zero_iff]
  --> ⊢ (∃ n, ↑n * Real.pi = ↑k * (Real.pi / ↑P.m)) ↔ ↑P.m ∣ k
  refine exists_congr fun j => ?_
  --> j : ℤ  ⊢ ↑j * Real.pi = ↑k * (Real.pi / ↑P.m) ↔ k = ↑P.m * j
  rw [← Int.cast_inj (α := ℝ)]; push_cast
  --> ⊢ ↑j * Real.pi = ↑k * (Real.pi / ↑P.m) ↔ ↑k = ↑P.m * ↑j
  constructor <;> intro h
  --> h : ↑j * Real.pi = ↑k * (Real.pi / ↑P.m)  ⊢ ↑k = ↑P.m * ↑j
  · field_simp at h; /-> h : ↑j * ↑P.m = ↑k -/ linarith
  --> h : ↑k = ↑P.m * ↑j  ⊢ ↑j * Real.pi = ↑k * (Real.pi / ↑P.m)
  · rw [h]; /-> ⊢ ↑j * Real.pi = ↑P.m * ↑j * (Real.pi / ↑P.m) -/ field_simp
lemma Par.wt_rec {k : ℤ} (h : ¬ (P.m : ℤ) ∣ k) :
    P.wt (k + 1) + P.wt (k - 1) = 2 * Real.cos (Real.pi / P.m) * P.wt k := by
  obtain ⟨j, i, rfl, hi⟩ := P.split k
  --> j : ℤ;  i : ℕ;  hi : i < P.m;  h : ¬↑P.m ∣ ↑P.m * j + ↑i
  --> ⊢ P.wt (↑P.m * j + ↑i + 1) + P.wt (↑P.m * j + ↑i - 1) = 2 * Real.cos (Real.pi / ↑P.m) * P.wt (↑P.m * j + ↑i)
  have : i ≠ 0 := by rintro rfl; /-> hi : 0 < P.m;  h : ¬↑P.m ∣ ↑P.m * j + ↑0  ⊢ False -/ simp at h
  rw [add_assoc, add_sub_assoc, P.wt_eq _ _ (by omega) (by omega), P.wt_eq _ _ (by omega) (by omega),
    P.wt_eq _ _ (by omega) (by omega)]
  --> ⊢ Real.sin (↑(↑i + 1) * (Real.pi / ↑P.m)) + Real.sin (↑(↑i - 1) * (Real.pi / ↑P.m)) = 2 * Real.cos (Real.pi / ↑P.m) * Real.sin (↑↑i * (Real.pi / ↑P.m))
  push_cast; simp only [add_mul, sub_mul, one_mul, Real.sin_add, Real.sin_sub]; /-> ⊢ Real.sin (↑i * (Real.pi / ↑P.m)) * Real.cos (Real.pi / ↑P.m) + Real.cos (↑i * (Real.pi / ↑P.m)) * Real.sin (Real.pi / ↑P.m) + (Real.sin (↑i * (Real.pi / ↑P.m)) * Real.cos (Real.pi / ↑P.m) - Real.cos (↑i * (Real.pi / ↑P.m)) * Real.sin (Real.pi / ↑P.m)) = 2 * Real.cos (Real.pi / ↑P.m) * Real.sin (↑i * (Real.pi / ↑P.m)) -/ ring
lemma Par.exists_gap : ∃ c : ℝ, 0 < c ∧ ∀ k : ℤ, ¬ (P.m : ℤ) ∣ k → c ≤ ‖P.mu k‖ ^ 2 ∧ c ≤ P.wt k := by
  have : ∀ᶠ c in 𝓝[>] (0 : ℝ), ∀ i ∈ range P.m, ¬ (P.m : ℤ) ∣ i → c ≤ ‖P.mu i‖ ^ 2 ∧ c ≤ P.wt i := by
    refine (eventually_all_finset _).2 fun i _ => eventually_imp_distrib_left.2 fun h => ?_
    --> i : ℕ;  x✝ : i ∈ range P.m;  h : ¬↑P.m ∣ ↑i  ⊢ ∀ᶠ (x : ℝ) in 𝓝[>] 0, x ≤ ‖P.mu ↑i‖ ^ 2 ∧ x ≤ P.wt ↑i
    have h1 : P.mu i ≠ 0 := mt P.mu_zero.1 h
    exact nhdsWithin_le_nhds ((eventually_le_nhds (by positivity)).and
      (eventually_le_nhds ((P.wt_nonneg _).lt_of_ne' (mt P.wt_zero.1 h))))
  obtain ⟨c, h, h0⟩ := (this.and self_mem_nhdsWithin).exists
  --> c : ℝ;  h : ∀ i ∈ range P.m, ¬↑P.m ∣ ↑i → c ≤ ‖P.mu ↑i‖ ^ 2 ∧ c ≤ P.wt ↑i;  h0 : 0 < c
  refine ⟨c, h0, fun k hk => ?_⟩
  --> k : ℤ;  hk : ¬↑P.m ∣ k
  obtain ⟨j, i, rfl, hi⟩ := P.split k
  --> j : ℤ;  i : ℕ;  hi : i < P.m;  hk : ¬↑P.m ∣ ↑P.m * j + ↑i
  --> ⊢ c ≤ ‖P.mu (↑P.m * j + ↑i)‖ ^ 2 ∧ c ≤ P.wt (↑P.m * j + ↑i)
  have e : P.mu (P.m * j + i) = P.mu i := by
    simp only [mu, zpow_add₀ (pow_ne_zero 2 P.q0), zpow_mul, P.prim.zpow_eq_one, one_zpow, one_mul]
  rw [e, P.wt_eq _ _ (by omega) (by omega), ← P.wt_eq 0 _ (by omega) (by omega), mul_zero, zero_add]
  --> ⊢ c ≤ ‖P.mu ↑i‖ ^ 2 ∧ c ≤ P.wt ↑i
  exact h i (mem_range.2 hi) fun e => hk (dvd_add (dvd_mul_right _ _) e)
def Par.gap : ℝ := P.exists_gap.choose
lemma Par.gap_pos : 0 < P.gap := P.exists_gap.choose_spec.1
lemma Par.gap_le {k : ℤ} (h : ¬ (P.m : ℤ) ∣ k) : P.gap ≤ ‖P.mu k‖ ^ 2 ∧ P.gap ≤ P.wt k :=
  P.exists_gap.choose_spec.2 k h

/-- The rate at which strings decay. -/
def Par.rate (z : ℂ) : ℝ := 1 - min (1 / 2)
  (P.gap * ‖bb z‖ ^ 2 * (Real.cos (2 * z.im) - Real.cos (Real.pi / P.m)) / 2)
lemma Par.rate_pos (z) : 0 < P.rate z := sub_pos.2 ((min_le_left _ _).trans_lt (by norm_num))
lemma Par.rate_conj (z) : P.rate (conj z) = P.rate z := by simp [rate, ← conj_bb]
variable {P}
lemma rate_lt {z} (h : z ∈ P.strip) : P.rate z < 1 := by
  have := P.gap_pos
  --> this : 0 < P.gap
  have := sub_pos.2 (strip_cos h)
  --> this : 0 < Real.cos (2 * z.im) - Real.cos (Real.pi / ↑P.m)
  have : bb z ≠ 0 := by simpa [bb] using strip_cosh h
  exact sub_lt_self _ (by positivity)

/-- Any norms that obey the recursion of strings, and vanish at the walls, decay exponentially. -/
lemma decay {z} (hz : z ∈ P.strip) (N : ℕ → ℤ → ℝ) (B : ℝ) (n : ℕ) (h0 : ∀ i k, 0 ≤ N i k)
    (hB : ∀ k, N 0 k ≤ B) (hw : ∀ k, (P.m : ℤ) ∣ k → N 0 k = 0)
    (hr : ∀ i < n, ∃ G : ℤ → ℤ → ℂ, (∀ k, G k k = (N i k ^ 2 : ℝ)) ∧ ∀ k, ((N (i + 1) k ^ 2 : ℝ) : ℂ) =
      ∑ i, ∑ j, ip (P.lax z k i) (P.lax z k j) * G (k + dl i) (k + dl j)) (k : ℤ) :
    N n k ≤ B / √P.gap * P.rate z ^ n := by
  have g0 := P.gap_pos
  --> g0 : 0 < P.gap
  have r0 := P.rate_pos z
  --> r0 : 0 < P.rate z
  have B0 := (h0 0 0).trans (hB 0)
  --> B0 : 0 ≤ B
  have key : ∀ i ≤ n, ∀ k, N i k ^ 2 ≤ (B / √P.gap * P.rate z ^ i) ^ 2 * P.wt k := by
    intro i
    --> i : ℕ  ⊢ i ≤ n → ∀ (k : ℤ), N i k ^ 2 ≤ (B / √P.gap * P.rate z ^ i) ^ 2 * P.wt k
    induction i with
    | zero =>
      --> ⊢ 0 ≤ n → ∀ (k : ℤ), N 0 k ^ 2 ≤ (B / √P.gap * P.rate z ^ 0) ^ 2 * P.wt k
      intro _ k
      --> a✝ : 0 ≤ n
      by_cases hk : (P.m : ℤ) ∣ k
      --> hk : ↑P.m ∣ k
      · simp [hw k hk, P.wt_zero.2 hk]
      --> hk : ¬↑P.m ∣ k
      · calc _ ≤ B ^ 2 := by gcongr; /-> ⊢ 0 ≤ N 0 k -/ exacts [h0 _ _, hB k]
          _ = (B / √P.gap * P.rate z ^ 0) ^ 2 * P.gap := by
            rw [pow_zero, mul_one, div_pow, Real.sq_sqrt g0.le]; /-> ⊢ B ^ 2 = B ^ 2 / P.gap * P.gap -/ field_simp
          _ ≤ _ := by gcongr; /-> ⊢ P.gap ≤ P.wt k -/ exact (P.gap_le hk).2
    | succ i ih =>
      --> ih : i ≤ n → ∀ (k : ℤ), N i k ^ 2 ≤ (B / √P.gap * P.rate z ^ i) ^ 2 * P.wt k
      --> ⊢ i + 1 ≤ n → ∀ (k : ℤ), N (i + 1) k ^ 2 ≤ (B / √P.gap * P.rate z ^ (i + 1)) ^ 2 * P.wt k
      intro hi k
      --> hi : i + 1 ≤ n
      have ih := ih (by omega)
      --> ih : ∀ (k : ℤ), N i k ^ 2 ≤ (B / √P.gap * P.rate z ^ i) ^ 2 * P.wt k
      obtain ⟨G, g1, g2⟩ := hr i hi
      --> G : ℤ → ℤ → ℂ;  g1 : ∀ (k : ℤ), G k k = ↑(N i k ^ 2)
      --> g2 : ∀ (k : ℤ), ↑(N (i + 1) k ^ 2) = ∑ i, ∑ j, ip (P.lax z k i) (P.lax z k j) * G (k + dl i) (k + dl j)
      have hc : Complex.cosh (z - conj z) = Real.cos (2 * z.im) := by
        rw [Complex.sub_conj, Complex.cosh_mul_I, Complex.ofReal_cos]
      have e := g2 k
      --> e : ↑(N (i + 1) k ^ 2) = ∑ i, ∑ j, ip (P.lax z k i) (P.lax z k j) * G (k + dl i) (k + dl j)
      have e' := gram_rec P (strip_cosh hz) (strip_cosh hz) (fun a b => if a = k ∧ b = k then 1 else 0) k
      --> e' : (∑ i, ∑ j, ip (P.lax z k i) (P.lax z k j) * if k + dl i = k ∧ k + dl j = k then 1 else 0) = (if k = k ∧ k = k then 1 else 0) + (starRingEnd ℂ) (P.mu k * bb z) * (P.mu k * bb z) / 2 * (((if k + 1 = k ∧ k + 1 = k then 1 else 0) + if k - 1 = k ∧ k - 1 = k then 1 else 0) - 2 * Complex.cosh (z - (starRingEnd ℂ) z) * if k = k ∧ k = k then 1 else 0)
      rw [gram_rec P (strip_cosh hz) (strip_cosh hz), g1, g1, g1] at e
      --> e : ↑(N (i + 1) k ^ 2) = ↑(N i k ^ 2) + (starRingEnd ℂ) (P.mu k * bb z) * (P.mu k * bb z) / 2 * (↑(N i (k + 1) ^ 2) + ↑(N i (k - 1) ^ 2) - 2 * Complex.cosh (z - (starRingEnd ℂ) z) * ↑(N i k ^ 2))
      rw [hc, Complex.conj_mul'] at e e'
      --> e : ↑(N (i + 1) k ^ 2) = ↑(N i k ^ 2) + ↑‖P.mu k * bb z‖ ^ 2 / 2 * (… - 2 * ↑(Real.cos (2 * z.im)) * ↑(N i k ^ 2))
      --> e' : … = (if k = k ∧ k = k then 1 else 0) + ↑‖P.mu k * bb z‖ ^ 2 / 2 * (… - 2 * ↑(Real.cos (2 * z.im)) * if k = k ∧ k = k then 1 else 0)
      have hs : ‖P.mu k * bb z‖ ^ 2 = ‖P.mu k‖ ^ 2 * ‖bb z‖ ^ 2 := by rw [norm_mul, mul_pow]
      have hcos := sub_pos.2 (strip_cos hz)
      --> hcos : 0 < Real.cos (2 * z.im) - Real.cos (Real.pi / ↑P.m)
      have hrate : 1 - P.gap * ‖bb z‖ ^ 2 * (Real.cos (2 * z.im) - Real.cos (Real.pi / P.m)) / 2 ≤
        P.rate z := sub_le_sub_left (min_le_right _ _) _
      generalize ‖P.mu k * bb z‖ = s at *
      --> s : ℝ;  e : ↑(N (i + 1) k ^ 2) = ↑(N i k ^ 2) + ↑s ^ 2 / 2 * …
      --> e' : … = (if k = k ∧ k = k then 1 else 0) + ↑s ^ 2 / 2 * …;  hs : s ^ 2 = ‖P.mu k‖ ^ 2 * ‖bb z‖ ^ 2
      generalize Real.cos (2 * z.im) = c at *
      --> c : ℝ;  hc : Complex.cosh (z - (starRingEnd ℂ) z) = ↑c;  hcos : 0 < c - Real.cos (Real.pi / ↑P.m)
      --> hrate : 1 - P.gap * ‖bb z‖ ^ 2 * (c - Real.cos (Real.pi / ↑P.m)) / 2 ≤ P.rate z
      --> e : ↑(N (i + 1) k ^ 2) = ↑(N i k ^ 2) + ↑s ^ 2 / 2 * (… - 2 * ↑c * ↑(N i k ^ 2))
      --> e' : … = (if k = k ∧ k = k then 1 else 0) + ↑s ^ 2 / 2 * (… - 2 * ↑c * if k = k ∧ k = k then 1 else 0)
      have d0 : 0 ≤ 1 - s ^ 2 * c := by
        simp [Fin.sum_univ_three, dl] at e'
        --> e' : ip (P.lax z k 0) (P.lax z k 0) = 1 + -(↑s ^ 2 / 2 * (2 * ↑c))
        have : ((1 - s ^ 2 * c : ℝ) : ℂ) = ip (P.lax z k 0) (P.lax z k 0) := by
          rw [e']; push_cast; /-> ⊢ 1 - ↑s ^ 2 * ↑c = 1 + -(↑s ^ 2 / 2 * (2 * ↑c)) -/ ring
        simp only [ip_eq, Complex.conj_mul'] at this
        --> this : ↑(1 - s ^ 2 * c) = (↑‖P.lax z k 0 0 0‖ ^ 2 + ↑‖P.lax z k 0 0 1‖ ^ 2 + ↑‖P.lax z k 0 1 0‖ ^ 2 + ↑‖P.lax z k 0 1 1‖ ^ 2) / 2
        norm_cast at this; rw [this]; /-> this : 1 - s ^ 2 * c = (‖P.lax z k 0 0 0‖ ^ 2 + ‖P.lax z k 0 0 1‖ ^ 2 + ‖P.lax z k 0 1 0‖ ^ 2 + ‖P.lax z k 0 1 1‖ ^ 2) / 2  ⊢ 0 ≤ (‖P.lax z k 0 0 0‖ ^ 2 + ‖P.lax z k 0 0 1‖ ^ 2 + ‖P.lax z k 0 1 0‖ ^ 2 + ‖P.lax z k 0 1 1‖ ^ 2) / 2 -/ positivity
      norm_cast at e
      --> e : N (i + 1) k ^ 2 = N i k ^ 2 + s ^ 2 / 2 * (N i (k + 1) ^ 2 + N i (k - 1) ^ 2 - 2 * c * N i k ^ 2)
      rw [e, pow_succ _ i, ← mul_assoc, mul_pow _ (P.rate z)]
      --> ⊢ N i k ^ 2 + s ^ 2 / 2 * (N i (k + 1) ^ 2 + N i (k - 1) ^ 2 - 2 * c * N i k ^ 2) ≤ (B / √P.gap * P.rate z ^ i) ^ 2 * P.rate z ^ 2 * P.wt k
      have D0 := sq_nonneg (B / √P.gap * P.rate z ^ i)
      --> D0 : 0 ≤ (B / √P.gap * P.rate z ^ i) ^ 2
      generalize (B / √P.gap * P.rate z ^ i) ^ 2 = D at *
      --> D : ℝ;  ih✝ : i ≤ n → ∀ (k : ℤ), N i k ^ 2 ≤ D * P.wt k;  ih : ∀ (k : ℤ), N i k ^ 2 ≤ D * P.wt k
      --> D0 : 0 ≤ D
      --> ⊢ N i k ^ 2 + s ^ 2 / 2 * (N i (k + 1) ^ 2 + N i (k - 1) ^ 2 - 2 * c * N i k ^ 2) ≤ D * P.rate z ^ 2 * P.wt k
      by_cases hk : (P.m : ℤ) ∣ k
      --> hk : ↑P.m ∣ k
      · simpa [hs, P.mu_zero.2 hk, P.wt_zero.2 hk] using ih k
      --> hk : ¬↑P.m ∣ k
      calc _ = (1 - s ^ 2 * c) * N i k ^ 2 + s ^ 2 / 2 * (N i (k + 1) ^ 2 + N i (k - 1) ^ 2) := by ring
        _ ≤ (1 - s ^ 2 * c) * (D * P.wt k) + s ^ 2 / 2 * (D * P.wt (k + 1) + D * P.wt (k - 1)) := by
          gcongr <;> apply ih
        _ = D * (1 - s ^ 2 * (c - Real.cos (Real.pi / P.m))) * P.wt k := by
          linear_combination (s ^ 2 / 2 * D) * P.wt_rec hk
        _ ≤ _ := by
          have := P.wt_nonneg k
          --> this : 0 ≤ P.wt k
          have : P.gap * ‖bb z‖ ^ 2 * (c - Real.cos (Real.pi / P.m)) ≤
              s ^ 2 * (c - Real.cos (Real.pi / P.m)) := by rw [hs]; gcongr; /-> ⊢ P.gap ≤ ‖P.mu k‖ ^ 2 -/ exact (P.gap_le hk).1
          gcongr; /-> ⊢ 1 - s ^ 2 * (c - Real.cos (Real.pi / ↑P.m)) ≤ P.rate z ^ 2 -/ nlinarith [sq_nonneg (P.rate z - 1)]
  exact le_of_sq_le_sq ((key n le_rfl k).trans (mul_le_of_le_one_right (sq_nonneg _) (P.wt_le k)))
    (by positivity)

end XXZ
end
/-! ## Time evolution and time averages -/
noncomputable section
namespace XXZ
open Filter Topology ComplexConjugate Finset
open Complex (I)
variable {C : Chain} {H : C.A}

def uni (H : C.A) (t : ℝ) : C.A := NormedSpace.exp (t • (I • H))
lemma uni_add (H : C.A) (s t : ℝ) : uni H s * uni H t = uni H (s + t) := by
  let _ : NormedAlgebra ℚ C.A := NormedAlgebra.restrictScalars ℚ ℂ C.A
  rw [uni, uni, uni, add_smul, NormedSpace.exp_add_of_commute]
  --> ⊢ Commute (s • I • H) (t • I • H)
  exact ((Commute.refl _).smul_left _).smul_right _
@[simp] lemma uni_zero (H : C.A) : uni H 0 = 1 := by simp [uni]
lemma uni_star (h : star H = H) (t : ℝ) : star (uni H t) = uni H (-t) := by
  simp [uni, NormedSpace.star_exp, h]
lemma uni_norm (h : star H = H) (t : ℝ) : ‖uni H t‖ = 1 :=
  CStarRing.norm_of_mem_unitary (by constructor <;> simp [uni_star h, uni_add])
lemma uni_comm {a : C.A} (h : Commute a H) (t : ℝ) : Commute a (uni H t) :=
  ((h.smul_right _).smul_right _).exp_right

def ev (H : C.A) (t : ℝ) : C.A →ₗ[ℂ] C.A where
  toFun a := uni H t * a * uni H (-t)
  map_add' _ _ := by noncomm_ring
  map_smul' _ _ := by simp
lemma ev_eq (H a : C.A) (t) : ev H t a = uni H t * a * uni H (-t) := rfl
@[simp] lemma ev_zero (H a : C.A) : ev H 0 a = a := by simp [ev_eq]
lemma ev_ev (H a : C.A) (s t) : ev H s (ev H t a) = ev H (s + t) a := by
  simp only [ev_eq, neg_add_rev, ← uni_add, mul_assoc]
lemma ev_mul (H a b : C.A) (t) : ev H t (a * b) = ev H t a * ev H t b := by
  simp only [ev_eq, mul_assoc]; rw [← mul_assoc (uni H (-t)), uni_add]; /-> ⊢ uni H t * (a * (b * uni H (-t))) = uni H t * (a * (uni H (-t + t) * (b * uni H (-t)))) -/ simp
lemma ev_ad (H a b : C.A) (t) : ev H t (ad a b) = ad (ev H t a) (ev H t b) := by
  simp [ad_eq, ev_mul]
lemma ev_self (H : C.A) (t) : ev H t H = H := by
  rw [ev_eq, ← (uni_comm (Commute.refl H) t).eq, mul_assoc, uni_add]; /-> ⊢ H * uni H (t + -t) = H -/ simp
lemma tau_ev (H a : C.A) (t) : C.tau (ev H t a) = C.tau a := by
  rw [ev_eq, C.tau_comm, ← mul_assoc, uni_add]; /-> ⊢ C.tau (uni H (-t + t) * a) = C.tau a -/ simp
lemma ev_star (h : star H = H) (a : C.A) (t) : star (ev H t a) = ev H t (star a) := by
  simp [ev_eq, uni_star h, mul_assoc]
lemma norm_ev (h : star H = H) (t) (a : C.A) : ‖ev H t a‖ ≤ ‖a‖ :=
  norm_mul₃_le.trans (by simp [uni_norm h])
lemma n2_ev (h : star H = H) (t) (a : C.A) : n2 (ev H t a) = n2 a := by
  rw [n2, ev_star h, ← ev_mul, tau_ev, n2]
lemma deriv_ev' (H : C.A) {f : ℝ → C.A} {f' t} (h : HasDerivAt f f' t) :
    HasDerivAt (fun t => ev H t (f t)) (ev H t (I • ad H (f t) + f')) t := by
  have h1 := hasDerivAt_exp_smul_const (𝕂 := ℝ) (I • H) t
  --> h1 : HasDerivAt (fun u => NormedSpace.exp (u • I • H)) (NormedSpace.exp (t • I • H) * I • H) t
  have h2 := hasDerivAt_exp_smul_const' (𝕂 := ℝ) (-(I • H)) t
  --> h2 : HasDerivAt (fun u => NormedSpace.exp (u • -(I • H))) (-(I • H) * NormedSpace.exp (t • -(I • H))) t
  simp only [smul_neg, ← neg_smul _ (I • H)] at h2
  --> h2 : HasDerivAt (fun u => NormedSpace.exp (-u • I • H)) (-(I • H) * NormedSpace.exp (-t • I • H)) t
  refine ((h1.mul h).mul h2).congr_deriv ?_
  --> ⊢ (NormedSpace.exp (t • I • H) * I • H * f t + NormedSpace.exp (t • I • H) * f') * NormedSpace.exp (-t • I • H) + ((fun u => NormedSpace.exp (u • I • H)) * f) t * (-(I • H) * NormedSpace.exp (-t • I • H)) = (ev H t) (I • (ad H) (f t) + f')
  simp only [ev_eq, ad_eq, uni, Pi.mul_apply]
  --> ⊢ … + NormedSpace.exp (t • I • H) * f t * … = NormedSpace.exp (t • I • H) * (I • (H * f t - f t * H) + f') * NormedSpace.exp (-t • I • H)
  generalize NormedSpace.exp (t • I • H) = a
  --> a : C.A
  --> ⊢ (a * I • H * f t + a * f') * NormedSpace.exp (-t • I • H) + a * f t * … = a * (I • (H * f t - f t * H) + f') * NormedSpace.exp (-t • I • H)
  generalize NormedSpace.exp (-t • I • H) = b
  --> b : C.A
  --> ⊢ (a * I • H * f t + a * f') * b + a * f t * (-(I • H) * b) = a * (I • (H * f t - f t * H) + f') * b
  simp only [mul_add, add_mul, mul_sub, sub_mul, smul_mul_assoc, mul_smul_comm, mul_assoc, neg_mul,
    mul_neg]
  --> ⊢ I • (a * (H * (f t * b))) + a * (f' * b) + -(I • (a * (f t * (H * b)))) = I • (a * (H * (f t * b)) - a * (f t * (H * b))) + a * (f' * b)
  module
lemma deriv_ev (H a : C.A) (t) : HasDerivAt (fun t => ev H t a) (I • ad H (ev H t a)) t := by
  simpa [ev_ad, ev_self] using deriv_ev' H (hasDerivAt_const t a)
@[fun_prop] lemma cont_ev (H a : C.A) : Continuous fun t => ev H t a :=
  continuous_iff_continuousAt.2 fun t => (deriv_ev H a t).continuousAt

lemma duhamel {G : C.A} (h : star H = H) (hG : star G = G) (Y : C.A) {t : ℝ} (ht : 0 ≤ t)
    {B B' : ℝ → ℝ} (h0 : 0 ≤ B 0) (hB : ∀ s, HasDerivAt B (B' s) s)
    (hb : ∀ s ∈ Set.Ico 0 t, ‖ad (H - G) (ev H s Y)‖ ≤ B' s) : ‖ev H t Y - ev G t Y‖ ≤ B t := by
  have d (s) := (deriv_ev' (-G) (deriv_ev H Y s)).sub_const Y
  --> d : ∀ (s : ℝ), HasDerivAt (fun x => (ev (-G) x) ((ev H x) Y) - Y) ((ev (-G) s) (I • (ad (-G)) ((ev H s) Y) + I • (ad H) ((ev H s) Y))) s
  have := image_norm_le_of_norm_deriv_right_le_deriv_boundary (a := 0) (b := t)
    (fun s _ => (d s).continuousAt.continuousWithinAt) (fun s _ => (d s).hasDerivWithinAt)
    (by simpa using h0) hB (fun s hs => (norm_ev (by simp [hG]) _ _).trans (by
      --> s : ℝ;  hs : s ∈ Set.Ico 0 t  ⊢ ‖I • (ad (-G)) ((ev H s) Y) + I • (ad H) ((ev H s) Y)‖ ≤ B' s
      rw [← smul_add, norm_smul]; simpa [neg_add_eq_sub] using hb s hs)) ⟨ht, le_rfl⟩
  --> this : ‖(ev (-G) t) ((ev H t) Y) - Y‖ ≤ B t
  refine le_trans (le_of_eq ?_) ((norm_ev hG t _).trans this)
  --> ⊢ ‖(ev H t) Y - (ev G t) Y‖ = ‖(ev G t) ((ev (-G) t) ((ev H t) Y) - Y)‖
  have e (a) : ev (-G) t a = ev G (-t) a := by simp [ev_eq, uni]
  simp [e, ev_ev]

lemma int_mul {f : ℝ → C.A} (hf : Continuous f) (a : C.A) (T : ℝ) :
    (∫ t in 0..T, f t) * a = ∫ t in 0..T, f t * a :=
  (((ContinuousLinearMap.mul ℂ C.A).flip a).intervalIntegral_comp_comm (hf.intervalIntegrable _ _)).symm
lemma mul_int {f : ℝ → C.A} (hf : Continuous f) (a : C.A) (T : ℝ) :
    a * (∫ t in 0..T, f t) = ∫ t in 0..T, a * f t :=
  ((ContinuousLinearMap.mul ℂ C.A a).intervalIntegral_comp_comm (hf.intervalIntegrable _ _)).symm
lemma ad_int {f : ℝ → C.A} (hf : Continuous f) (a : C.A) (T : ℝ) :
    ad a (∫ t in 0..T, f t) = ∫ t in 0..T, ad a (f t) :=
  ((ContinuousLinearMap.mul ℂ C.A a - (ContinuousLinearMap.mul ℂ C.A).flip a).intervalIntegral_comp_comm
    (hf.intervalIntegrable _ _)).symm
lemma tau_int {f : ℝ → C.A} (hf : Continuous f) (a : C.A) (T : ℝ) :
    C.tau ((∫ t in 0..T, f t) * a) = ∫ t in 0..T, C.tau (f t * a) := by
  rw [int_mul hf, C.tau.intervalIntegral_comp_comm (Continuous.intervalIntegrable (by fun_prop) _ _)]
lemma star_int {f : ℝ → C.A} (hf : Continuous f) (T : ℝ) :
    star (∫ t in 0..T, f t) = ∫ t in 0..T, star (f t) :=
  (((starL' ℝ : C.A ≃L[ℝ] C.A).toContinuousLinearMap).intervalIntegral_comp_comm
    (hf.intervalIntegrable _ _)).symm
lemma tau_int_le {f : ℝ → C.A} (hf : Continuous f) {a : C.A} {T c : ℝ} (hT : 0 ≤ T)
    (h : ∀ t ∈ Set.Icc 0 T, ‖C.tau (f t * a)‖ ≤ c) : ‖C.tau ((∫ t in 0..T, f t) * a)‖ ≤ T * c := by
  rw [tau_int hf]
  --> ⊢ ‖∫ (t : ℝ) in 0..T, C.tau (f t * a)‖ ≤ T * c
  refine (intervalIntegral.norm_integral_le_of_norm_le_const fun t ht => h t ?_).trans ?_
  --> t : ℝ;  ht : t ∈ Set.uIoc 0 T  ⊢ t ∈ Set.Icc 0 T
  · rw [Set.uIoc_of_le hT] at ht; /-> ht : t ∈ Set.Ioc 0 T -/ exact ⟨ht.1.le, ht.2⟩
  --> ⊢ c * |T - 0| ≤ T * c
  · simp [abs_of_nonneg hT, mul_comm]
lemma n2_int {f : ℝ → C.A} (hf : Continuous f) {T c : ℝ} (hT : 0 ≤ T)
    (h : ∀ t ∈ Set.Icc 0 T, n2 (f t) ≤ c) : n2 (∫ t in 0..T, f t) ≤ T * c := by
  have := tau_int_le hf (a := star (∫ t in 0..T, f t)) hT fun t ht =>
    (tau_le _ _).trans (mul_le_mul_of_nonneg_right (h t ht) (n2_nonneg _))
  --> this : ‖C.tau ((∫ (t : ℝ) in 0..T, f t) * star (∫ (t : ℝ) in 0..T, f t))‖ ≤ T * (c * n2 (star (∫ (t : ℝ) in 0..T, f t)))
  rw [C.tau_comm, tau_self, n2_star, Complex.norm_real, Real.norm_of_nonneg (sq_nonneg _)] at this
  --> this : n2 (∫ (t : ℝ) in 0..T, f t) ^ 2 ≤ T * (c * n2 (∫ (t : ℝ) in 0..T, f t))
  have c0 := mul_nonneg hT ((n2_nonneg _).trans (h 0 ⟨le_rfl, hT⟩))
  --> c0 : 0 ≤ T * c
  nlinarith
lemma ev_sub (H a : C.A) (T : ℝ) : ev H T a - a = I • ad H (∫ t in 0..T, ev H t a) := by
  rw [ad_int (cont_ev _ _), ← intervalIntegral.integral_smul,
    intervalIntegral.integral_eq_sub_of_hasDerivAt (fun t _ => deriv_ev H a t), ev_zero]
  --> ⊢ IntervalIntegrable (fun t => I • (ad H) ((ev H t) a)) volume 0 T
  exact Continuous.intervalIntegrable (by simp only [ad_eq]; fun_prop) _ _
lemma n2_ev_sub (h : star H = H) (a : C.A) {T : ℝ} (hT : 0 ≤ T) :
    n2 (ev H T a - a) ≤ T * n2 (ad H a) := by
  have := n2_int (cont_ev H (ad H a)) hT fun t _ => (n2_ev h t _).le
  --> this : n2 (∫ (t : ℝ) in 0..T, (ev H t) ((ad H) a)) ≤ T * n2 ((ad H) a)
  simpa [ev_sub, n2_smul, ad_int (cont_ev _ _), ev_ad, ev_self] using this

def avg (H : C.A) (T : ℝ) : C.A →ₗ[ℂ] C.A where
  toFun a := (T : ℂ)⁻¹ • ∫ t in 0..T, ev H t a
  map_add' a b := by
    --> ⊢ (↑T)⁻¹ • ∫ (t : ℝ) in 0..T, (ev H t) (a + b) = ((↑T)⁻¹ • ∫ (t : ℝ) in 0..T, (ev H t) a) + (↑T)⁻¹ • ∫ (t : ℝ) in 0..T, (ev H t) b
    simp only [map_add]
    --> ⊢ (↑T)⁻¹ • ∫ (t : ℝ) in 0..T, (ev H t) a + (ev H t) b = …
    rw [intervalIntegral.integral_add ((cont_ev _ _).intervalIntegrable _ _)
      ((cont_ev _ _).intervalIntegrable _ _), smul_add]
  map_smul' c a := by simp only [map_smul, intervalIntegral.integral_smul]; /-> ⊢ (↑T)⁻¹ • c • ∫ (x : ℝ) in 0..T, (ev H x) a = (RingHom.id ℂ) c • (↑T)⁻¹ • ∫ (x : ℝ) in 0..T, (ev H x) a -/ exact smul_comm _ _ _
lemma avg_eq (H a : C.A) (T) : avg H T a = (T : ℂ)⁻¹ • ∫ t in 0..T, ev H t a := rfl
variable {T : ℝ}
lemma n2_mean {f : ℝ → C.A} (hf : Continuous f) {c : ℝ} (hT : 0 < T)
    (h : ∀ t ∈ Set.Icc 0 T, n2 (f t) ≤ c) : n2 ((T : ℂ)⁻¹ • ∫ t in 0..T, f t) ≤ c := by
  rw [n2_smul, norm_inv, Complex.norm_of_nonneg hT.le, inv_mul_le_iff₀ hT]
  --> ⊢ n2 (∫ (t : ℝ) in 0..T, f t) ≤ T * c
  exact n2_int hf hT.le h
lemma n2_avg (h : star H = H) (hT : 0 < T) (a : C.A) : n2 (avg H T a) ≤ n2 a :=
  n2_mean (cont_ev _ _) hT fun t _ => (n2_ev h t a).le
lemma tau_avg_le {a b : C.A} {c : ℝ} (hT : 0 < T)
    (h : ∀ t ∈ Set.Icc 0 T, ‖C.tau (ev H t a * b)‖ ≤ c) : ‖C.tau (avg H T a * b)‖ ≤ c := by
  rw [avg_eq, smul_mul_assoc, map_smul, norm_smul, norm_inv, Complex.norm_of_nonneg hT.le,
    inv_mul_le_iff₀ hT]
  --> ⊢ ‖C.tau ((∫ (t : ℝ) in 0..T, (ev H t) a) * b)‖ ≤ T * c
  exact tau_int_le (cont_ev _ _) hT.le h
lemma avg_star (h : star H = H) (a : C.A) : star (avg H T a) = avg H T (star a) := by
  simp [avg_eq, star_int (cont_ev _ _), ev_star h]
lemma avg_ad (H a : C.A) : avg H T (ad H a) = ad H (avg H T a) := by
  simp [avg_eq, ad_int (cont_ev _ _), ev_ad, ev_self]
lemma ad_avg (H a : C.A) : ad H (avg H T a) = ((T : ℂ)⁻¹ * I⁻¹) • (ev H T a - a) := by
  rw [ev_sub, smul_smul, inv_mul_cancel_right₀ Complex.I_ne_zero, avg_eq, map_smul]
lemma n2_ad_avg (h : star H = H) (hT : 0 < T) (a : C.A) :
    n2 (ad H (avg H T a)) ≤ 2 / T * n2 a := by
  rw [ad_avg, n2_smul]
  --> ⊢ ‖(↑T)⁻¹ * I⁻¹‖ * n2 ((ev H T) a - a) ≤ 2 / T * n2 a
  grw [n2_sub]
  --> ⊢ ‖(↑T)⁻¹ * I⁻¹‖ * (n2 ((ev H T) a) + n2 a) ≤ 2 / T * n2 a
  simp [n2_ev h, abs_of_pos hT]; apply le_of_eq; /-> ⊢ T⁻¹ * (n2 a + n2 a) = 2 / T * n2 a -/ ring
lemma avg_sub_self (h : star H = H) (hT : 0 < T) (a : C.A) :
    ∃ b, avg H T a - a = ad H b ∧ n2 b ≤ T * n2 a := by
  have hc : Continuous fun t => ∫ s in 0..t, ev H s a :=
    intervalIntegral.continuous_primitive (fun _ _ => (cont_ev _ _).intervalIntegrable _ _) _
  refine ⟨I • (T : ℂ)⁻¹ • ∫ t in 0..T, ∫ s in 0..t, ev H s a, ?_, ?_⟩
  --> ⊢ (avg H T) a - a = (ad H) (I • (↑T)⁻¹ • ∫ (t : ℝ) in 0..T, ∫ (s : ℝ) in 0..t, (ev H s) a)
  · rw [map_smul, map_smul, smul_comm, ad_int hc, ← intervalIntegral.integral_smul]
    --> ⊢ (avg H T) a - a = (↑T)⁻¹ • ∫ (x : ℝ) in 0..T, I • (ad H) (∫ (s : ℝ) in 0..x, (ev H s) a)
    simp only [← ev_sub]
    --> ⊢ (avg H T) a - a = (↑T)⁻¹ • ∫ (x : ℝ) in 0..T, (ev H x) a - a
    rw [intervalIntegral.integral_sub ((cont_ev _ _).intervalIntegrable _ _) (by simp), smul_sub,
      intervalIntegral.integral_const, sub_zero, ← Complex.coe_smul,
      inv_smul_smul₀ (by exact_mod_cast hT.ne'), avg_eq]
  --> ⊢ n2 (I • (↑T)⁻¹ • ∫ (t : ℝ) in 0..T, ∫ (s : ℝ) in 0..t, (ev H s) a) ≤ T * n2 a
  · rw [n2_smul, Complex.norm_I, one_mul]
    --> ⊢ n2 ((↑T)⁻¹ • ∫ (t : ℝ) in 0..T, ∫ (s : ℝ) in 0..t, (ev H s) a) ≤ T * n2 a
    exact n2_mean hc hT fun t ht => (n2_int (cont_ev _ _) ht.1 fun s _ => (n2_ev h s a).le).trans
      (mul_le_mul_of_nonneg_right ht.2 (n2_nonneg _))
lemma ad_swap {A : Type*} [Ring A] [Algebra ℂ A] (a b : A) : ad a b = -ad b a := by simp [ad_eq]
lemma avg_comm (h : star H = H) (hT : 0 < T) (J F : C.A) :
    n2 (avg H T (ad J F) - ad (avg H T J) F) ≤ 2 * ‖J‖ * (T * n2 (ad H F)) := by
  have := n2_mean (f := fun t => ev H t (ad J F) + ad F (ev H t J))
    (c := 2 * ‖J‖ * (T * n2 (ad H F))) (by simp only [ad_eq F]; fun_prop) hT fun t ht => by
      --> t : ℝ;  ht : t ∈ Set.Icc 0 T
      --> ⊢ n2 ((ev H t) ((ad J) F) + (ad F) ((ev H t) J)) ≤ 2 * ‖J‖ * (T * n2 ((ad H) F))
      rw [ev_ad, ad_swap F, ← sub_eq_add_neg, ← map_sub]
      --> ⊢ n2 ((ad ((ev H t) J)) ((ev H t) F - F)) ≤ 2 * ‖J‖ * (T * n2 ((ad H) F))
      refine (n2_ad _ _).trans ?_
      --> ⊢ 2 * ‖(ev H t) J‖ * n2 ((ev H t) F - F) ≤ 2 * ‖J‖ * (T * n2 ((ad H) F))
      gcongr
      --> ⊢ 0 ≤ n2 ((ev H t) F - F)
      exacts [n2_nonneg _, norm_ev h _ _,
        (n2_ev_sub h F ht.1).trans (mul_le_mul_of_nonneg_right ht.2 (n2_nonneg _))]
  --> this : n2 ((↑T)⁻¹ • ∫ (t : ℝ) in 0..T, (ev H t) ((ad J) F) + (ad F) ((ev H t) J)) ≤ 2 * ‖J‖ * (T * n2 ((ad H) F))
  rwa [intervalIntegral.integral_add ((cont_ev _ _).intervalIntegrable _ _)
    (Continuous.intervalIntegrable (by simp only [ad_eq]; fun_prop) _ _), ← ad_int (cont_ev _ _),
    smul_add, ← map_smul, ad_swap F, ← sub_eq_add_neg] at this

/-! ## The trace norm, and quantities smaller than any power of the ring's size -/

def n1 (a : C.A) : ℝ := ‖C.tau.comp ((ContinuousLinearMap.mul ℂ C.A).flip a)‖
lemma n1_nonneg (a : C.A) : 0 ≤ n1 a := by unfold n1; /-> ⊢ 0 ≤ ‖C.tau ∘SL (ContinuousLinearMap.mul ℂ C.A).flip a‖ -/ positivity
lemma tau_n1 (z a : C.A) : ‖C.tau (z * a)‖ ≤ n1 a * ‖z‖ :=
  (C.tau.comp ((ContinuousLinearMap.mul ℂ C.A).flip a)).le_opNorm z
lemma n1_add (a b : C.A) : n1 (a + b) ≤ n1 a + n1 b := by
  simp only [n1, map_add, ContinuousLinearMap.comp_add]; /-> ⊢ ‖C.tau ∘SL (ContinuousLinearMap.mul ℂ C.A).flip a + C.tau ∘SL (ContinuousLinearMap.mul ℂ C.A).flip b‖ ≤ ‖C.tau ∘SL (ContinuousLinearMap.mul ℂ C.A).flip a‖ + ‖C.tau ∘SL (ContinuousLinearMap.mul ℂ C.A).flip b‖ -/ exact norm_add_le _ _
lemma n1_smul (c : ℂ) (a : C.A) : n1 (c • a) = ‖c‖ * n1 a := by
  simp only [n1, map_smul, ContinuousLinearMap.comp_smul, norm_smul]
@[simp] lemma n1_zero : n1 (0 : C.A) = 0 := by simp [n1]
lemma n1_mul (a b : C.A) : n1 (a * b) ≤ n2 a * n2 b :=
  ContinuousLinearMap.opNorm_le_bound _ (mul_nonneg (n2_nonneg _) (n2_nonneg _)) fun z => by
    --> ⊢ ‖(C.tau ∘SL (ContinuousLinearMap.mul ℂ C.A).flip (a * b)) z‖ ≤ n2 a * n2 b * ‖z‖
    change ‖C.tau (z * (a * b))‖ ≤ _
    --> ⊢ ‖C.tau (z * (a * b))‖ ≤ n2 a * n2 b * ‖z‖
    rw [← mul_assoc]; /-> ⊢ ‖C.tau (z * a * b)‖ ≤ n2 a * n2 b * ‖z‖ -/ nlinarith [tau_le (z * a) b, n2_mul z a, n2_nonneg b]

abbrev Chain.Fam (C : Chain) := ZMod C.L → C.A
abbrev Fam := (C : Chain) → C.Fam

def Sm (u : (C : Chain) → ZMod C.L → ℝ) : Prop := ∀ k : ℕ, ∀ᶠ C in big, ∀ x, u C x * C.L ^ k ≤ 1
section
variable {u v : (C : Chain) → ZMod C.L → ℝ}
lemma big_real (c : ℝ) : ∀ᶠ C in big, c ≤ C.L :=
  (tendsto_natCast_atTop_atTop.comp big_L).eventually_ge_atTop c
lemma Sm.mono' (h : Sm u) (e : ∀ᶠ C in big, ∀ x, v C x ≤ u C x) : Sm v := fun k => by
  --> ⊢ ∀ᶠ (C : Chain) in big, ∀ (x : ZMod C.L), v C x * ↑C.L ^ k ≤ 1
  filter_upwards [h k, e] with C h e x; grw [e x]; /-> C : Chain;  h : ∀ (x : ZMod C.L), u C x * ↑C.L ^ k ≤ 1;  e : ∀ (x : ZMod C.L), v C x ≤ u C x;  x : ZMod C.L  ⊢ u C x * ↑C.L ^ k ≤ 1 -/ exact h x
lemma Sm.mono (h : Sm u) (e : ∀ C x, v C x ≤ u C x) : Sm v := h.mono' (.of_forall e)
lemma Sm.mulL (h : Sm u) : Sm fun C x => C.L * u C x := fun k => by
  --> ⊢ ∀ᶠ (C : Chain) in big, ∀ (x : ZMod C.L), (fun C x => ↑C.L * u C x) C x * ↑C.L ^ k ≤ 1
  filter_upwards [h (k + 1)] with C h x; /-> C : Chain;  h : ∀ (x : ZMod C.L), u C x * ↑C.L ^ (k + 1) ≤ 1;  x : ZMod C.L  ⊢ ↑C.L * u C x * ↑C.L ^ k ≤ 1 -/ exact le_of_eq_of_le (by ring) (h x)
lemma Sm.mul (h : Sm u) {c : ℝ} (hc : 0 ≤ c) : Sm fun C x => c * u C x := fun k => by
  --> ⊢ ∀ᶠ (C : Chain) in big, ∀ (x : ZMod C.L), (fun C x => c * u C x) C x * ↑C.L ^ k ≤ 1
  filter_upwards [h.mulL k, big_real c] with C h e x
  --> C : Chain;  h : ∀ (x : ZMod C.L), ↑C.L * u C x * ↑C.L ^ k ≤ 1;  e : c ≤ ↑C.L;  x : ZMod C.L
  --> ⊢ c * u C x * ↑C.L ^ k ≤ 1
  have := h x
  --> this : ↑C.L * u C x * ↑C.L ^ k ≤ 1
  rw [mul_assoc] at this ⊢
  --> this : ↑C.L * (u C x * ↑C.L ^ k) ≤ 1  ⊢ c * (u C x * ↑C.L ^ k) ≤ 1
  rcases le_total 0 (u C x * C.L ^ k) with h | h <;> nlinarith
lemma Sm.add (h : Sm u) (h' : Sm v) : Sm fun C x => u C x + v C x := fun k => by
  --> ⊢ ∀ᶠ (C : Chain) in big, ∀ (x : ZMod C.L), (fun C x => u C x + v C x) C x * ↑C.L ^ k ≤ 1
  filter_upwards [h.mul zero_le_two k, h'.mul zero_le_two k] with C h e x; /-> C : Chain;  h : ∀ (x : ZMod C.L), 2 * u C x * ↑C.L ^ k ≤ 1;  e : ∀ (x : ZMod C.L), 2 * v C x * ↑C.L ^ k ≤ 1;  x : ZMod C.L  ⊢ (u C x + v C x) * ↑C.L ^ k ≤ 1 -/ linarith [h x, e x]
lemma Sm.comp (h : Sm u) (f : (C : Chain) → ZMod C.L → ZMod C.L) : Sm fun C x => u C (f C x) :=
  fun k => (h k).mono fun _ h _ => h _
lemma sm_zero : Sm fun _ _ => 0 := fun k => by simp
lemma sm_pow {θ : ℝ} (h0 : 0 < θ) (h1 : θ < 1) : Sm fun C _ => θ ^ (C.L / 4) := fun k => by
  --> ⊢ ∀ᶠ (C : Chain) in big, ∀ (x : ZMod C.L), (fun C x => θ ^ (C.L / 4)) C x * ↑C.L ^ k ≤ 1
  have := (((tendsto_pow_const_mul_const_pow_of_lt_one k h0.le h1).comp
    ((Nat.tendsto_div_const_atTop (n := 4) (by norm_num)).comp big_L)).const_mul (8 ^ k)).eventually
    (eventually_le_nhds (b := 1) (by simp))
  --> this : ∀ᶠ (x : Chain) in big, 8 ^ k * ((fun n => ↑n ^ k * θ ^ n) ∘ (fun x => x / 4) ∘ Chain.L) x ≤ 1
  filter_upwards [this, big_ge 4] with C h e x
  --> C : Chain;  h : 8 ^ k * ((fun n => ↑n ^ k * θ ^ n) ∘ (fun x => x / 4) ∘ Chain.L) C ≤ 1;  e : 4 ≤ C.L
  --> x : ZMod C.L  ⊢ θ ^ (C.L / 4) * ↑C.L ^ k ≤ 1
  have : (C.L : ℝ) ≤ 8 * (C.L / 4 : ℕ) := by exact_mod_cast (by omega)
  grw [this]
  --> ⊢ θ ^ (C.L / 4) * (8 * ↑(C.L / 4)) ^ k ≤ 1
  exact le_of_eq_of_le (by simp only [Function.comp]; ring) h
end

/-- Negligible in the Hilbert-Schmidt norm. -/
def S2 : Submodule ℂ Fam where
  carrier := {a | Sm fun C x => n2 (a C x)}
  zero_mem' := sm_zero.mono (by simp)
  add_mem' h h' := (Sm.add h h').mono fun _ _ => n2_add _ _
  smul_mem' c _ h := (Sm.mul h (norm_nonneg c)).mono fun _ _ => (n2_smul _ _).le
/-- Negligible in the trace norm. -/
def S1 : Submodule ℂ Fam where
  carrier := {a | Sm fun C x => n1 (a C x)}
  zero_mem' := sm_zero.mono (by simp)
  add_mem' h h' := (Sm.add h h').mono fun _ _ => n1_add _ _
  smul_mem' c _ h := (Sm.mul h (norm_nonneg c)).mono fun _ _ => (n1_smul _ _).le
lemma mem_congr {S : Submodule ℂ Fam} {a b : Fam} (h : a ∈ S) (e : ∀ C x, b C x = a C x) : b ∈ S := by
  rwa [show b = a from funext fun C => funext (e C)]
def Lin (a : Fam) : Prop := ∃ c : ℝ, 0 ≤ c ∧ ∀ᶠ C in big, ∀ x, n2 (a C x) ≤ C.L * c
variable {a b : Fam}
lemma s1_of_s2 (h : a ∈ S2) : a ∈ S1 := Sm.mono h fun C x => by simpa using n1_mul (a C x) 1
lemma s2_sum (h : a ∈ S2) : (fun C _ => ∑ x, a C x : Fam) ∈ S2 := fun k => by
  --> ⊢ ∀ᶠ (C : Chain) in big, ∀ (x : ZMod C.L), (fun C x => n2 ((fun C x => ∑ x, a C x) C x)) C x * ↑C.L ^ k ≤ 1
  filter_upwards [h (k + 1)] with C h x
  --> C : Chain;  h : ∀ (x : ZMod C.L), n2 (a C x) * ↑C.L ^ (k + 1) ≤ 1;  x : ZMod C.L
  --> ⊢ n2 (∑ x, a C x) * ↑C.L ^ k ≤ 1
  have := C.L0
  --> this : 0 < ↑C.L
  grw [n2_sumL fun x => (le_div_iff₀ (by positivity)).2 (h x)]
  --> ⊢ ↑C.L * (1 / ↑C.L ^ (k + 1)) * ↑C.L ^ k ≤ 1
  apply le_of_eq; field_simp; /-> ⊢ ↑C.L * ↑C.L ^ k = ↑C.L ^ (k + 1) -/ ring
lemma s2_lin (h : a ∈ S2) : Lin a := ⟨1, zero_le_one, by
  --> ⊢ ∀ᶠ (C : Chain) in big, ∀ (x : ZMod C.L), n2 (a C x) ≤ ↑C.L * 1
  filter_upwards [h 0] with C h x; /-> C : Chain;  h : ∀ (x : ZMod C.L), n2 (a C x) * ↑C.L ^ 0 ≤ 1;  x : ZMod C.L -/ linarith [h x, C.L1]⟩
lemma s1_mul (h : a ∈ S2) (hb : Lin b) : a * b ∈ S1 ∧ b * a ∈ S1 := by
  obtain ⟨c, c0, hb⟩ := hb
  --> c : ℝ;  c0 : 0 ≤ c;  hb : ∀ᶠ (C : Chain) in big, ∀ (x : ZMod C.L), n2 (b C x) ≤ ↑C.L * c
  constructor <;> refine (Sm.mul h c0).mulL.mono' (hb.mono fun C hb x => (n1_mul _ _).trans ?_) <;>
    nlinarith [hb x, n2_nonneg (a C x)]
lemma s1_ad (h : a ∈ S2) (hb : Lin b) : (fun C x => ad (a C x) (b C x) : Fam) ∈ S1 :=
  S1.sub_mem (s1_mul h hb).1 (s1_mul h hb).2

end XXZ
end
/-! ## The Hamiltonian and its Lieb-Robinson light cone -/
noncomputable section
namespace XXZ
open Filter Topology ComplexConjugate Finset
open scoped Matrix.Norms.L2Operator
variable (P : Par) {C : Chain}

/-- A sum of three products of operators on neighbouring sites. -/
def two (u v : Fin 3 → M2) (x : ZMod C.L) : C.A := ∑ a, C.site x (u a) * C.site (x + 1) (v a)
def Par.bond (x : ZMod C.L) : C.A := XXZ.two hl P.hr x
def Par.H (C : Chain) : C.A := ∑ x, P.bond x
/-- The spin current on a bond, divided by `i / 2`. -/
def Par.jj (x : ZMod C.L) : C.A := XXZ.two hl (fun a => ad (P.hr a) sz) x
def Par.J (C : Chain) : C.A := ∑ x, P.jj x

def sz2 (u v : Fin 3 → M2) : ℝ := ∑ a, ‖u a‖ * ‖v a‖
lemma sz2_nonneg (u v) : 0 ≤ sz2 u v := by unfold sz2; /-> ⊢ 0 ≤ ∑ a, ‖u a‖ * ‖v a‖ -/ positivity
lemma norm_two (u v) (x : ZMod C.L) : ‖two u v x‖ ≤ sz2 u v :=
  norm_sum_le_of_le _ fun a _ => (norm_mul_le _ _).trans (by gcongr <;> apply norm_site)
lemma norm_sum_two (u v) : ‖∑ x : ZMod C.L, two u v x‖ ≤ C.L * sz2 u v :=
  (norm_sum_le_of_le _ fun x _ => norm_two u v x).trans (by simp)
lemma two_loc (u v) {x : ZMod C.L} {S} (h : x ∈ S) (h' : x + 1 ∈ S) : two u v x ∈ C.loc S :=
  sum_mem fun _ _ => mul_mem (site_loc h _) (site_loc h' _)
lemma comm1 (x : ZMod C.L) (p p') : C.site (x + 1) p * C.site x p' = C.site x p' * C.site (x + 1) p :=
  C.comm _ _ _ _ (by simp [one_ne])
lemma star_two (u v) (x : ZMod C.L) : star (two u v x) = two (star u) (star v) x := by
  simp [two, ← map_star, comm1]
lemma Par.star_bond (x : ZMod C.L) : star (P.bond x) = P.bond x := by
  rw [bond, star_two]
  --> ⊢ XXZ.two (star hl) (star P.hr) x = XXZ.two hl P.hr x
  simp [XXZ.two, Fin.sum_univ_three, hl, hr, P.conj_q]; /-> ⊢ ((P.q⁻¹ + P.q) / 8) • ((C.site x) sz * (C.site (x + 1)) sz) + (P.q⁻¹ / 2) • ((C.site x) sm * (C.site (x + 1)) sp) + (P.q / 2) • ((C.site x) sp * (C.site (x + 1)) sm) = ((P.q + P.q⁻¹) / 8) • ((C.site x) sz * (C.site (x + 1)) sz) + (P.q / 2) • ((C.site x) sp * (C.site (x + 1)) sm) + (P.q⁻¹ / 2) • ((C.site x) sm * (C.site (x + 1)) sp) -/ module
lemma Par.star_H (C : Chain) : star (P.H C) = P.H C := by simp [H, star_bond]
lemma Par.jj_eq (x : ZMod C.L) : P.jj x =
    P.q • (C.site x sp * C.site (x + 1) sm) - P.q⁻¹ • (C.site x sm * C.site (x + 1) sp) := by
  simp [jj, XXZ.two, Fin.sum_univ_three, hl, hr, ad_eq, m_zz, m_zp, m_pz, m_zm, m_mz, -map_mul,
    mul_add, mul_sub]
  --> ⊢ ((P.q + P.q⁻¹) / 8) • (C.site x) sz + (P.q / 2) • … + -((P.q⁻¹ / 2) • …) - (((P.q + P.q⁻¹) / 8) • (C.site x) sz + -((P.q / 2) • ((C.site x) sp * (C.site (x + 1)) sm)) + (P.q⁻¹ / 2) • ((C.site x) sm * (C.site (x + 1)) sp)) = P.q • ((C.site x) sp * (C.site (x + 1)) sm) - P.q⁻¹ • ((C.site x) sm * (C.site (x + 1)) sp)
  module
lemma Par.star_J (C : Chain) : star (P.J C) = -P.J C := by
  rw [J, star_sum, ← sum_neg_distrib]
  --> ⊢ ∑ x, star (P.jj x) = ∑ x, -P.jj x
  refine sum_congr rfl fun x _ => ?_
  --> x : ZMod C.L;  x✝ : x ∈ univ  ⊢ star (P.jj x) = -P.jj x
  simp [jj_eq, ← map_star, comm1, P.conj_q]
lemma tau_two (v) (x : ZMod C.L) : C.tau (two hl v x) = 0 := by
  rw [two, map_sum]
  --> ⊢ ∑ x_1, C.tau ((C.site x) (hl x_1) * (C.site (x + 1)) (v x_1)) = 0
  refine sum_eq_zero fun a _ => ?_
  --> a : Fin 3;  x✝ : a ∈ univ  ⊢ C.tau ((C.site x) (hl a) * (C.site (x + 1)) (v a)) = 0
  rw [tau_site _ fun _ => (comm1 _ _ _).symm, trace_hl]; /-> ⊢ 0 / 2 * C.tau ((C.site (x + 1)) (v a)) = 0 -/ simp

lemma near_ad {x : ZMod C.L} {Y : C.A} {c} (h : Near x Y c) (p) :
    ‖ad (C.site x p) Y‖ ≤ 2 * ‖p‖ * c := by
  obtain ⟨b, h1, h2⟩ := h
  --> b : C.A;  h1 : Off x b;  h2 : ‖Y - b‖ ≤ c
  rw [show ad (C.site x p) Y = ad (C.site x p) (Y - b) by simp [ad_zero (h1 p)]]
  --> ⊢ ‖(ad ((C.site x) p)) (Y - b)‖ ≤ 2 * ‖p‖ * c
  grw [norm_ad, norm_site, h2]
lemma near_two {x : ZMod C.L} {Y : C.A} {c} (h : Near x Y c) (h' : Near (x + 1) Y c) (u v) :
    ‖ad (two u v x) Y‖ ≤ 4 * c * sz2 u v := by
  rw [two, map_sum, LinearMap.sum_apply, sz2, mul_sum]
  --> ⊢ ‖∑ d, (ad ((C.site x) (u d) * (C.site (x + 1)) (v d))) Y‖ ≤ ∑ i, 4 * c * (‖u i‖ * ‖v i‖)
  refine norm_sum_le_of_le _ fun a _ => ?_
  --> a : Fin 3;  x✝ : a ∈ univ
  --> ⊢ ‖(ad ((C.site x) (u a) * (C.site (x + 1)) (v a))) Y‖ ≤ 4 * c * (‖u a‖ * ‖v a‖)
  have e (a b : C.A) : ad (a * b) Y = a * ad b Y + ad a Y * b := by simp only [ad_eq]; /-> ⊢ a * b * Y - Y * (a * b) = a * (b * Y - Y * b) + (a * Y - Y * a) * b -/ noncomm_ring
  rw [e]
  --> ⊢ ‖(C.site x) (u a) * (ad ((C.site (x + 1)) (v a))) Y + (ad ((C.site x) (u a))) Y * (C.site (x + 1)) (v a)‖ ≤ 4 * c * (‖u a‖ * ‖v a‖)
  grw [norm_add_le, norm_mul_le, norm_mul_le, norm_site, norm_site, near_ad h, near_ad h']
  --> ⊢ ‖u a‖ * (2 * ‖v a‖ * c) + 2 * ‖u a‖ * c * ‖v a‖ ≤ 4 * c * (‖u a‖ * ‖v a‖)
  apply le_of_eq; /-> ⊢ ‖u a‖ * (2 * ‖v a‖ * c) + 2 * ‖u a‖ * c * ‖v a‖ = 4 * c * (‖u a‖ * ‖v a‖) -/ ring

lemma lieb_robinson (v) : ∃ B s : ℝ, 0 ≤ B ∧ 0 ≤ s ∧ ∀ (C : Chain) (y : ZMod C.L) (d : ℕ) p,
    d ≤ ds (p - y) → ∀ t, 0 ≤ t → Near p (ev (P.H C) t (two hl v y)) (B * Real.exp (s * t - d)) := by
  have b0 := sz2_nonneg hl v
  --> b0 : 0 ≤ sz2 hl v
  have b1 := sz2_nonneg hl P.hr
  --> b1 : 0 ≤ sz2 hl P.hr
  obtain ⟨B, hB⟩ : ∃ B, B = sz2 hl v * Real.exp 1 := ⟨_, rfl⟩
  obtain ⟨s, hs⟩ : ∃ s, s = 8 * sz2 hl P.hr * Real.exp 1 := ⟨_, rfl⟩
  have B0 : 0 ≤ B := by rw [hB]; /-> ⊢ 0 ≤ sz2 hl v * Real.exp 1 -/ positivity
  have s0 : 0 ≤ s := by rw [hs]; /-> ⊢ 0 ≤ 8 * sz2 hl P.hr * Real.exp 1 -/ positivity
  refine ⟨B, s, B0, s0, fun C y => ?_⟩
  --> C : Chain;  y : ZMod C.L  ⊢ ∀ (d : ℕ) (p : ZMod C.L), …
  have base (d : ℕ) (hd : d ≤ 1) (p t) (ht : 0 ≤ t) :
      Near p (ev (P.H C) t (two hl v y)) (B * Real.exp (s * t - d)) := by
    refine (near_norm _ _).mono ((norm_ev (P.star_H C) _ _).trans ((norm_two _ _ _).trans ?_))
    --> ⊢ sz2 hl v ≤ B * Real.exp (s * t - ↑d)
    rw [hB, mul_assoc, ← Real.exp_add]
    --> ⊢ sz2 hl v ≤ sz2 hl v * Real.exp (1 + (s * t - ↑d))
    have : (d : ℝ) ≤ 1 := by exact_mod_cast hd
    exact le_mul_of_one_le_right b0 (Real.one_le_exp (by nlinarith))
  intro d
  --> d : ℕ  ⊢ ∀ (p : ZMod C.L), …
  induction d with
  --> ⊢ ∀ (p : ZMod C.L), 0 ≤ ds (p - y) → ∀ (t : ℝ), 0 ≤ t → Near p ((ev (P.H C) t) (two hl v y)) (B * Real.exp (s * t - ↑0))
  | zero => exact fun p _ t ht => base 0 (by omega) p t ht
  | succ d ih =>
    --> ih : ∀ (p : ZMod C.L), d ≤ ds (p - y) → ∀ (t : ℝ), 0 ≤ t → Near p ((ev (P.H C) t) (two hl v y)) (B * Real.exp (s * t - ↑d))
    --> ⊢ ∀ (p : ZMod C.L), d + 1 ≤ ds (p - y) → ∀ (t : ℝ), 0 ≤ t → Near p ((ev (P.H C) t) (two hl v y)) (B * Real.exp (s * t - ↑(d + 1)))
    intro p hp t ht
    --> p : ZMod C.L;  hp : d + 1 ≤ ds (p - y);  t : ℝ;  ht : 0 ≤ t
    by_cases hd : d + 1 ≤ 1
    --> hd : d + 1 ≤ 1
    · exact base _ hd p t ht
    --> hd : ¬d + 1 ≤ 1
    have d1 := ds_one (C := C)
    --> d1 : ds 1 ≤ 1
    let G := ∑ x ∈ ({p - 1, p} : Finset _)ᶜ, P.bond x
    have hG : P.H C - G = P.bond (p - 1) + P.bond p := by
      rw [Par.H, ← sum_add_sum_compl {p - 1, p}, add_sub_cancel_right, sum_pair (by simp [one_ne])]
    have oG : Off p G := loc_off (S := {p}ᶜ) (sum_mem fun x hx => by
      --> x : ZMod C.L;  hx : x ∈ {p - 1, p}ᶜ  ⊢ P.bond x ∈ C.loc {p}ᶜ
      simp [eq_sub_iff_add_eq] at hx; exact two_loc _ _ hx.2 hx.1) (by simp)
    have oY : Off p (two hl v y) := loc_off (S := {x | ds (x - y) ≤ 1})
      (two_loc _ _ (by simp) (by simpa)) (by simp; /-> ⊢ 1 < ds (p - y) -/ omega)
    refine ⟨ev G t (two hl v y), fun a => ((uni_comm (oG a) _).mul_right (oY a)).mul_right
      (uni_comm (oG a) _), ?_⟩
    --> ⊢ ‖(ev (P.H C) t) (two hl v y) - (ev G t) (two hl v y)‖ ≤ B * Real.exp (s * t - ↑(d + 1))
    refine duhamel (P.star_H C) (by simp [G, P.star_bond]) _ ht
      (B := fun t => B * Real.exp (s * t - (d + 1 : ℕ))) (by positivity)
      (fun t => ((((hasDerivAt_id t).const_mul s).sub_const _).exp).const_mul B) fun r hr => ?_
    --> r : ℝ;  hr : r ∈ Set.Ico 0 t
    --> ⊢ ‖(ad (P.H C - G)) ((ev (P.H C) r) (two hl v y))‖ ≤ B * (Real.exp (s * id r - ↑(d + 1)) * (s * 1))
    have e1 := ds_tri p (p - 1) y
    --> e1 : ds (p - y) ≤ ds (p - (p - 1)) + ds (p - 1 - y)
    have e2 := ds_tri p (p + 1) y
    --> e2 : ds (p - y) ≤ ds (p - (p + 1)) + ds (p + 1 - y)
    simp only [sub_sub_cancel, sub_add_cancel_left, ds_neg] at e1 e2
    --> e1 : ds (p - y) ≤ ds 1 + ds (p - 1 - y);  e2 : ds (p - y) ≤ ds 1 + ds (p + 1 - y)
    have n0 := ih p (by omega) r hr.1
    --> n0 : Near p ((ev (P.H C) r) (two hl v y)) (B * Real.exp (s * r - ↑d))
    rw [hG, map_add, LinearMap.add_apply, Par.bond, Par.bond]
    --> ⊢ ‖(ad (two hl P.hr (p - 1))) ((ev (P.H C) r) (two hl v y)) + (ad (two hl P.hr p)) ((ev (P.H C) r) (two hl v y))‖ ≤ …
    grw [norm_add_le, near_two (ih (p - 1) (by omega) r hr.1) (by simpa using n0),
      near_two n0 (ih (p + 1) (by omega) r hr.1)]
    --> ⊢ 4 * (B * Real.exp (s * r - ↑d)) * sz2 hl P.hr + 4 * (B * Real.exp (s * r - ↑d)) * sz2 hl P.hr ≤ …
    rw [show s * r - d = s * id r - (d + 1 : ℕ) + 1 by simp; ring, Real.exp_add]
    --> ⊢ 4 * (B * (Real.exp (s * id r - ↑(d + 1)) * Real.exp 1)) * sz2 hl P.hr + 4 * (B * (Real.exp (s * id r - ↑(d + 1)) * Real.exp 1)) * sz2 hl P.hr ≤ …
    generalize Real.exp (s * id r - (d + 1 : ℕ)) = X
    --> X : ℝ
    --> ⊢ 4 * (B * (X * Real.exp 1)) * sz2 hl P.hr + 4 * (B * (X * Real.exp 1)) * sz2 hl P.hr ≤ B * (X * (s * 1))
    rw [hs]; apply le_of_eq; /-> ⊢ … = B * (X * (8 * sz2 hl P.hr * Real.exp 1 * 1)) -/ ring

def Perp (p : ZMod C.L) (Z : C.A) : Prop := ∀ b, Off p b → C.tau (Z * b) = 0

lemma summable_sq {θ : ℝ} (h0 : 0 ≤ θ) (h1 : θ < 1) : Summable fun n : ℕ => (1 + n : ℝ) ^ 2 * θ ^ n := by
  have h (k : ℕ) := summable_pow_mul_geometric_of_norm_lt_one k (r := θ) (by rwa [Real.norm_of_nonneg h0])
  --> h : ∀ (k : ℕ), Summable fun n => ↑n ^ k * θ ^ n
  exact (((h 0).add ((h 1).mul_left 2)).add (h 2)).congr fun n => by ring

lemma cone : ∃ c : ℝ, 0 < c ∧ ∀ T : ℝ, 1 ≤ T → ∃ D, ∀ (C : Chain) (y : ZMod C.L), ∀ t ∈ Set.Icc 0 T,
    ∃ Z : ZMod C.L → C.A, ev (P.H C) t (P.jj y) = ∑ p, Z p ∧ (∀ p, Perp p (Z p)) ∧
      ∑ p, ‖Z p‖ ≤ c * T ∧ ∑ p, (1 + ds (p - y) : ℝ) ^ 2 * ‖Z p‖ ≤ D ∧
      ∀ δ : ℝ, 0 < δ → ∑ p, n2 (Z p) ≤ δ * (c * T) + c / δ ^ 2 := by
  obtain ⟨B0, s, hB0, s0, lr⟩ := lieb_robinson P fun a => ad (P.hr a) sz
  --> B0 s : ℝ;  hB0 : 0 ≤ B0;  s0 : 0 ≤ s
  --> lr : ∀ (C : Chain) (y : ZMod C.L) (d : ℕ) (p : ZMod C.L), d ≤ ds (p - y) → ∀ (t : ℝ), 0 ≤ t → Near p ((ev (P.H C) t) (two hl (fun a => (ad (P.hr a)) sz) y)) (B0 * Real.exp (s * t - ↑d))
  obtain ⟨B, B1, B2⟩ := exists_ge_ge 1 (max (2 * B0) (2 * sz2 hl fun a => ad (P.hr a) sz))
  --> B : ℝ;  B1 : 1 ≤ B;  B2 : max (2 * B0) (2 * sz2 hl fun a => (ad (P.hr a)) sz) ≤ B
  obtain ⟨B2, B3⟩ := max_le_iff.1 B2
  --> B2 : 2 * B0 ≤ B;  B3 : (2 * sz2 hl fun a => (ad (P.hr a)) sz) ≤ B
  obtain ⟨c, c1, c2⟩ := exists_ge_ge (6 * (B * Real.exp (s / 2))) (sz2 hl (fun a => ad (P.hr a) sz) ^ 2)
  --> c : ℝ;  c1 : 6 * (B * Real.exp (s / 2)) ≤ c;  c2 : (sz2 hl fun a => (ad (P.hr a)) sz) ^ 2 ≤ c
  refine ⟨c, lt_of_lt_of_le (by positivity) c1, fun T hT => ⟨B * Real.exp (s * T) *
    (2 * ∑' n : ℕ, (1 + n : ℝ) ^ 2 * Real.exp (-1) ^ n), fun C y t ht => ?_⟩⟩
  --> T : ℝ;  hT : 1 ≤ T;  C : Chain;  y : ZMod C.L;  t : ℝ;  ht : t ∈ Set.Icc 0 T
  --> ⊢ ∃ Z, (ev (P.H C) t) (P.jj y) = ∑ p, Z p ∧ (∀ (p : ZMod C.L), Perp p (Z p)) ∧ ∑ p, ‖Z p‖ ≤ c * T ∧ … ≤ B * Real.exp (s * T) * (2 * ∑' (n : ℕ), (1 + ↑n) ^ 2 * Real.exp (-1) ^ n) ∧ …
  obtain ⟨Z, z1, z2, z3, z4⟩ := decompose (ev (P.H C) t (P.jj y)) (by rw [tau_ev, Par.jj, tau_two])
  --> Z : ZMod C.L → C.A;  z1 : (ev (P.H C) t) (P.jj y) = ∑ p, Z p
  --> z2 : ∀ (p : ZMod C.L) (b : C.A), Off p b → C.tau (Z p * b) = 0
  --> z3 : ∀ (p : ZMod C.L) (c : ℝ), Near p ((ev (P.H C) t) (P.jj y)) c → ‖Z p‖ ≤ 2 * c
  --> z4 : ∑ p, n2 (Z p) ^ 2 ≤ n2 ((ev (P.H C) t) (P.jj y)) ^ 2
  have key (p) (r : ℝ) (hr : 1 ≤ r) : ‖Z p‖ ≤ B * Real.exp ((s * T - ds (p - y)) / r) := by
    rcases le_total 0 (s * T - ds (p - y)) with h | h
    --> h : 0 ≤ s * T - ↑(ds (p - y))
    · have := z3 p _ (near_norm _ _)
      --> this : ‖Z p‖ ≤ 2 * ‖(ev (P.H C) t) (P.jj y)‖
      grw [this, norm_ev (P.star_H C), Par.jj, norm_two, B3]
      --> ⊢ B ≤ B * Real.exp ((s * T - ↑(ds (p - y))) / r)
      exact le_mul_of_one_le_right (by linarith) (Real.one_le_exp (by positivity))
    --> h : s * T - ↑(ds (p - y)) ≤ 0
    · grw [z3 p _ (lr C y _ p le_rfl t ht.1), ← mul_assoc, B2]
      --> ⊢ B * Real.exp (s * t - ↑(ds (p - y))) ≤ B * Real.exp ((s * T - ↑(ds (p - y))) / r)
      gcongr; rw [le_div_iff₀ (by linarith)]; grw [ht.2]; /-> ⊢ (s * T - ↑(ds (p - y))) * r ≤ s * T - ↑(ds (p - y)) -/ nlinarith
  obtain ⟨w, hw⟩ : ∃ w : ZMod C.L → ℝ, ∀ p, w p = B * Real.exp ((s * T - ds (p - y)) / (2 * T)) :=
    ⟨_, fun _ => rfl⟩
  have w0 (p) : 0 ≤ w p := by rw [hw]; /-> ⊢ 0 ≤ B * Real.exp ((s * T - ↑(ds (p - y))) / (2 * T)) -/ positivity
  have ws : ∑ p, w p ≤ c * T := by
    have e (p) : w p = B * Real.exp (s / 2) * Real.exp (-(2 * T)⁻¹) ^ ds (p - y) := by
      rw [hw, mul_assoc, ← Real.exp_nat_mul, ← Real.exp_add]; congr 2; field_simp; /-> ⊢ s * T - ↑(ds (p - y)) = s * T + -↑(ds (p - y)) -/ ring
    have h1 : Real.exp (-(2 * T)⁻¹) < 1 := Real.exp_lt_one_iff.2 (neg_neg_of_pos (by positivity))
    have h2 : (1 - Real.exp (-(2 * T)⁻¹))⁻¹ ≤ 3 * T := by
      rw [inv_le_iff_one_le_mul₀ (by linarith), Real.exp_neg]
      --> ⊢ 1 ≤ 3 * T * (1 - (Real.exp (2 * T)⁻¹)⁻¹)
      grw [← Real.add_one_le_exp]
      --> ⊢ 1 ≤ 3 * T * (1 - ((2 * T)⁻¹ + 1)⁻¹)
      field_simp; /-> ⊢ 1 + T * 2 ≤ 3 * T * (1 + T * 2 - T * 2) -/ nlinarith
    simp only [e, ← mul_sum]
    --> ⊢ B * Real.exp (s / 2) * ∑ i, Real.exp (-(2 * T)⁻¹) ^ ds (i - y) ≤ c * T
    grw [sum_ds (fun n => by positivity) (summable_geometric_of_lt_one (by positivity) h1),
      tsum_geometric_of_lt_one (by positivity) h1, h2, ← c1]
    --> ⊢ B * Real.exp (s / 2) * (2 * (3 * T)) ≤ 6 * (B * Real.exp (s / 2)) * T
    apply le_of_eq; /-> ⊢ B * Real.exp (s / 2) * (2 * (3 * T)) = 6 * (B * Real.exp (s / 2)) * T -/ ring
  refine ⟨Z, z1, z2, le_trans (sum_le_sum fun p _ => hw p ▸ key p _ (by linarith)) ws, ?_, fun δ hδ => ?_⟩
  --> ⊢ ∑ p, (1 + ↑(ds (p - y))) ^ 2 * ‖Z p‖ ≤ B * Real.exp (s * T) * (2 * ∑' (n : ℕ), (1 + ↑n) ^ 2 * Real.exp (-1) ^ n)
  · grw [← sum_ds (fun n => by positivity) (summable_sq (Real.exp_pos (-1)).le (by simp)) y, mul_sum]
    --> ⊢ … ≤ ∑ i, B * Real.exp (s * T) * ((1 + ↑(ds (i - y))) ^ 2 * Real.exp (-1) ^ ds (i - y))
    refine sum_le_sum fun p _ => ?_
    --> p : ZMod C.L;  x✝ : p ∈ univ
    --> ⊢ (1 + ↑(ds (p - y))) ^ 2 * ‖Z p‖ ≤ B * Real.exp (s * T) * ((1 + ↑(ds (p - y))) ^ 2 * Real.exp (-1) ^ ds (p - y))
    grw [key p 1 le_rfl, div_one, sub_eq_add_neg (s * T), Real.exp_add, ← Real.exp_nat_mul]
    --> ⊢ (1 + ↑(ds (p - y))) ^ 2 * (B * (Real.exp (s * T) * Real.exp (-↑(ds (p - y))))) ≤ B * Real.exp (s * T) * ((1 + ↑(ds (p - y))) ^ 2 * Real.exp (↑(ds (p - y)) * -1))
    apply le_of_eq; /-> ⊢ (1 + ↑(ds (p - y))) ^ 2 * (B * (Real.exp (s * T) * Real.exp (-↑(ds (p - y))))) = B * Real.exp (s * T) * ((1 + ↑(ds (p - y))) ^ 2 * Real.exp (↑(ds (p - y)) * -1)) -/ ring_nf
  --> δ : ℝ;  hδ : 0 < δ
  · have h (p) : n2 (Z p) ≤ δ * w p + n2 (Z p) ^ 2 / δ ^ 2 := by
      have h1 : n2 (Z p) ≤ w p ^ 2 := by
        grw [n2_le, key p T hT, hw, mul_pow, ← Real.exp_nat_mul]
        --> ⊢ B * Real.exp ((s * T - ↑(ds (p - y))) / T) ≤ B ^ 2 * Real.exp (↑2 * ((s * T - ↑(ds (p - y))) / (2 * T)))
        gcongr
        --> ⊢ B ≤ B ^ 2
        · nlinarith
        --> ⊢ (s * T - ↑(ds (p - y))) / T ≤ ↑2 * ((s * T - ↑(ds (p - y))) / (2 * T))
        · apply le_of_eq; push_cast; /-> ⊢ (s * T - ↑(ds (p - y))) / T = 2 * ((s * T - ↑(ds (p - y))) / (2 * T)) -/ field_simp
      have := n2_nonneg (Z p)
      --> this : 0 ≤ n2 (Z p)
      have := w0 p
      --> this : 0 ≤ w p
      rcases le_total (n2 (Z p)) (δ ^ 2) with h | h
      --> h : n2 (Z p) ≤ δ ^ 2
      · exact le_add_of_le_of_nonneg (le_of_sq_le_sq (by rw [mul_pow, sq]; gcongr) (by positivity))
          (by positivity)
      --> h : δ ^ 2 ≤ n2 (Z p)
      · exact le_add_of_nonneg_of_le (by positivity) (by rw [le_div_iff₀ (by positivity)]; /-> ⊢ n2 (Z p) * δ ^ 2 ≤ n2 (Z p) ^ 2 -/ nlinarith)
    have : n2 (ev (P.H C) t (P.jj y)) ^ 2 ≤ c := by
      rw [n2_ev (P.star_H C)]
      --> ⊢ n2 (P.jj y) ^ 2 ≤ c
      exact (pow_le_pow_left₀ (n2_nonneg _) ((n2_le _).trans (norm_two _ _ _)) 2).trans c2
    refine (sum_le_sum fun p _ => h p).trans ?_
    --> ⊢ ∑ i, (δ * w i + n2 (Z i) ^ 2 / δ ^ 2) ≤ δ * (c * T) + c / δ ^ 2
    grw [sum_add_distrib, ← mul_sum, ← sum_div, ws, z4, this]

end XXZ
end
/-! ## The current of a vanishing charge has no overlap with the time-averaged spin current -/
noncomputable section
namespace XXZ
open Filter Topology ComplexConjugate Finset
variable (P : Par) {C : Chain}

/-- A sawtooth coordinate on the ring. -/
def saw {L : ℕ} (x : ZMod L) : ℂ := x.valMinAbs
lemma norm_saw {L : ℕ} (x : ZMod L) : ‖saw x‖ = ds x := by simp [saw, ds]
lemma vma_one : (1 : ZMod C.L).valMinAbs = 1 := by
  simpa using ZMod.valMinAbs_natCast_of_le_half (n := C.L) (a := 1) (by have := C.three; /-> this : 3 ≤ C.L  ⊢ 1 ≤ C.L / 2 -/ omega)
lemma saw_add {a b : ZMod C.L} (h : 2 * (ds a + ds b) < C.L) : saw (a + b) = saw a + saw b := by
  have h1 : (C.L : ℤ) ∣ (a + b).valMinAbs - (a.valMinAbs + b.valMinAbs) := by
    simp [← ZMod.intCast_zmod_eq_zero_iff_dvd]
  have h2 := ds_add a b
  --> h2 : ds (a + b) ≤ ds a + ds b
  have := Int.eq_zero_of_dvd_of_natAbs_lt_natAbs h1 (by unfold ds at *; /-> h : 2 * (a.valMinAbs.natAbs + b.valMinAbs.natAbs) < C.L;  h2 : (a + b).valMinAbs.natAbs ≤ a.valMinAbs.natAbs + b.valMinAbs.natAbs  ⊢ ((a + b).valMinAbs - (a.valMinAbs + b.valMinAbs)).natAbs < (↑C.L).natAbs -/ omega)
  --> this : (a + b).valMinAbs - (a.valMinAbs + b.valMinAbs) = 0
  unfold saw; /-> ⊢ ↑(a + b).valMinAbs = ↑a.valMinAbs + ↑b.valMinAbs -/ exact_mod_cast sub_eq_zero.1 this
lemma saw_err (a b : ZMod C.L) : ‖saw (a + b) - saw a - saw b‖ ≤ 4 * (ds a + ds b : ℝ) ^ 2 / C.L := by
  by_cases h : 2 * (ds a + ds b) < C.L
  --> h : 2 * (ds a + ds b) < C.L
  · simp [saw_add h]; /-> ⊢ 0 ≤ 4 * (↑(ds a) + ↑(ds b)) ^ 2 / ↑C.L -/ positivity
  --> h : ¬2 * (ds a + ds b) < C.L
  have h : (C.L : ℝ) ≤ 2 * (ds a + ds b) := by exact_mod_cast not_lt.1 h
  have h2 : (ds (a + b) : ℝ) ≤ ds a + ds b := by exact_mod_cast ds_add a b
  rw [le_div_iff₀ C.L0]
  --> ⊢ ‖saw (a + b) - saw a - saw b‖ * ↑C.L ≤ 4 * (↑(ds a) + ↑(ds b)) ^ 2
  grw [norm_sub_le, norm_sub_le, norm_saw, norm_saw, norm_saw, h2, h]
  --> ⊢ (↑(ds a) + ↑(ds b) + ↑(ds a) + ↑(ds b)) * (2 * (↑(ds a) + ↑(ds b))) ≤ 4 * (↑(ds a) + ↑(ds b)) ^ 2
  apply le_of_eq; /-> ⊢ (↑(ds a) + ↑(ds b) + ↑(ds a) + ↑(ds b)) * (2 * (↑(ds a) + ↑(ds b))) = 4 * (↑(ds a) + ↑(ds b)) ^ 2 -/ ring

def Tight (g : Fam) : Prop := ∀ η : ℝ, 0 < η → ∃ K : ℝ, 0 ≤ K ∧ ∀ (C : Chain) p (Z : C.A), Perp p Z →
  ∑ x, (1 + ds (x - p) : ℝ) ^ 2 * ‖C.tau (Z * g C x)‖ ≤ η * ‖Z‖ + K * n2 Z

variable {g u : Fam}
lemma Tight.add (hg : Tight g) (hu : Tight u) : Tight (g + u) := fun η hη => by
  --> ⊢ ∃ K, 0 ≤ K ∧ ∀ (C : Chain) (p : ZMod C.L) (Z : C.A), Perp p Z → ∑ x, (1 + ↑(ds (x - p))) ^ 2 * ‖C.tau (Z * (g + u) C x)‖ ≤ η * ‖Z‖ + K * n2 Z
  obtain ⟨K, K0, h⟩ := hg _ (half_pos hη)
  --> K : ℝ;  K0 : 0 ≤ K
  --> h : ∀ (C : Chain) (p : ZMod C.L) (Z : C.A), Perp p Z → ∑ x, (1 + ↑(ds (x - p))) ^ 2 * ‖C.tau (Z * g C x)‖ ≤ η / 2 * ‖Z‖ + K * n2 Z
  obtain ⟨K', K0', h'⟩ := hu _ (half_pos hη)
  --> K' : ℝ;  K0' : 0 ≤ K'
  --> h' : ∀ (C : Chain) (p : ZMod C.L) (Z : C.A), Perp p Z → ∑ x, (1 + ↑(ds (x - p))) ^ 2 * ‖C.tau (Z * u C x)‖ ≤ η / 2 * ‖Z‖ + K' * n2 Z
  refine ⟨K + K', by positivity, fun C p Z hZ => ?_⟩
  --> C : Chain;  p : ZMod C.L;  Z : C.A;  hZ : Perp p Z
  --> ⊢ ∑ x, (1 + ↑(ds (x - p))) ^ 2 * ‖C.tau (Z * (g + u) C x)‖ ≤ η * ‖Z‖ + (K + K') * n2 Z
  simp only [Pi.add_apply, mul_add, map_add]
  --> ⊢ ∑ x, (1 + ↑(ds (x - p))) ^ 2 * ‖C.tau (Z * g C x) + C.tau (Z * u C x)‖ ≤ η * ‖Z‖ + (K + K') * n2 Z
  grw [norm_add_le]
  --> ⊢ ∑ x, (1 + ↑(ds (x - p))) ^ 2 * (‖C.tau (Z * g C x)‖ + ‖C.tau (Z * u C x)‖) ≤ η * ‖Z‖ + (K + K') * n2 Z
  simp only [mul_add, sum_add_distrib]; /-> ⊢ ∑ x, (1 + ↑(ds (x - p))) ^ 2 * ‖C.tau (Z * g C x)‖ + ∑ x, (1 + ↑(ds (x - p))) ^ 2 * ‖C.tau (Z * u C x)‖ ≤ η * ‖Z‖ + (K + K') * n2 Z -/ linarith [h C p Z hZ, h' C p Z hZ]

lemma static_a (hg : Tight g) (hs : (fun C _ => ∑ x, g C x : Fam) ∈ S1) {ε : ℝ} (hε : 0 < ε) :
    ∀ᶠ T in atTop, ∀ᶠ C in big, ∀ y, ∀ t ∈ Set.Icc 0 T,
      ‖C.tau (ev (P.H C) t (P.jj y) * ∑ x, saw (x - y) • g C x)‖ ≤ 3 * ε * T := by
  obtain ⟨c, c0, hc⟩ := cone P
  --> c : ℝ;  c0 : 0 < c
  --> hc : ∀ (T : ℝ), 1 ≤ T → ∃ D, ∀ (C : Chain) (y : ZMod C.L), ∀ t ∈ Set.Icc 0 T, ∃ Z, (ev (P.H C) t) (P.jj y) = ∑ p, Z p ∧ (∀ (p : ZMod C.L), Perp p (Z p)) ∧ ∑ p, ‖Z p‖ ≤ c * T ∧ ∑ p, (1 + ↑(ds (p - y))) ^ 2 * ‖Z p‖ ≤ D ∧ ∀ (δ : ℝ), 0 < δ → ∑ p, n2 (Z p) ≤ δ * (c * T) + c / δ ^ 2
  obtain ⟨K, K0, hK⟩ := hg (ε / c) (by positivity)
  --> K : ℝ;  K0 : 0 ≤ K
  --> hK : ∀ (C : Chain) (p : ZMod C.L) (Z : C.A), Perp p Z → ∑ x, (1 + ↑(ds (x - p))) ^ 2 * ‖C.tau (Z * g C x)‖ ≤ ε / c * ‖Z‖ + K * n2 Z
  obtain ⟨δ, δ0, hδ⟩ : ∃ δ : ℝ, 0 < δ ∧ K * c * δ < ε := exists_pos_mul_lt hε _
  filter_upwards [eventually_ge_atTop 1, eventually_ge_atTop ((K * (c / δ ^ 2) + 2) / ε)] with T T1 T2
  --> T : ℝ;  T1 : 1 ≤ T;  T2 : (K * (c / δ ^ 2) + 2) / ε ≤ T
  obtain ⟨D, hD⟩ := hc T T1
  --> D : ℝ
  --> hD : ∀ (C : Chain) (y : ZMod C.L), ∀ t ∈ Set.Icc 0 T, ∃ Z, (ev (P.H C) t) (P.jj y) = ∑ p, Z p ∧ (∀ (p : ZMod C.L), Perp p (Z p)) ∧ ∑ p, ‖Z p‖ ≤ c * T ∧ ∑ p, (1 + ↑(ds (p - y))) ^ 2 * ‖Z p‖ ≤ D ∧ ∀ (δ : ℝ), 0 < δ → ∑ p, n2 (Z p) ≤ δ * (c * T) + c / δ ^ 2
  filter_upwards [big_real (4 * (ε / c + K) * D), big_real D, hs 1] with C L1 L2 L3 y t ht
  --> C : Chain;  L1 : 4 * (ε / c + K) * D ≤ ↑C.L;  L2 : D ≤ ↑C.L
  --> L3 : ∀ (x : ZMod C.L), n1 (∑ x, g C x) * ↑C.L ^ 1 ≤ 1;  y : ZMod C.L;  t : ℝ;  ht : t ∈ Set.Icc 0 T
  obtain ⟨Z, z1, z2, z3, z4, z5⟩ := hD C y t ht
  --> Z : ZMod C.L → C.A;  z1 : (ev (P.H C) t) (P.jj y) = ∑ p, Z p;  z2 : ∀ (p : ZMod C.L), Perp p (Z p)
  --> z3 : ∑ p, ‖Z p‖ ≤ c * T;  z4 : ∑ p, (1 + ↑(ds (p - y))) ^ 2 * ‖Z p‖ ≤ D
  --> z5 : ∀ (δ : ℝ), 0 < δ → ∑ p, n2 (Z p) ≤ δ * (c * T) + c / δ ^ 2
  have L0 := C.L0
  --> L0 : 0 < ↑C.L
  have key (p) : ‖C.tau (Z p * ∑ x, saw (x - y) • g C x)‖ ≤ ε / c * ‖Z p‖ + K * n2 (Z p) +
      (4 * (ε / c + K) + 1) / C.L * ((1 + ds (p - y) : ℝ) ^ 2 * ‖Z p‖) := by
    have e : C.tau (Z p * ∑ x, saw (x - y) • g C x) = ∑ x, (saw (x - y) - saw (p - y)) * C.tau (Z p * g C x)
        + saw (p - y) * C.tau (Z p * ∑ x, g C x) := by simp [mul_sum, sub_mul]
    have d0 : (0 : ℝ) ≤ ds (p - y) := by positivity
    have h1 (x) : ‖(saw (x - y) - saw (p - y)) * C.tau (Z p * g C x)‖ ≤
        (1 + 4 * (1 + ds (p - y) : ℝ) ^ 2 / C.L) * ((1 + ds (x - p) : ℝ) ^ 2 * ‖C.tau (Z p * g C x)‖) := by
      have d1 : (0 : ℝ) ≤ ds (x - p) := by positivity
      have := saw_err (x - p) (p - y)
      --> this : ‖saw (x - p + (p - y)) - saw (x - p) - saw (p - y)‖ ≤ 4 * (↑(ds (x - p)) + ↑(ds (p - y))) ^ 2 / ↑C.L
      rw [sub_add_sub_cancel] at this
      --> this : ‖saw (x - y) - saw (x - p) - saw (p - y)‖ ≤ 4 * (↑(ds (x - p)) + ↑(ds (p - y))) ^ 2 / ↑C.L
      rw [norm_mul, ← mul_assoc, show saw (x - y) - saw (p - y) =
        saw (x - p) + (saw (x - y) - saw (x - p) - saw (p - y)) by ring]
      --> ⊢ ‖saw (x - p) + (saw (x - y) - saw (x - p) - saw (p - y))‖ * ‖C.tau (Z p * g C x)‖ ≤ … * (1 + ↑(ds (x - p))) ^ 2 * ‖C.tau (Z p * g C x)‖
      gcongr
      --> ⊢ ‖saw (x - p) + (saw (x - y) - saw (x - p) - saw (p - y))‖ ≤ (1 + 4 * (1 + ↑(ds (p - y))) ^ 2 / ↑C.L) * (1 + ↑(ds (x - p))) ^ 2
      grw [norm_add_le, this, norm_saw]
      --> ⊢ ↑(ds (x - p)) + 4 * (↑(ds (x - p)) + ↑(ds (p - y))) ^ 2 / ↑C.L ≤ …
      calc _ ≤ (1 + ds (x - p) : ℝ) ^ 2 + 4 * ((1 + ds (x - p) : ℝ) * (1 + ds (p - y))) ^ 2 / C.L := by
            gcongr <;> nlinarith
        _ = _ := by ring
    have h2 : ‖saw (p - y) * C.tau (Z p * ∑ x, g C x)‖ ≤ (1 + ds (p - y) : ℝ) ^ 2 * (1 / C.L * ‖Z p‖) := by
      have h : n1 (∑ x, g C x) ≤ 1 / C.L := (le_div_iff₀ L0).2 (by simpa using L3 y)
      grw [norm_mul, tau_n1, h, norm_saw]; gcongr; /-> ⊢ ↑(ds (p - y)) ≤ (1 + ↑(ds (p - y))) ^ 2 -/ nlinarith
    rw [e]
    --> ⊢ ‖∑ x, (saw (x - y) - saw (p - y)) * C.tau (Z p * g C x) + saw (p - y) * C.tau (Z p * ∑ x, g C x)‖ ≤ …
    grw [norm_add_le, h2, norm_sum_le_of_le _ fun x _ => h1 x, ← mul_sum, hK C p _ (z2 p)]
    --> ⊢ (1 + 4 * (1 + ↑(ds (p - y))) ^ 2 / ↑C.L) * (ε / c * ‖Z p‖ + K * n2 (Z p)) + (1 + ↑(ds (p - y))) ^ 2 * (1 / ↑C.L * ‖Z p‖) ≤ …
    have : 4 * (1 + ds (p - y) : ℝ) ^ 2 / C.L * K * n2 (Z p) ≤
      4 * (1 + ds (p - y) : ℝ) ^ 2 / C.L * K * ‖Z p‖ := by grw [n2_le]
    linear_combination this
  rw [z1, sum_mul, map_sum]
  --> ⊢ ‖∑ x, C.tau (Z x * ∑ x, saw (x - y) • g C x)‖ ≤ 3 * ε * T
  grw [norm_sum_le_of_le _ fun x _ => key x]
  --> ⊢ ∑ b, (ε / c * ‖Z b‖ + K * n2 (Z b) + (4 * (ε / c + K) + 1) / ↑C.L * ((1 + ↑(ds (b - y))) ^ 2 * ‖Z b‖)) ≤ 3 * ε * T
  simp only [sum_add_distrib, ← mul_sum]
  --> ⊢ ε / c * ∑ i, ‖Z i‖ + K * ∑ i, n2 (Z i) + (4 * (ε / c + K) + 1) / ↑C.L * ∑ i, (1 + ↑(ds (i - y))) ^ 2 * ‖Z i‖ ≤ 3 * ε * T
  grw [z3, z4, z5 δ δ0]
  --> ⊢ ε / c * (c * T) + K * (δ * (c * T) + c / δ ^ 2) + (4 * (ε / c + K) + 1) / ↑C.L * D ≤ 3 * ε * T
  have h1 : (4 * (ε / c + K) + 1) / C.L * D ≤ 2 := by rw [div_mul_eq_mul_div, div_le_iff₀ L0]; /-> ⊢ (4 * (ε / c + K) + 1) * D ≤ 2 * ↑C.L -/ linarith
  have h2 : ε / c * (c * T) = ε * T := by field_simp
  rw [div_le_iff₀ hε] at T2
  --> T2 : K * (c / δ ^ 2) + 2 ≤ T * ε
  nlinarith

def kink {L : ℕ} (x : ZMod L) : ℂ := saw (x + 1) - saw x - 1
lemma kink_zero {x : ZMod C.L} (h : 2 * (ds x + 1) < C.L) : kink x = 0 := by
  rw [kink, saw_add (by have := ds_one (C := C); omega)]; /-> ⊢ saw x + saw 1 - saw x - 1 = 0 -/ simp [saw, vma_one]

lemma static_b (hu : Tight u) {ε T : ℝ} (hε : 0 < ε) (T1 : 1 ≤ T) :
    ∀ᶠ C in big, ∀ y, ∀ t ∈ Set.Icc 0 T,
      ‖C.tau (ev (P.H C) t (P.jj y) * ∑ x, kink (x - y) • u C x)‖ ≤ ε := by
  obtain ⟨c, c0, hc⟩ := cone P
  --> c : ℝ;  c0 : 0 < c
  --> hc : ∀ (T : ℝ), 1 ≤ T → ∃ D, ∀ (C : Chain) (y : ZMod C.L), ∀ t ∈ Set.Icc 0 T, ∃ Z, (ev (P.H C) t) (P.jj y) = ∑ p, Z p ∧ (∀ (p : ZMod C.L), Perp p (Z p)) ∧ ∑ p, ‖Z p‖ ≤ c * T ∧ ∑ p, (1 + ↑(ds (p - y))) ^ 2 * ‖Z p‖ ≤ D ∧ ∀ (δ : ℝ), 0 < δ → ∑ p, n2 (Z p) ≤ δ * (c * T) + c / δ ^ 2
  obtain ⟨K, K0, hK⟩ := hu 1 one_pos
  --> K : ℝ;  K0 : 0 ≤ K
  --> hK : ∀ (C : Chain) (p : ZMod C.L) (Z : C.A), Perp p Z → ∑ x, (1 + ↑(ds (x - p))) ^ 2 * ‖C.tau (Z * u C x)‖ ≤ 1 * ‖Z‖ + K * n2 Z
  obtain ⟨D, hD⟩ := hc T T1
  --> D : ℝ
  --> hD : ∀ (C : Chain) (y : ZMod C.L), ∀ t ∈ Set.Icc 0 T, ∃ Z, (ev (P.H C) t) (P.jj y) = ∑ p, Z p ∧ (∀ (p : ZMod C.L), Perp p (Z p)) ∧ ∑ p, ‖Z p‖ ≤ c * T ∧ ∑ p, (1 + ↑(ds (p - y))) ^ 2 * ‖Z p‖ ≤ D ∧ ∀ (δ : ℝ), 0 < δ → ∑ p, n2 (Z p) ≤ δ * (c * T) + c / δ ^ 2
  filter_upwards [big_real (4 * (1 + K) * D / ε)] with C L1 y t ht
  --> C : Chain;  L1 : 4 * (1 + K) * D / ε ≤ ↑C.L;  y : ZMod C.L;  t : ℝ;  ht : t ∈ Set.Icc 0 T
  obtain ⟨Z, z1, z2, -, z4, -⟩ := hD C y t ht
  --> Z : ZMod C.L → C.A;  z1 : (ev (P.H C) t) (P.jj y) = ∑ p, Z p;  z2 : ∀ (p : ZMod C.L), Perp p (Z p)
  --> z4 : ∑ p, (1 + ↑(ds (p - y))) ^ 2 * ‖Z p‖ ≤ D
  have L0 := C.L0
  --> L0 : 0 < ↑C.L
  have key (p) : ‖C.tau (Z p * ∑ x, kink (x - y) • u C x)‖ ≤
      4 * (1 + K) / C.L * ((1 + ds (p - y) : ℝ) ^ 2 * ‖Z p‖) := by
    have h1 (x) : ‖C.tau (Z p * kink (x - y) • u C x)‖ ≤
        (4 * (1 + ds (p - y) : ℝ) ^ 2 / C.L) * ((1 + ds (x - p) : ℝ) ^ 2 * ‖C.tau (Z p * u C x)‖) := by
      have h := saw_err (x - y) 1
      --> h : ‖saw (x - y + 1) - saw (x - y) - saw 1‖ ≤ 4 * (↑(ds (x - y)) + ↑(ds 1)) ^ 2 / ↑C.L
      rw [show saw (1 : ZMod C.L) = 1 by simp [saw, vma_one]] at h
      --> h : ‖saw (x - y + 1) - saw (x - y) - 1‖ ≤ 4 * (↑(ds (x - y)) + ↑(ds 1)) ^ 2 / ↑C.L
      have : (ds (x - y) + ds (1 : ZMod C.L) : ℝ) ≤ (1 + ds (x - p)) * (1 + ds (p - y)) := by
        norm_cast; /-> ⊢ ds (x - y) + ds 1 ≤ (1 + ds (x - p)) * (1 + ds (p - y)) -/ nlinarith [ds_tri x p y, ds_one (C := C), Nat.zero_le (ds (x - p) * ds (p - y))]
      grw [mul_smul_comm, map_smul, norm_smul, kink, h, this]
      --> ⊢ 4 * ((1 + ↑(ds (x - p))) * (1 + ↑(ds (p - y)))) ^ 2 / ↑C.L * ‖C.tau (Z p * u C x)‖ ≤ …
      apply le_of_eq; /-> ⊢ 4 * ((1 + ↑(ds (x - p))) * (1 + ↑(ds (p - y)))) ^ 2 / ↑C.L * ‖C.tau (Z p * u C x)‖ = 4 * (1 + ↑(ds (p - y))) ^ 2 / ↑C.L * ((1 + ↑(ds (x - p))) ^ 2 * ‖C.tau (Z p * u C x)‖) -/ ring
    rw [mul_sum, map_sum]
    --> ⊢ ‖∑ x, C.tau (Z p * kink (x - y) • u C x)‖ ≤ 4 * (1 + K) / ↑C.L * ((1 + ↑(ds (p - y))) ^ 2 * ‖Z p‖)
    grw [norm_sum_le_of_le _ fun x _ => h1 x, ← mul_sum, hK C p _ (z2 p), n2_le]
    --> ⊢ 4 * (1 + ↑(ds (p - y))) ^ 2 / ↑C.L * (1 * ‖Z p‖ + K * ‖Z p‖) ≤ …
    apply le_of_eq; /-> ⊢ 4 * (1 + ↑(ds (p - y))) ^ 2 / ↑C.L * (1 * ‖Z p‖ + K * ‖Z p‖) = 4 * (1 + K) / ↑C.L * ((1 + ↑(ds (p - y))) ^ 2 * ‖Z p‖) -/ ring
  rw [z1, sum_mul, map_sum]
  --> ⊢ ‖∑ x, C.tau (Z x * ∑ x, kink (x - y) • u C x)‖ ≤ ε
  grw [norm_sum_le_of_le _ fun x _ => key x, ← mul_sum, z4]
  --> ⊢ 4 * (1 + K) / ↑C.L * D ≤ ε
  rw [div_le_iff₀ hε] at L1
  --> L1 : 4 * (1 + K) * D ≤ ↑C.L * ε
  rw [div_mul_eq_mul_div, div_le_iff₀ L0]; /-> ⊢ 4 * (1 + K) * D ≤ ε * ↑C.L -/ linarith

lemma saw_parts (u : C.Fam) (y) :
    ∑ x, saw (x - y) • (u (x - 1) - u x) = ∑ x, u x + ∑ x, kink (x - y) • u x := by
  simp only [smul_sub, sum_sub_distrib, kink, sub_smul, one_smul]
  --> ⊢ ∑ x, saw (x - y) • u (x - 1) - ∑ x, saw (x - y) • u x = ∑ x, u x + (∑ x, saw (x - y + 1) • u x - ∑ x, saw (x - y) • u x - ∑ x, u x)
  rw [Fintype.sum_equiv (Equiv.subRight 1) (fun x => saw (x - y) • u (x - 1))
    (fun x => saw (x - y + 1) • u x) fun x => by simp only [Equiv.subRight_apply]; congr 2; /-> x : ZMod C.L  ⊢ x - y = x - 1 - y + 1 -/ ring]
  --> ⊢ … = ∑ x, u x + (∑ x, saw (x - y + 1) • u x - ∑ x, saw (x - y) • u x - ∑ x, u x)
  abel

lemma current_lemma (hg : Tight g) (hu : Tight u) (hs : (fun C _ => ∑ x, g C x : Fam) ∈ S1)
    (hc : (fun C x => ad (P.H C) (g C x) - (u C (x - 1) - u C x) : Fam) ∈ S1) {ε : ℝ} (hε : 0 < ε) :
    ∀ᶠ T in atTop, ∀ᶠ C in big, ‖C.tau (avg (P.H C) T (P.J C) * ∑ x, u C x)‖ ≤ C.L * (8 * ε) := by
  filter_upwards [static_a P hg hs hε, eventually_ge_atTop 1] with T hA T1
  --> T : ℝ
  --> hA : ∀ᶠ (C : Chain) in big, ∀ (y : ZMod C.L), ∀ t ∈ Set.Icc 0 T, ‖C.tau ((ev (P.H C) t) (P.jj y) * ∑ x, saw (x - y) • g C x)‖ ≤ 3 * ε * T
  --> T1 : 1 ≤ T
  have T0 : 0 < T := by linarith
  have b0 := sz2_nonneg hl fun a => ad (P.hr a) sz
  --> b0 : 0 ≤ sz2 hl fun a => (ad (P.hr a)) sz
  filter_upwards [hA, static_b P hu hε T1, Sm.mul hc (div_nonneg b0 hε.le) 2] with C hA hB hC
  --> C : Chain
  --> hA : ∀ (y : ZMod C.L), ∀ t ∈ Set.Icc 0 T, ‖C.tau ((ev (P.H C) t) (P.jj y) * ∑ x, saw (x - y) • g C x)‖ ≤ 3 * ε * T
  --> hB : ∀ (y : ZMod C.L), ∀ t ∈ Set.Icc 0 T, ‖C.tau ((ev (P.H C) t) (P.jj y) * ∑ x, kink (x - y) • u C x)‖ ≤ ε
  --> hC : ∀ (x : ZMod C.L), (sz2 hl fun a => (ad (P.hr a)) sz) / ε * n1 ((ad (P.H C)) (g C x) - (u C (x - 1) - u C x)) * ↑C.L ^ 2 ≤ 1
  have L0 := C.L0
  --> L0 : 0 < ↑C.L
  rw [Par.J, map_sum, sum_mul, map_sum]
  --> ⊢ ‖∑ x, C.tau ((avg (P.H C) T) (P.jj x) * ∑ x, u C x)‖ ≤ ↑C.L * (8 * ε)
  refine (norm_sum_le_of_le _ (n := fun _ => 8 * ε) fun y _ => ?_).trans (by simp)
  --> y : ZMod C.L;  x✝ : y ∈ univ  ⊢ ‖C.tau ((avg (P.H C) T) (P.jj y) * ∑ x, u C x)‖ ≤ 8 * ε
  have e : ∑ x, u C x = ad (P.H C) (∑ x, saw (x - y) • g C x) - ∑ x, kink (x - y) • u C x -
      ∑ x, saw (x - y) • (ad (P.H C) (g C x) - (u C (x - 1) - u C x)) := by
    simp only [smul_sub _ (ad (P.H C) _), sum_sub_distrib, saw_parts, map_sum, map_smul]; /-> ⊢ ∑ x, u C x = ∑ x, saw (x - y) • (ad (P.H C)) (g C x) - ∑ x, kink (x - y) • u C x - (∑ x, saw (x - y) • (ad (P.H C)) (g C x) - (∑ x, u C x + ∑ x, kink (x - y) • u C x)) -/ abel
  have h1 : ‖C.tau (avg (P.H C) T (P.jj y) * ad (P.H C) (∑ x, saw (x - y) • g C x))‖ ≤ 6 * ε := by
    have a0 := hA y 0 ⟨le_rfl, T0.le⟩
    --> a0 : ‖C.tau ((ev (P.H C) 0) (P.jj y) * ∑ x, saw (x - y) • g C x)‖ ≤ 3 * ε * T
    rw [ev_zero] at a0
    --> a0 : ‖C.tau (P.jj y * ∑ x, saw (x - y) • g C x)‖ ≤ 3 * ε * T
    rw [tau_ad, ad_swap, ad_avg, neg_mul, map_neg, norm_neg, smul_mul_assoc, map_smul, norm_smul,
      sub_mul, map_sub]
    --> ⊢ ‖(↑T)⁻¹ * Complex.I⁻¹‖ * ‖C.tau ((ev (P.H C) T) (P.jj y) * ∑ x, saw (x - y) • g C x) - C.tau (P.jj y * ∑ x, saw (x - y) • g C x)‖ ≤ 6 * ε
    grw [norm_sub_le, a0, hA y T ⟨T0.le, le_rfl⟩]
    --> ⊢ ‖(↑T)⁻¹ * Complex.I⁻¹‖ * (3 * ε * T + 3 * ε * T) ≤ 6 * ε
    simp [abs_of_pos T0]; field_simp; /-> ⊢ 3 * (1 + 1) ≤ 6 -/ norm_num
  have h3 : ‖C.tau (avg (P.H C) T (P.jj y) *
      ∑ x, saw (x - y) • (ad (P.H C) (g C x) - (u C (x - 1) - u C x)))‖ ≤ ε := by
    refine tau_avg_le T0 fun t _ => ?_
    --> t : ℝ;  x✝ : t ∈ Set.Icc 0 T
    --> ⊢ ‖C.tau ((ev (P.H C) t) (P.jj y) * ∑ x, saw (x - y) • ((ad (P.H C)) (g C x) - (u C (x - 1) - u C x)))‖ ≤ ε
    rw [mul_sum, map_sum]
    --> ⊢ ‖∑ x, C.tau ((ev (P.H C) t) (P.jj y) * saw (x - y) • ((ad (P.H C)) (g C x) - (u C (x - 1) - u C x)))‖ ≤ ε
    refine (norm_sum_le_of_le _ (n := fun _ => ε / C.L) fun x _ => ?_).trans
      (by simp [mul_div_cancel₀ _ L0.ne'])
    --> x : ZMod C.L;  x✝ : x ∈ univ
    --> ⊢ ‖C.tau ((ev (P.H C) t) (P.jj y) * saw (x - y) • ((ad (P.H C)) (g C x) - (u C (x - 1) - u C x)))‖ ≤ ε / ↑C.L
    have h : (ds (x - y) : ℝ) ≤ C.L := by
      exact_mod_cast (ZMod.natAbs_valMinAbs_le (x - y)).trans (Nat.div_le_self _ _)
    have := n1_nonneg (ad (P.H C) (g C x) - (u C (x - 1) - u C x))
    --> this : 0 ≤ n1 ((ad (P.H C)) (g C x) - (u C (x - 1) - u C x))
    grw [tau_n1, n1_smul, norm_saw, h, norm_ev (P.star_H C), Par.jj, norm_two]
    --> ⊢ (↑C.L * n1 ((ad (P.H C)) (g C x) - (u C (x - 1) - u C x)) * sz2 hl fun a => (ad (P.hr a)) sz) ≤ ε / ↑C.L
    refine le_of_eq_of_le ?_ (mul_le_of_le_one_right (by positivity) (hC x))
    --> ⊢ … = ε / ↑C.L * ((sz2 hl fun a => (ad (P.hr a)) sz) / ε * n1 ((ad (P.H C)) (g C x) - (u C (x - 1) - u C x)) * ↑C.L ^ 2)
    field_simp
  rw [e, mul_sub, mul_sub, map_sub, map_sub]
  --> ⊢ ‖C.tau ((avg (P.H C) T) (P.jj y) * (ad (P.H C)) (∑ x, saw (x - y) • g C x)) - C.tau ((avg (P.H C) T) (P.jj y) * ∑ x, kink (x - y) • u C x) - C.tau ((avg (P.H C) T) (P.jj y) * ∑ x, saw (x - y) • ((ad (P.H C)) (g C x) - (u C (x - 1) - u C x)))‖ ≤ 8 * ε
  grw [norm_sub_le, norm_sub_le, h1, h3, tau_avg_le T0 (hB y)]
  --> ⊢ 6 * ε + ε + ε ≤ 8 * ε
  linarith

/-- Densities that are exponentially close to strictly local ones. -/
def QL (θ : ℝ) : Submodule ℂ Fam where
  carrier := {a | ∃ c : ℝ, 0 ≤ c ∧ (∀ C x, n2 (a C x) ≤ c) ∧ ∀ r : ℕ, ∃ K : ℝ, ∀ (C : Chain) x,
    ∃ b ∈ C.loc {p | ds (p - x) < r}, ‖b‖ ≤ K ∧ n2 (a C x - b) ≤ c * θ ^ r}
  zero_mem' := ⟨0, le_rfl, by simp, fun r => ⟨0, fun C x => ⟨0, by simp⟩⟩⟩
  add_mem' := by
    rintro a a' ⟨c, c0, c1, h⟩ ⟨c', c0', c1', h'⟩
    --> a a' : Fam;  c : ℝ;  c0 : 0 ≤ c;  c1 : ∀ (C : Chain) (x : ZMod C.L), n2 (a C x) ≤ c
    --> h : ∀ (r : ℕ), ∃ K, ∀ (C : Chain) (x : ZMod C.L), ∃ b ∈ C.loc {p | ds (p - x) < r}, ‖b‖ ≤ K ∧ n2 (a C x - b) ≤ c * θ ^ r
    --> c' : ℝ;  c0' : 0 ≤ c';  c1' : ∀ (C : Chain) (x : ZMod C.L), n2 (a' C x) ≤ c'
    --> h' : ∀ (r : ℕ), ∃ K, ∀ (C : Chain) (x : ZMod C.L), ∃ b ∈ C.loc {p | ds (p - x) < r}, ‖b‖ ≤ K ∧ n2 (a' C x - b) ≤ c' * θ ^ r
    --> ⊢ a + a' ∈ {a | ∃ c, 0 ≤ c ∧ (∀ (C : Chain) (x : ZMod C.L), n2 (a C x) ≤ c) ∧ ∀ (r : ℕ), ∃ K, ∀ (C : Chain) (x : ZMod C.L), ∃ b ∈ C.loc {p | ds (p - x) < r}, ‖b‖ ≤ K ∧ n2 (a C x - b) ≤ c * θ ^ r}
    refine ⟨c + c', by positivity, fun C x => (n2_add _ _).trans (add_le_add (c1 _ _) (c1' _ _)),
      fun r => ?_⟩
    --> r : ℕ
    --> ⊢ ∃ K, ∀ (C : Chain) (x : ZMod C.L), ∃ b ∈ C.loc {p | ds (p - x) < r}, ‖b‖ ≤ K ∧ n2 ((a + a') C x - b) ≤ (c + c') * θ ^ r
    obtain ⟨K, h⟩ := h r
    --> K : ℝ
    --> h : ∀ (C : Chain) (x : ZMod C.L), ∃ b ∈ C.loc {p | ds (p - x) < r}, ‖b‖ ≤ K ∧ n2 (a C x - b) ≤ c * θ ^ r
    obtain ⟨K', h'⟩ := h' r
    --> K' : ℝ
    --> h' : ∀ (C : Chain) (x : ZMod C.L), ∃ b ∈ C.loc {p | ds (p - x) < r}, ‖b‖ ≤ K' ∧ n2 (a' C x - b) ≤ c' * θ ^ r
    refine ⟨K + K', fun C x => ?_⟩
    --> x : ZMod C.L
    --> ⊢ ∃ b ∈ C.loc {p | ds (p - x) < r}, ‖b‖ ≤ K + K' ∧ n2 ((a + a') C x - b) ≤ (c + c') * θ ^ r
    obtain ⟨b, b1, b2, b3⟩ := h C x
    --> b : C.A;  b1 : b ∈ C.loc {p | ds (p - x) < r};  b2 : ‖b‖ ≤ K;  b3 : n2 (a C x - b) ≤ c * θ ^ r
    obtain ⟨b', b1', b2', b3'⟩ := h' C x
    --> b' : C.A;  b1' : b' ∈ C.loc {p | ds (p - x) < r};  b2' : ‖b'‖ ≤ K'
    --> b3' : n2 (a' C x - b') ≤ c' * θ ^ r
    refine ⟨b + b', add_mem b1 b1', norm_add_le_of_le b2 b2', ?_⟩
    --> ⊢ n2 ((a + a') C x - (b + b')) ≤ (c + c') * θ ^ r
    simp only [Pi.add_apply]; /-> ⊢ n2 (a C x + a' C x - (b + b')) ≤ (c + c') * θ ^ r -/ grw [add_sub_add_comm, n2_add, b3, b3', add_mul]
  smul_mem' := by
    --> ⊢ ∀ (c : ℂ) {x : Fam}, x ∈ {a | ∃ c, 0 ≤ c ∧ (∀ (C : Chain) (x : ZMod C.L), n2 (a C x) ≤ c) ∧ ∀ (r : ℕ), ∃ K, ∀ (C : Chain) (x : ZMod C.L), ∃ b ∈ C.loc {p | ds (p - x) < r}, ‖b‖ ≤ K ∧ n2 (a C x - b) ≤ c * θ ^ r} → c • x ∈ {a | ∃ c, 0 ≤ c ∧ (∀ (C : Chain) (x : ZMod C.L), n2 (a C x) ≤ c) ∧ ∀ (r : ℕ), ∃ K, ∀ (C : Chain) (x : ZMod C.L), ∃ b ∈ C.loc {p | ds (p - x) < r}, ‖b‖ ≤ K ∧ n2 (a C x - b) ≤ c * θ ^ r}
    rintro s a ⟨c, c0, c1, h⟩
    --> s : ℂ;  a : Fam;  c : ℝ;  c0 : 0 ≤ c;  c1 : ∀ (C : Chain) (x : ZMod C.L), n2 (a C x) ≤ c
    --> h : ∀ (r : ℕ), ∃ K, ∀ (C : Chain) (x : ZMod C.L), ∃ b ∈ C.loc {p | ds (p - x) < r}, ‖b‖ ≤ K ∧ n2 (a C x - b) ≤ c * θ ^ r
    --> ⊢ s • a ∈ {a | ∃ c, 0 ≤ c ∧ (∀ (C : Chain) (x : ZMod C.L), n2 (a C x) ≤ c) ∧ ∀ (r : ℕ), ∃ K, ∀ (C : Chain) (x : ZMod C.L), ∃ b ∈ C.loc {p | ds (p - x) < r}, ‖b‖ ≤ K ∧ n2 (a C x - b) ≤ c * θ ^ r}
    refine ⟨‖s‖ * c, by positivity, fun C x => by simp only [Pi.smul_apply]; /-> x : ZMod C.L  ⊢ n2 (s • a C x) ≤ ‖s‖ * c -/ grw [n2_smul, c1],
      fun r => ?_⟩
    --> r : ℕ
    --> ⊢ ∃ K, ∀ (C : Chain) (x : ZMod C.L), ∃ b ∈ C.loc {p | ds (p - x) < r}, ‖b‖ ≤ K ∧ n2 ((s • a) C x - b) ≤ ‖s‖ * c * θ ^ r
    obtain ⟨K, h⟩ := h r
    --> K : ℝ
    --> h : ∀ (C : Chain) (x : ZMod C.L), ∃ b ∈ C.loc {p | ds (p - x) < r}, ‖b‖ ≤ K ∧ n2 (a C x - b) ≤ c * θ ^ r
    refine ⟨‖s‖ * K, fun C x => ?_⟩
    --> x : ZMod C.L
    --> ⊢ ∃ b ∈ C.loc {p | ds (p - x) < r}, ‖b‖ ≤ ‖s‖ * K ∧ n2 ((s • a) C x - b) ≤ ‖s‖ * c * θ ^ r
    obtain ⟨b, b1, b2, b3⟩ := h C x
    --> b : C.A;  b1 : b ∈ C.loc {p | ds (p - x) < r};  b2 : ‖b‖ ≤ K;  b3 : n2 (a C x - b) ≤ c * θ ^ r
    refine ⟨s • b, Subalgebra.smul_mem _ b1 _, by grw [norm_smul, b2], ?_⟩
    --> ⊢ n2 ((s • a) C x - s • b) ≤ ‖s‖ * c * θ ^ r
    simp only [Pi.smul_apply]; /-> ⊢ n2 (s • a C x - s • b) ≤ ‖s‖ * c * θ ^ r -/ grw [← smul_sub, n2_smul, b3, mul_assoc]

variable {θ : ℝ}
lemma tight_of (t0 : 0 < θ) (t1 : θ < 1) (G : (C : Chain) → ZMod C.L → ZMod C.L → C.A) {c : ℝ}
    (c0 : 0 ≤ c) (h1 : ∀ (C : Chain) p (Z : C.A), Perp p Z → ∀ x y,
      ‖C.tau (Z * G C x y)‖ ≤ c * θ ^ ((ds (x - p) + ds (y - p)) / 6) * ‖Z‖)
    (h2 : ∀ r : ℕ, ∃ K : ℝ, 0 ≤ K ∧ ∀ (C : Chain) Z x y,
      ‖C.tau (Z * G C x y)‖ ≤ c * θ ^ r * ‖Z‖ + K * n2 Z) : Tight fun C x => ∑ y, G C x y := by
  intro η hη
  --> η : ℝ;  hη : 0 < η
  --> ⊢ ∃ K, 0 ≤ K ∧ ∀ (C : Chain) (p : ZMod C.L) (Z : C.A), Perp p Z → ∑ x, (1 + ↑(ds (x - p))) ^ 2 * ‖C.tau (Z * (fun C x => ∑ y, G C x y) C x)‖ ≤ η * ‖Z‖ + K * n2 Z
  obtain ⟨ρ, r0, rfl⟩ : ∃ ρ : ℝ, 0 < ρ ∧ ρ ^ 12 = θ :=
    ⟨θ ^ ((12 : ℕ) : ℝ)⁻¹, by positivity, Real.rpow_inv_natCast_pow t0.le (by norm_num)⟩
  have r1 : ρ < 1 := (pow_lt_one_iff_of_nonneg r0.le (by norm_num)).1 t1
  obtain ⟨S, S0, hS⟩ : ∃ S : ℝ, 0 ≤ S ∧ ∀ (C : Chain) (p : ZMod C.L),
      ∑ x : ZMod C.L, (1 + ds (x - p) : ℝ) ^ 2 * ρ ^ ds (x - p) ≤ S :=
    ⟨2 * ∑' n : ℕ, (1 + n : ℝ) ^ 2 * ρ ^ n, by positivity, fun C => sum_ds (fun n => by positivity) (summable_sq r0.le r1)⟩
  obtain ⟨δ, δ0, hδ⟩ := exists_pos_mul_lt hη (S * S * (c / ρ ^ 12 + c))
  --> δ : ℝ;  δ0 : 0 < δ;  hδ : S * S * (c / ρ ^ 12 + c) * δ < η
  obtain ⟨r, hr⟩ := exists_pow_lt_of_lt_one (pow_pos δ0 2) t1
  --> r : ℕ;  hr : (ρ ^ 12) ^ r < δ ^ 2
  obtain ⟨K, K0, h2⟩ := h2 r
  --> K : ℝ;  K0 : 0 ≤ K
  --> h2 : ∀ (C : Chain) (Z : C.A) (x y : ZMod C.L), ‖C.tau (Z * G C x y)‖ ≤ c * (ρ ^ 12) ^ r * ‖Z‖ + K * n2 Z
  refine ⟨S * S * (K / δ), by positivity, fun C p Z hZ => ?_⟩
  --> C : Chain;  p : ZMod C.L;  Z : C.A;  hZ : Perp p Z
  --> ⊢ ∑ x, (1 + ↑(ds (x - p))) ^ 2 * ‖C.tau (Z * (fun C x => ∑ y, G C x y) C x)‖ ≤ η * ‖Z‖ + S * S * (K / δ) * n2 Z
  have n0 := n2_nonneg Z
  --> n0 : 0 ≤ n2 Z
  obtain ⟨X, hX⟩ : ∃ X, X = (c / ρ ^ 12 + c) * δ * ‖Z‖ + K / δ * n2 Z := ⟨_, rfl⟩
  have X0 : 0 ≤ X := by rw [hX]; /-> ⊢ 0 ≤ (c / ρ ^ 12 + c) * δ * ‖Z‖ + K / δ * n2 Z -/ positivity
  have key (x y) : ‖C.tau (Z * G C x y)‖ ≤ ρ ^ (ds (x - p) + ds (y - p)) * X := by
    have a := h1 C p Z hZ x y
    --> a : ‖C.tau (Z * G C x y)‖ ≤ c * (ρ ^ 12) ^ ((ds (x - p) + ds (y - p)) / 6) * ‖Z‖
    generalize ds (x - p) + ds (y - p) = d at a ⊢
    --> d : ℕ;  a : ‖C.tau (Z * G C x y)‖ ≤ c * (ρ ^ 12) ^ (d / 6) * ‖Z‖  ⊢ ‖C.tau (Z * G C x y)‖ ≤ ρ ^ d * X
    rw [show ρ ^ d * X = c * (ρ ^ d * δ / ρ ^ 12) * ‖Z‖ + ρ ^ d / δ * (c * δ ^ 2 * ‖Z‖ + K * n2 Z) by
      rw [hX]; field_simp; /-> ⊢ c * (1 + ρ ^ 12) * δ ^ 2 * ‖Z‖ + ρ ^ 12 * K * n2 Z = c * δ ^ 2 * ‖Z‖ + ρ ^ 12 * (c * δ ^ 2 * ‖Z‖ + K * n2 Z) -/ ring]
    --> ⊢ ‖C.tau (Z * G C x y)‖ ≤ c * (ρ ^ d * δ / ρ ^ 12) * ‖Z‖ + ρ ^ d / δ * (c * δ ^ 2 * ‖Z‖ + K * n2 Z)
    rcases le_total (ρ ^ d) δ with h | h
    --> h : ρ ^ d ≤ δ
    · refine le_add_of_le_of_nonneg (a.trans ?_) (by positivity)
      --> ⊢ c * (ρ ^ 12) ^ (d / 6) * ‖Z‖ ≤ c * (ρ ^ d * δ / ρ ^ 12) * ‖Z‖
      gcongr
      --> ⊢ (ρ ^ 12) ^ (d / 6) ≤ ρ ^ d * δ / ρ ^ 12
      grw [le_div_iff₀ t0, ← h]
      --> ⊢ (ρ ^ 12) ^ (d / 6) * ρ ^ 12 ≤ ρ ^ d * ρ ^ d
      rw [← pow_mul, ← pow_add, ← pow_add]
      --> ⊢ ρ ^ (12 * (d / 6) + 12) ≤ ρ ^ (d + d)
      exact pow_le_pow_of_le_one r0.le r1.le (by omega)
    --> h : δ ≤ ρ ^ d
    · refine le_add_of_nonneg_of_le (by positivity) ?_
      --> ⊢ ‖C.tau (Z * G C x y)‖ ≤ ρ ^ d / δ * (c * δ ^ 2 * ‖Z‖ + K * n2 Z)
      grw [h2, hr.le]
      --> ⊢ c * δ ^ 2 * ‖Z‖ + K * n2 Z ≤ ρ ^ d / δ * (c * δ ^ 2 * ‖Z‖ + K * n2 Z)
      exact le_mul_of_one_le_left (by positivity) ((one_le_div δ0).2 h)
  calc _ ≤ ∑ x, (1 + ds (x - p) : ℝ) ^ 2 * ∑ y, (1 + ds (y - p) : ℝ) ^ 2 *
        (ρ ^ (ds (x - p) + ds (y - p)) * X) := by
        gcongr with x
        --> x : ZMod C.L;  a✝ : x ∈ univ
        --> ⊢ ‖C.tau (Z * (fun C x => ∑ y, G C x y) C x)‖ ≤ ∑ y, (1 + ↑(ds (y - p))) ^ 2 * (ρ ^ (ds (x - p) + ds (y - p)) * X)
        rw [mul_sum, map_sum]
        --> ⊢ ‖∑ x_1, C.tau (Z * G C x x_1)‖ ≤ ∑ y, (1 + ↑(ds (y - p))) ^ 2 * (ρ ^ (ds (x - p) + ds (y - p)) * X)
        exact norm_sum_le_of_le _ fun y _ => (key x y).trans
          (le_mul_of_one_le_left (by positivity) (one_le_pow₀ (by simp)))
    _ = (∑ x, (1 + ds (x - p) : ℝ) ^ 2 * ρ ^ ds (x - p)) *
        (∑ x, (1 + ds (x - p) : ℝ) ^ 2 * ρ ^ ds (x - p)) * X := by
        rw [sum_mul_sum]; simp only [sum_mul, mul_sum]
        --> ⊢ ∑ x, ∑ i, (1 + ↑(ds (x - p))) ^ 2 * ((1 + ↑(ds (i - p))) ^ 2 * (ρ ^ (ds (x - p) + ds (i - p)) * X)) = ∑ x, ∑ i, … * ((1 + ↑(ds (i - p))) ^ 2 * ρ ^ ds (i - p)) * X
        exact sum_congr rfl fun _ _ => sum_congr rfl fun _ _ => by ring
    _ ≤ S * S * X := by gcongr <;> apply hS
    _ ≤ _ := by grw [← hδ.le, hX]; apply le_of_eq; /-> ⊢ S * S * ((c / ρ ^ 12 + c) * δ * ‖Z‖ + K / δ * n2 Z) = S * S * (c / ρ ^ 12 + c) * δ * ‖Z‖ + S * S * (K / δ) * n2 Z -/ ring

lemma tight_ql (t0 : 0 < θ) (t1 : θ < 1) (hg : g ∈ QL θ) : Tight g := by
  obtain ⟨c, c0, c1, h⟩ := hg
  --> c : ℝ;  c0 : 0 ≤ c;  c1 : ∀ (C : Chain) (x : ZMod C.L), n2 (g C x) ≤ c
  --> h : ∀ (r : ℕ), ∃ K, ∀ (C : Chain) (x : ZMod C.L), ∃ b ∈ C.loc {p | ds (p - x) < r}, ‖b‖ ≤ K ∧ n2 (g C x - b) ≤ c * θ ^ r
  have := tight_of t0 t1 (fun C x y => if x = y then g C x else 0) c0 (fun C p Z hZ x y => ?_)
    (fun r => ⟨c, c0, fun C Z x y => ?_⟩)
  --> this : Tight fun C x => ∑ y, if x = y then g C x else 0
  · simpa using this
  --> C : Chain;  p : ZMod C.L;  Z : C.A;  hZ : Perp p Z;  x y : ZMod C.L
  --> ⊢ ‖C.tau (Z * if x = y then g C x else 0)‖ ≤ c * θ ^ ((ds (x - p) + ds (y - p)) / 6) * ‖Z‖
  · split_ifs with e
    --> e : x = y  ⊢ ‖C.tau (Z * g C x)‖ ≤ c * θ ^ ((ds (x - p) + ds (y - p)) / 6) * ‖Z‖
    · subst e
      --> ⊢ ‖C.tau (Z * g C x)‖ ≤ c * θ ^ ((ds (x - p) + ds (x - p)) / 6) * ‖Z‖
      obtain ⟨K, h⟩ := h ((ds (x - p) + ds (x - p)) / 6)
      --> K : ℝ
      --> h : ∀ (C_1 : Chain) (x_1 : ZMod C_1.L), ∃ b ∈ C_1.loc {p_1 | ds (p_1 - x_1) < (ds (x - p) + ds (x - p)) / 6}, ‖b‖ ≤ K ∧ n2 (g C_1 x_1 - b) ≤ c * θ ^ ((ds (x - p) + ds (x - p)) / 6)
      obtain ⟨b, b1, -, b3⟩ := h C x
      --> b : C.A;  b1 : b ∈ C.loc {p_1 | ds (p_1 - x) < (ds (x - p) + ds (x - p)) / 6}
      --> b3 : n2 (g C x - b) ≤ c * θ ^ ((ds (x - p) + ds (x - p)) / 6)
      have := hZ b (loc_off b1 (by simp only [Set.mem_setOf_eq, ds_rev p]; /-> ⊢ ¬ds (x - p) < (ds (x - p) + ds (x - p)) / 6 -/ omega))
      --> this : C.tau (Z * b) = 0
      rw [← sub_zero (C.tau _), ← this, ← map_sub, ← mul_sub]
      --> ⊢ ‖C.tau (Z * (g C x - b))‖ ≤ c * θ ^ ((ds (x - p) + ds (x - p)) / 6) * ‖Z‖
      grw [tau_le', b3, mul_comm]
    --> e : ¬x = y  ⊢ ‖C.tau (Z * 0)‖ ≤ c * θ ^ ((ds (x - p) + ds (y - p)) / 6) * ‖Z‖
    · simp; /-> ⊢ 0 ≤ c * θ ^ ((ds (x - p) + ds (y - p)) / 6) * ‖Z‖ -/ positivity
  --> r : ℕ;  C : Chain;  Z : C.A;  x y : ZMod C.L
  --> ⊢ ‖C.tau (Z * if x = y then g C x else 0)‖ ≤ c * θ ^ r * ‖Z‖ + c * n2 Z
  · have := n2_nonneg Z
    --> this : 0 ≤ n2 Z
    refine le_add_of_nonneg_of_le (by positivity) ?_
    --> ⊢ ‖C.tau (Z * if x = y then g C x else 0)‖ ≤ c * n2 Z
    split_ifs
    --> h✝ : x = y  ⊢ ‖C.tau (Z * g C x)‖ ≤ c * n2 Z
    · grw [tau_le, c1, mul_comm]
    --> h✝ : ¬x = y  ⊢ ‖C.tau (Z * 0)‖ ≤ c * n2 Z
    · simp; /-> ⊢ 0 ≤ c * n2 Z -/ positivity

lemma tight_ad (t0 : 0 < θ) (t1 : θ < 1) (hu : u ∈ QL θ) (hg : g ∈ QL θ) :
    Tight fun C x => ad (∑ y, u C y) (g C x) := by
  obtain ⟨c, c0, c1, h⟩ := hg
  --> c : ℝ;  c0 : 0 ≤ c;  c1 : ∀ (C : Chain) (x : ZMod C.L), n2 (g C x) ≤ c
  --> h : ∀ (r : ℕ), ∃ K, ∀ (C : Chain) (x : ZMod C.L), ∃ b ∈ C.loc {p | ds (p - x) < r}, ‖b‖ ≤ K ∧ n2 (g C x - b) ≤ c * θ ^ r
  obtain ⟨c', c0', c1', h'⟩ := hu
  --> c' : ℝ;  c0' : 0 ≤ c';  c1' : ∀ (C : Chain) (x : ZMod C.L), n2 (u C x) ≤ c'
  --> h' : ∀ (r : ℕ), ∃ K, ∀ (C : Chain) (x : ZMod C.L), ∃ b ∈ C.loc {p | ds (p - x) < r}, ‖b‖ ≤ K ∧ n2 (u C x - b) ≤ c' * θ ^ r
  have key (r : ℕ) : ∃ K : ℝ, ∀ (C : Chain) x y, ∃ b ∈ C.loc {p | ds (p - x) < r},
      ∃ b' ∈ C.loc {p | ds (p - y) < r}, ‖ad b' b‖ ≤ K ∧ ∀ Z, ‖C.tau (Z * ad (u C y) (g C x))‖ ≤
        6 * c * c' * θ ^ r * ‖Z‖ + ‖C.tau (Z * ad b' b)‖ := by
    obtain ⟨K, h⟩ := h r
    --> K : ℝ
    --> h : ∀ (C : Chain) (x : ZMod C.L), ∃ b ∈ C.loc {p | ds (p - x) < r}, ‖b‖ ≤ K ∧ n2 (g C x - b) ≤ c * θ ^ r
    obtain ⟨K', h'⟩ := h' r
    --> K' : ℝ
    --> h' : ∀ (C : Chain) (x : ZMod C.L), ∃ b ∈ C.loc {p | ds (p - x) < r}, ‖b‖ ≤ K' ∧ n2 (u C x - b) ≤ c' * θ ^ r
    refine ⟨2 * K' * K, fun C x y => ?_⟩
    --> C : Chain;  x y : ZMod C.L
    --> ⊢ ∃ b ∈ C.loc {p | ds (p - x) < r}, ∃ b' ∈ C.loc {p | ds (p - y) < r}, ‖(ad b') b‖ ≤ 2 * K' * K ∧ …
    obtain ⟨b, b1, b2, b3⟩ := h C x
    --> b : C.A;  b1 : b ∈ C.loc {p | ds (p - x) < r};  b2 : ‖b‖ ≤ K;  b3 : n2 (g C x - b) ≤ c * θ ^ r
    obtain ⟨b', b1', b2', b3'⟩ := h' C y
    --> b' : C.A;  b1' : b' ∈ C.loc {p | ds (p - y) < r};  b2' : ‖b'‖ ≤ K'
    --> b3' : n2 (u C y - b') ≤ c' * θ ^ r
    have := (norm_nonneg _).trans b2
    --> this : 0 ≤ K
    refine ⟨b, b1, b', b1', by grw [norm_ad, b2, b2'], fun Z => ?_⟩
    --> Z : C.A
    have e : ad (u C y) (g C x) = ad (u C y - b') (g C x) + ad b' (g C x - b) + ad b' b := by simp
    have hb : n2 b' ≤ c' + c' * 1 := by
      rw [← sub_sub_cancel (u C y) b']; /-> ⊢ n2 (u C y - (u C y - b')) ≤ c' + c' * 1 -/ grw [n2_sub, b3', c1', pow_le_one₀ t0.le t1.le]
    have := n2_nonneg (g C x)
    --> this : 0 ≤ n2 (g C x)
    have := n2_nonneg (g C x - b)
    --> this : 0 ≤ n2 (g C x - b)
    rw [e, mul_add, mul_add, map_add, map_add]
    --> ⊢ ‖C.tau (Z * (ad (u C y - b')) (g C x)) + C.tau (Z * (ad b') (g C x - b)) + C.tau (Z * (ad b') b)‖ ≤ …
    grw [norm_add_le, norm_add_le]
    --> ⊢ ‖…‖ + ‖C.tau (Z * (ad b') (g C x - b))‖ + ‖C.tau (Z * (ad b') b)‖ ≤ …
    gcongr ?_ + _
    --> ⊢ ‖C.tau (Z * (ad (u C y - b')) (g C x))‖ + ‖C.tau (Z * (ad b') (g C x - b))‖ ≤ 6 * c * c' * θ ^ r * ‖Z‖
    grw [tau_ad_le, tau_ad_le, b3', c1, hb, b3]
    --> ⊢ 2 * ‖Z‖ * (c' * θ ^ r) * c + 2 * ‖Z‖ * (c' + c' * 1) * (c * θ ^ r) ≤ 6 * c * c' * θ ^ r * ‖Z‖
    apply le_of_eq; /-> ⊢ 2 * ‖Z‖ * (c' * θ ^ r) * c + 2 * ‖Z‖ * (c' + c' * 1) * (c * θ ^ r) = 6 * c * c' * θ ^ r * ‖Z‖ -/ ring
  simp only [map_sum, LinearMap.sum_apply]
  --> ⊢ Tight fun C x => ∑ d, (ad (u C d)) (g C x)
  refine tight_of t0 t1 (fun C x y => ad (u C y) (g C x)) (c := 6 * c * c') (by positivity)
    (fun C p Z hZ x y => ?_) fun r => ?_
  --> C : Chain;  p : ZMod C.L;  Z : C.A;  hZ : Perp p Z;  x y : ZMod C.L
  --> ⊢ ‖C.tau (Z * (ad (u C y)) (g C x))‖ ≤ 6 * c * c' * θ ^ ((ds (x - p) + ds (y - p)) / 6) * ‖Z‖
  · obtain ⟨K, h⟩ := key ((ds (x - p) + ds (y - p)) / 6)
    --> K : ℝ
    --> h : ∀ (C_1 : Chain) (x_1 y_1 : ZMod C_1.L), ∃ b ∈ C_1.loc {p_1 | ds (p_1 - x_1) < (ds (x - p) + ds (y - p)) / 6}, ∃ b' ∈ C_1.loc {p_1 | ds (p_1 - y_1) < (ds (x - p) + ds (y - p)) / 6}, ‖(ad b') b‖ ≤ K ∧ ∀ (Z : C_1.A), ‖C_1.tau (Z * (ad (u C_1 y_1)) (g C_1 x_1))‖ ≤ 6 * c * c' * θ ^ ((ds (x - p) + ds (y - p)) / 6) * ‖Z‖ + ‖C_1.tau (Z * (ad b') b)‖
    obtain ⟨b, b1, b', b1', -, e⟩ := h C x y
    --> b : C.A;  b1 : b ∈ C.loc {p_1 | ds (p_1 - x) < (ds (x - p) + ds (y - p)) / 6};  b' : C.A
    --> b1' : b' ∈ C.loc {p_1 | ds (p_1 - y) < (ds (x - p) + ds (y - p)) / 6}
    --> e : ∀ (Z : C.A), ‖C.tau (Z * (ad (u C y)) (g C x))‖ ≤ 6 * c * c' * θ ^ ((ds (x - p) + ds (y - p)) / 6) * ‖Z‖ + ‖C.tau (Z * (ad b') b)‖
    suffices C.tau (Z * ad b' b) = 0 by simpa [this] using e Z
    by_cases hd : 2 * ((ds (x - p) + ds (y - p)) / 6) ≤ ds (x - y)
    --> hd : 2 * ((ds (x - p) + ds (y - p)) / 6) ≤ ds (x - y)
    · rw [ad_zero (loc_comm b1' fun z hz => loc_off b1 ?_), mul_zero, map_zero]
      --> z : ZMod C.L;  hz : z ∈ {p_1 | ds (p_1 - y) < (ds (x - p) + ds (y - p)) / 6}
      --> ⊢ z ∉ {p_1 | ds (p_1 - x) < (ds (x - p) + ds (y - p)) / 6}
      have := ds_tri x z y
      --> this : ds (x - y) ≤ ds (x - z) + ds (z - y)
      have := ds_rev x z
      --> this : ds (x - z) = ds (z - x)
      simp only [Set.mem_setOf_eq] at hz ⊢; /-> hz : ds (z - y) < (ds (x - p) + ds (y - p)) / 6  ⊢ ¬ds (z - x) < (ds (x - p) + ds (y - p)) / 6 -/ omega
    --> hd : ¬2 * ((ds (x - p) + ds (y - p)) / 6) ≤ ds (x - y)
    · have := ds_tri x y p
      --> this : ds (x - p) ≤ ds (x - y) + ds (y - p)
      have := ds_tri y x p
      --> this : ds (y - p) ≤ ds (y - x) + ds (x - p)
      have := ds_rev x y
      --> this : ds (x - y) = ds (y - x)
      have o : Off p b := loc_off b1 (by simp only [Set.mem_setOf_eq, ds_rev p]; /-> ⊢ ¬ds (x - p) < (ds (x - p) + ds (y - p)) / 6 -/ omega)
      have o' : Off p b' := loc_off b1' (by simp only [Set.mem_setOf_eq, ds_rev p]; /-> ⊢ ¬ds (y - p) < (ds (x - p) + ds (y - p)) / 6 -/ omega)
      exact hZ _ fun a => ((o' a).mul_right (o a)).sub_right ((o a).mul_right (o' a))
  --> r : ℕ
  --> ⊢ ∃ K, 0 ≤ K ∧ ∀ (C : Chain) (Z : C.A) (x y : ZMod C.L), ‖C.tau (Z * (ad (u C y)) (g C x))‖ ≤ 6 * c * c' * θ ^ r * ‖Z‖ + K * n2 Z
  · obtain ⟨K, h⟩ := key r
    --> K : ℝ
    --> h : ∀ (C : Chain) (x y : ZMod C.L), ∃ b ∈ C.loc {p | ds (p - x) < r}, ∃ b' ∈ C.loc {p | ds (p - y) < r}, ‖(ad b') b‖ ≤ K ∧ ∀ (Z : C.A), ‖C.tau (Z * (ad (u C y)) (g C x))‖ ≤ 6 * c * c' * θ ^ r * ‖Z‖ + ‖C.tau (Z * (ad b') b)‖
    refine ⟨|K|, abs_nonneg _, fun C Z x y => ?_⟩
    --> C : Chain;  Z : C.A;  x y : ZMod C.L
    --> ⊢ ‖C.tau (Z * (ad (u C y)) (g C x))‖ ≤ 6 * c * c' * θ ^ r * ‖Z‖ + |K| * n2 Z
    obtain ⟨b, -, b', -, e', e⟩ := h C x y
    --> b b' : C.A;  e' : ‖(ad b') b‖ ≤ K
    --> e : ∀ (Z : C.A), ‖C.tau (Z * (ad (u C y)) (g C x))‖ ≤ 6 * c * c' * θ ^ r * ‖Z‖ + ‖C.tau (Z * (ad b') b)‖
    have := n2_nonneg Z
    --> this : 0 ≤ n2 Z
    grw [e, tau_le, n2_le (ad b' b), e', ← le_abs_self K, mul_comm K]

end XXZ
end
/-! ## Strings of Lax operators on a ring: support, decay, conservation and charge -/
noncomputable section
namespace XXZ
open Filter Topology ComplexConjugate Finset
open scoped Matrix.Norms.L2Operator
variable (P : Par) {C : Chain} {z w : ℂ} {j : ℤ} {r : ℕ}

def Chain.pre (C : Chain) : M2 →ₗ[ℂ] C.Fam →ₗ[ℂ] C.Fam :=
  LinearMap.mk₂ ℂ (fun p a x => C.site x p * a (x + 1)) (by intros; ext; /-> m₁✝ m₂✝ : M2;  n✝ : C.Fam;  x✝ : ZMod C.L  ⊢ (C.site x✝) (m₁✝ + m₂✝) * n✝ (x✝ + 1) = ((fun x => (C.site x) m₁✝ * n✝ (x + 1)) + fun x => (C.site x) m₂✝ * n✝ (x + 1)) x✝ -/ simp [add_mul])
    (by intros; ext; simp) (by intros; ext; simp [mul_add]) (by intros; ext; /-> m✝ : M2;  n✝ : C.Fam;  x✝ : ZMod C.L  ⊢ (C.site x✝) m✝ * (c✝ • n✝) (x✝ + 1) = (c✝ • fun x => (C.site x) m✝ * n✝ (x + 1)) x✝ -/ simp)
lemma pre_eq (p) (a : C.Fam) (x) : C.pre p a x = C.site x p * a (x + 1) := rfl
def gpre : M2 →ₗ[ℂ] Fam →ₗ[ℂ] Fam :=
  LinearMap.mk₂ ℂ (fun p a C => C.pre p (a C)) (by intros; ext1; /-> m₁✝ m₂✝ : M2;  n✝ : Fam  ⊢ (x✝.pre (m₁✝ + m₂✝)) (n✝ x✝) = ((fun C => (C.pre m₁✝) (n✝ C)) + fun C => (C.pre m₂✝) (n✝ C)) x✝ -/ simp)
    (by intros; ext1; simp) (by intros; ext1; simp) (by intros; ext1; /-> m✝ : M2;  n✝ : Fam  ⊢ (x✝.pre m✝) ((c✝ • n✝) x✝) = (c✝ • fun C => (C.pre m✝) (n✝ C)) x✝ -/ simp)
lemma mor_ev (C : Chain) : Mor gpre C.pre (LinearMap.proj C) := fun _ _ => rfl
lemma gstep (A Φ k) (C : Chain) : step gpre A Φ k C = step C.pre A (fun k => Φ k C) k :=
  (mor_ev C).map_step A Φ k
lemma gflux (Φ) (C : Chain) : flux P gpre z Φ C = flux P C.pre z fun k => Φ k C := by
  have e (p a) : gpre p a C = C.pre p (a C) := rfl
  simp only [flux, hcs, Pi.sub_apply, Finset.sum_apply, gstep, e]

lemma step_mem {M : Type*} [AddCommGroup M] [Module ℂ M] {pre : M2 →ₗ[ℂ] M →ₗ[ℂ] M}
    {S S' : Submodule ℂ M} (h : ∀ p, ∀ a ∈ S, pre p a ∈ S') (A) {Φ : ℤ → M} (hΦ : ∀ k, Φ k ∈ S) (k) :
    step pre A Φ k ∈ S' := by rw [step_eq]; /-> ⊢ ∑ i, (pre (A k i)) (Φ (k + dl i)) ∈ S' -/ exact sum_mem fun _ _ => h _ _ (hΦ _)
lemma flux_mem {M : Type*} [AddCommGroup M] [Module ℂ M] {pre : M2 →ₗ[ℂ] M →ₗ[ℂ] M}
    {S S' S'' : Submodule ℂ M} (h : ∀ p, ∀ a ∈ S, pre p a ∈ S') (h' : ∀ p, ∀ a ∈ S', pre p a ∈ S'')
    (z) {Φ : ℤ → M} (hΦ : ∀ k, Φ k ∈ S) : flux P pre z Φ ∈ S'' := by
  simp only [flux, hcs, Finset.sum_apply, Pi.sub_apply]
  --> ⊢ ∑ x, ((step pre fun k i => hl x * idle k i) ((step pre fun k i => P.hr x * head z k i) Φ) 0 - (step pre fun k i => idle k i * hl x) ((step pre fun k i => head z k i * P.hr x) Φ) 0) - (pre 1) ((step pre (P.head' z)) Φ 0) ∈ S''
  exact sub_mem (sum_mem fun _ _ => sub_mem (step_mem h' _ (step_mem h _ hΦ) _)
    (step_mem h' _ (step_mem h _ hΦ) _)) (h' _ _ (step_mem h _ hΦ _))

def arc {L : ℕ} (x : ZMod L) (r : ℕ) : Set (ZMod L) := {p | ∃ i < r, p = x + (i : ℕ)}
def Chain.seg (C : Chain) (r : ℕ) : Submodule ℂ C.Fam where
  carrier := {a | ∀ x, a x ∈ C.loc (arc x r)}
  zero_mem' _ := zero_mem _
  add_mem' h h' x := add_mem (h x) (h' x)
  smul_mem' c _ h x := Subalgebra.smul_mem _ (h x) c
lemma seg_mono {a : C.Fam} {r'} (h : a ∈ C.seg r) (e : r ≤ r') : a ∈ C.seg r' :=
  fun x => loc_mono (h x) fun _ ⟨i, h, h'⟩ => ⟨i, by omega, h'⟩
lemma seg_pre (p) (a : C.Fam) (h : a ∈ C.seg r) : C.pre p a ∈ C.seg (r + 1) := fun x =>
  mul_mem (site_loc (S := arc x (r + 1)) ⟨0, by omega, by simp⟩ _) (loc_mono (h _) fun _ ⟨i, h, h'⟩ =>
    ⟨i + 1, by omega, by rw [h']; push_cast; /-> ⊢ x + 1 + ↑i = x + (↑i + 1) -/ ring⟩)
lemma seg_pow {Φ : ℤ → C.Fam} (h : ∀ k, Φ k ∈ C.seg r) (A) (n : ℕ) :
    ∀ k, (step C.pre A ^ n) Φ k ∈ C.seg (r + n) := by
  induction n with
  --> ⊢ ∀ (k : ℤ), (step C.pre A ^ 0) Φ k ∈ C.seg (r + 0)
  | zero => exact h
  --> ih : ∀ (k : ℤ), (step C.pre A ^ n) Φ k ∈ C.seg (r + n)
  --> ⊢ ∀ (k : ℤ), (step C.pre A ^ (n + 1)) Φ k ∈ C.seg (r + (n + 1))
  | succ n ih => rw [pow_succ']; /-> ⊢ ∀ (k : ℤ), (step C.pre A * step C.pre A ^ n) Φ k ∈ C.seg (r + (n + 1)) -/ exact step_mem seg_pre _ ih
lemma seg_off' {a : C.Fam} (h : a ∈ C.seg r) (d : ℕ) (h0 : 0 < d) (hr : r + d ≤ C.L) {y x : ZMod C.L}
    (e : y + d = x) : Off y (a x) :=
  loc_off (h x) fun ⟨i, hi, e'⟩ => nat_ne (C := C) (i := d + i) (by omega) (by omega)
    (by push_cast; /-> ⊢ ↑d + ↑i = 0 -/ linear_combination e - e')
lemma seg_off {a : C.Fam} (h : a ∈ C.seg r) (hr : r < C.L) (x) : Off x (a (x + 1)) :=
  seg_off' h 1 one_pos hr (by simp)
lemma arc_ds {x p : ZMod C.L} (h : p ∈ arc x r) : ds (p - x) < r := by
  obtain ⟨i, h, rfl⟩ := h; /-> i : ℕ;  h : i < r  ⊢ ds (x + ↑i - x) < r -/ simpa using (ds_nat i).trans_lt h
lemma tau_pre {a b : C.Fam} (ha : a ∈ C.seg r) (hb : b ∈ C.seg r) (hr : r < C.L) (p p' x) :
    C.tau (star (C.pre p a x) * C.pre p' b x) = ip p p' * C.tau (star (a (x + 1)) * b (x + 1)) := by
  have o := (seg_off ha hr x).star
  --> o : Off x (star (a (x + 1)))
  rw [ip, ← tau_site (x := x) _ fun c => (o c).mul_right (seg_off hb hr x c), ← mul_assoc, (o _).eq]
  --> ⊢ … = C.tau (star (a (x + 1)) * (C.site x) (star p * p') * b (x + 1))
  simp [pre_eq, mul_assoc, map_star]

lemma decay_fam (hz : z ∈ P.strip) {Φ : ℤ → C.Fam} (h : ∀ k, Φ k ∈ C.seg r) {B : ℝ}
    (hB : ∀ k x, n2 (Φ k x) ≤ B) (hw : ∀ k, (P.m : ℤ) ∣ k → Φ k = 0) {n : ℕ} (hn : r + n ≤ C.L) (k x) :
    n2 ((step C.pre (P.lax z) ^ n) Φ k x) ≤ B / √P.gap * P.rate z ^ n := by
  have := decay hz (fun i k => n2 ((step C.pre (P.lax z) ^ i) Φ k (x + n - i))) B n
    (fun _ _ => n2_nonneg _) (fun k => hB _ _) (fun k hk => by simp [hw k hk]) (fun i hi => ?_) k
  --> this : n2 ((step C.pre (P.lax z) ^ n) Φ k (x + ↑n - ↑n)) ≤ B / √P.gap * P.rate z ^ n
  · simpa using this
  --> i : ℕ;  hi : i < n
  --> ⊢ ∃ G, (∀ (k : ℤ), G k k = ↑(n2 ((step C.pre (P.lax z) ^ i) Φ k (x + ↑n - ↑i)) ^ 2)) ∧ ∀ (k : ℤ), ↑(n2 ((step C.pre (P.lax z) ^ (i + 1)) Φ k (x + ↑n - ↑(i + 1))) ^ 2) = ∑ i, ∑ j, ip (P.lax z k i) (P.lax z k j) * G (k + dl i) (k + dl j)
  have hs := seg_pow h (P.lax z) i
  --> hs : ∀ (k : ℤ), (step C.pre (P.lax z) ^ i) Φ k ∈ C.seg (r + i)
  simp only [pow_succ' _ i, Module.End.mul_apply]
  --> ⊢ ∃ G, … ∧ ∀ (k : ℤ), ↑(n2 ((step C.pre (P.lax z)) ((step C.pre (P.lax z) ^ i) Φ) k (x + ↑n - ↑(i + 1))) ^ 2) = …
  generalize (step C.pre (P.lax z) ^ i) Φ = Ψ at hs
  --> Ψ : ℤ → C.Fam;  hs : ∀ (k : ℤ), Ψ k ∈ C.seg (r + i)
  --> ⊢ ∃ G, (∀ (k : ℤ), G k k = ↑(n2 (Ψ k (x + ↑n - ↑i)) ^ 2)) ∧ ∀ (k : ℤ), ↑(n2 ((step C.pre (P.lax z)) Ψ k (x + ↑n - ↑(i + 1))) ^ 2) = …
  refine ⟨fun a b => C.tau (star (Ψ a (x + n - i)) * Ψ b (x + n - i)), fun k => tau_self _, fun k => ?_⟩
  --> ⊢ … = ∑ i_1, ∑ j, ip (P.lax z k i_1) (P.lax z k j) * (fun a b => C.tau (star (Ψ a (x + ↑n - ↑i)) * Ψ b (x + ↑n - ↑i))) (k + dl i_1) (k + dl j)
  rw [← tau_self, step_eq, Finset.sum_apply, star_sum, sum_mul_sum]
  --> ⊢ C.tau (∑ i_1, ∑ j, star ((C.pre (P.lax z k i_1)) (Ψ (k + dl i_1)) (x + ↑n - ↑(i + 1))) * (C.pre (P.lax z k j)) (Ψ (k + dl j)) (x + ↑n - ↑(i + 1))) = …
  simp only [map_sum, tau_pre (hs _) (hs _) (by omega),
    show x + n - (i + 1 : ℕ) + 1 = x + n - i by push_cast; /-> ⊢ x + ↑n - (↑i + 1) + 1 = x + ↑n - ↑i -/ ring]

def start (C : Chain) (j : ℤ) : ℤ → C.Fam := fun k => if k = j then 1 else 0
/-- The sum over paths of `n` steps that end at the height `j`. -/
def Par.str (C : Chain) (z : ℂ) (j : ℤ) (n : ℕ) : ℤ → C.Fam := (step C.pre (P.lax z) ^ n) (start C j)
lemma Par.str_succ (n) : P.str C z j (n + 1) = step C.pre (P.lax z) (P.str C z j n) := by
  rw [str, pow_succ']; /-> ⊢ (step C.pre (P.lax z) * step C.pre (P.lax z) ^ n) (start C j) = (step C.pre (P.lax z)) (P.str C z j n) -/ rfl
lemma start_seg (j k) : start C j k ∈ C.seg 0 := fun x => by
  --> ⊢ start C j k x ∈ C.loc (arc x 0)
  unfold start; split_ifs; /-> h✝ : k = j  ⊢ 1 x ∈ C.loc (arc x 0) -/ exacts [one_mem _, zero_mem _]
lemma Par.str_seg (z j n k) : P.str C z j n k ∈ C.seg n := by
  simpa [str] using seg_pow (start_seg (C := C) j) (P.lax z) n k
lemma Par.str_wall (n) {k : ℤ} (h : (P.m : ℤ) ∣ k) : P.str C z j n k = start C j k := by
  induction n with
  --> ⊢ P.str C z j 0 k = start C j k
  | zero => rfl
  --> ih : P.str C z j n k = start C j k  ⊢ P.str C z j (n + 1) k = start C j k
  | succ n ih => rw [str_succ, step_wall _ _ _ _ h, ih]; ext x; unfold start; /-> x : ZMod C.L  ⊢ (C.pre 1) (if k = j then 1 else 0) x = (if k = j then 1 else 0) x -/ split_ifs <;> simp [pre_eq]
lemma Par.norm_mu (k) : ‖P.mu k‖ ≤ 2 := (norm_sub_le _ _).trans (by norm_num [P.norm_q])
lemma Par.str_bdd (z j n) : ∃ B : ℝ, 0 ≤ B ∧ ∀ C k x, ‖P.str C z j n k x‖ ≤ B := by
  obtain ⟨c, hc⟩ := (isCompact_closedBall (0 : ℂ) 2).exists_bound_of_continuousOn
    (f := fun u => mv (1 + u / 2) (u * tt z) (u * bb z)) (by unfold mv; /-> ⊢ ContinuousOn (fun u => ![(1 + u / 2) • 1 + (u * tt z) • sz, (u * bb z) • sp, (u * bb z) • sm]) (Metric.closedBall 0 2) -/ fun_prop)
  --> c : ℝ;  hc : ∀ x ∈ Metric.closedBall 0 2, ‖mv (1 + x / 2) (x * tt z) (x * bb z)‖ ≤ c
  have h (k i) : ‖P.lax z k i‖ ≤ c := (norm_le_pi_norm _ i).trans (hc _ (by simpa using P.norm_mu k))
  have c0 := (norm_nonneg _).trans (h 0 0)
  --> c0 : 0 ≤ c
  induction n with
  --> ⊢ ∃ B, 0 ≤ B ∧ ∀ (C : Chain) (k : ℤ) (x : ZMod C.L), ‖P.str C z j 0 k x‖ ≤ B
  | zero => exact ⟨1, zero_le_one, fun C k x => by simp only [str, pow_zero, Module.End.one_apply, start]; /-> C : Chain;  k : ℤ;  x : ZMod C.L  ⊢ ‖(if k = j then 1 else 0) x‖ ≤ 1 -/ split_ifs <;> simp⟩
  | succ n ih =>
    --> ih : ∃ B, 0 ≤ B ∧ ∀ (C : Chain) (k : ℤ) (x : ZMod C.L), ‖P.str C z j n k x‖ ≤ B
    --> ⊢ ∃ B, 0 ≤ B ∧ ∀ (C : Chain) (k : ℤ) (x : ZMod C.L), ‖P.str C z j (n + 1) k x‖ ≤ B
    obtain ⟨B, B0, ih⟩ := ih
    --> B : ℝ;  B0 : 0 ≤ B;  ih : ∀ (C : Chain) (k : ℤ) (x : ZMod C.L), ‖P.str C z j n k x‖ ≤ B
    refine ⟨∑ _i : Fin 3, c * B, by positivity, fun C k x => ?_⟩
    --> C : Chain;  k : ℤ;  x : ZMod C.L  ⊢ ‖P.str C z j (n + 1) k x‖ ≤ ∑ _i, c * B
    rw [str_succ, step_eq, Finset.sum_apply]
    --> ⊢ ‖∑ c, (C.pre (P.lax z k c)) (P.str C z j n (k + dl c)) x‖ ≤ ∑ _i, c * B
    exact norm_sum_le_of_le _ fun i _ => by grw [pre_eq, norm_mul_le, norm_site, h, ih]

lemma str_cauchy (hz : z ∈ P.strip) (j) : ∃ c : ℝ, 0 ≤ c ∧ ∀ (C : Chain) n n', n ≤ n' → n' ≤ C.L → ∀ k x,
    n2 (P.str C z j n' k x - P.str C z j n k x) ≤ c * P.rate z ^ n := by
  obtain ⟨B, B0, h0⟩ := P.str_bdd z j 0
  --> B : ℝ;  B0 : 0 ≤ B;  h0 : ∀ (C : Chain) (k : ℤ) (x : ZMod C.L), ‖P.str C z j 0 k x‖ ≤ B
  obtain ⟨B', B0', h1⟩ := P.str_bdd z j 1
  --> B' : ℝ;  B0' : 0 ≤ B';  h1 : ∀ (C : Chain) (k : ℤ) (x : ZMod C.L), ‖P.str C z j 1 k x‖ ≤ B'
  have r0 := P.rate_pos z
  --> r0 : 0 < P.rate z
  have r1 := sub_pos.2 (rate_lt hz)
  --> r1 : 0 < 1 - P.rate z
  obtain ⟨c, hc⟩ : ∃ c, c = (B' + B) / √P.gap / (1 - P.rate z) := ⟨_, rfl⟩
  have c0 : 0 ≤ c := by rw [hc]; /-> ⊢ 0 ≤ (B' + B) / √P.gap / (1 - P.rate z) -/ positivity
  refine ⟨c, c0, fun C n n' e hn k x => le_trans (b := c * P.rate z ^ n - c * P.rate z ^ n') ?_
    (sub_le_self _ (by positivity))⟩
  --> C : Chain;  n n' : ℕ;  e : n ≤ n';  hn : n' ≤ C.L;  k : ℤ;  x : ZMod C.L
  --> ⊢ n2 (P.str C z j n' k x - P.str C z j n k x) ≤ c * P.rate z ^ n - c * P.rate z ^ n'
  induction n', e using Nat.le_induction with
  --> hn : n ≤ C.L  ⊢ n2 (P.str C z j n k x - P.str C z j n k x) ≤ c * P.rate z ^ n - c * P.rate z ^ n
  | base => simp
  | succ i _ ih =>
    --> i : ℕ;  hmn✝ : n ≤ i
    --> ih : i ≤ C.L → n2 (P.str C z j i k x - P.str C z j n k x) ≤ c * P.rate z ^ n - c * P.rate z ^ i
    --> hn : i + 1 ≤ C.L
    --> ⊢ n2 (P.str C z j (i + 1) k x - P.str C z j n k x) ≤ c * P.rate z ^ n - c * P.rate z ^ (i + 1)
    have h := decay_fam P hz (Φ := P.str C z j 1 - P.str C z j 0) (r := 1) (B := B' + B) (n := i)
      (fun k => sub_mem (P.str_seg _ _ _ _) (seg_mono (P.str_seg _ _ _ _) (by omega)))
      (fun k x => (n2_le _).trans (norm_sub_le_of_le (h1 _ _ _) (h0 _ _ _)))
      (fun k hk => by simp [P.str_wall _ hk]) (by omega) k x
    --> h : n2 ((step C.pre (P.lax z) ^ i) (P.str C z j 1 - P.str C z j 0) k x) ≤ (B' + B) / √P.gap * P.rate z ^ i
    rw [show (step C.pre (P.lax z) ^ i) (P.str C z j 1 - P.str C z j 0) =
      P.str C z j (i + 1) - P.str C z j i by simp [Par.str, pow_succ],
      ← (eq_div_iff r1.ne').1 hc] at h
    --> h : n2 ((P.str C z j (i + 1) - P.str C z j i) k x) ≤ c * (1 - P.rate z) * P.rate z ^ i
    rw [← sub_add_sub_cancel _ (P.str C z j i k x)]
    --> ⊢ n2 (P.str C z j (i + 1) k x - P.str C z j i k x + (P.str C z j i k x - P.str C z j n k x)) ≤ …
    exact (n2_add _ _).trans ((add_le_add h (ih (by omega))).trans (le_of_eq (by ring)))

/-- Strings that cover a quarter of the ring. -/
def Par.psi (z : ℂ) (j k : ℤ) : Fam := fun C => P.str C z j (C.L / 4) k
def Par.dens (z : ℂ) (j : ℤ) : Fam := step gpre (head z) (P.psi z j) 0
def Par.cur (z : ℂ) (j : ℤ) : Fam := flux P gpre z (P.psi z j)

lemma str_close (hz : z ∈ P.strip) (j) (n : Chain → ℕ) (h : ∀ C, C.L / 4 ≤ n C ∧ n C ≤ C.L) (k) :
    ((fun C => P.str C z j (n C) k) - P.psi z j k : Fam) ∈ S2 := by
  obtain ⟨c, c0, hc⟩ := str_cauchy P hz j
  --> c : ℝ;  c0 : 0 ≤ c
  --> hc : ∀ (C : Chain) (n n' : ℕ), n ≤ n' → n' ≤ C.L → ∀ (k : ℤ) (x : ZMod C.L), n2 (P.str C z j n' k x - P.str C z j n k x) ≤ c * P.rate z ^ n
  exact ((sm_pow (P.rate_pos z) (rate_lt hz)).mul c0).mono fun C x => hc C _ _ (h C).1 (h C).2 k x
lemma psi_fix (hz : z ∈ P.strip) (j k) : step gpre (P.lax z) (P.psi z j) k - P.psi z j k ∈ S2 :=
  mem_congr (str_close P hz j (fun C => C.L / 4 + 1) (fun C => by have := C.three; omega) k)
    fun C x => by simp only [Pi.sub_apply, gstep, P.str_succ]; /-> ⊢ (step C.pre (P.lax z)) (fun k => P.psi z j k C) k x - P.psi z j k C x = (step C.pre (P.lax z)) (P.str C z j (C.L / 4)) k x - P.psi z j k C x -/ rfl
lemma s2_pre (p) (a : Fam) (h : a ∈ S2) : gpre p a ∈ S2 :=
  ((Sm.comp h fun _ x => x + 1).mul (norm_nonneg p)).mono fun _ _ =>
    (n2_mul _ _).trans (mul_le_mul_of_nonneg_right (norm_site _ _) (n2_nonneg _))
lemma s2_ad {a b : Fam} (h : a ∈ S2) {c : ℝ} (c0 : 0 ≤ c) (hb : ∀ C x, ‖b C x‖ ≤ C.L * c) :
    (fun C x => ad (b C x) (a C x) : Fam) ∈ S2 :=
  (((Sm.mul h c0).mulL).mul zero_le_two).mono fun C x =>
    (n2_ad _ _).trans (by nlinarith [hb C x, n2_nonneg (a C x)])

lemma psi_ql (hz : z ∈ P.strip) (j k) : P.psi z j k ∈ QL (P.rate z) := by
  obtain ⟨c, c0, hc⟩ := str_cauchy P hz j
  --> c : ℝ;  c0 : 0 ≤ c
  --> hc : ∀ (C : Chain) (n n' : ℕ), n ≤ n' → n' ≤ C.L → ∀ (k : ℤ) (x : ZMod C.L), n2 (P.str C z j n' k x - P.str C z j n k x) ≤ c * P.rate z ^ n
  choose B B0 hB using P.str_bdd z j
  --> B : ℕ → ℝ;  B0 : ∀ (n : ℕ), 0 ≤ B n
  --> hB : ∀ (n : ℕ) (C : Chain) (k : ℤ) (x : ZMod C.L), ‖P.str C z j n k x‖ ≤ B n
  have r0 := P.rate_pos z
  --> r0 : 0 < P.rate z
  have := B0 0
  --> this : 0 ≤ B 0
  refine ⟨c + B 0, by positivity, fun C x => ?_, fun r => ⟨∑ i ∈ range (r + 1), B i, fun C x =>
    ⟨P.str C z j (min r (C.L / 4)) k x, loc_mono (P.str_seg _ _ _ _ x) fun p hp =>
      (arc_ds hp).trans_le (min_le_left _ _),
      (hB _ _ _ _).trans (single_le_sum (fun i _ => B0 i) (mem_range.2 (by omega))), ?_⟩⟩⟩
  --> C : Chain;  x : ZMod C.L  ⊢ n2 (P.psi z j k C x) ≤ c + B 0
  · rw [Par.psi, ← sub_add_cancel (P.str C z j _ k x) (P.str C z j 0 k x)]
    --> ⊢ n2 (P.str C z j (C.L / 4) k x - P.str C z j 0 k x + P.str C z j 0 k x) ≤ c + B 0
    grw [n2_add, hc C 0 _ (by omega) (by omega), n2_le, hB]; /-> ⊢ c * P.rate z ^ 0 + B 0 ≤ c + B 0 -/ simp
  --> r : ℕ;  C : Chain;  x : ZMod C.L
  --> ⊢ n2 (P.psi z j k C x - P.str C z j (min r (C.L / 4)) k x) ≤ (c + B 0) * P.rate z ^ r
  · rcases le_total r (C.L / 4) with h | h
    --> h : r ≤ C.L / 4
    · rw [min_eq_left h]; /-> ⊢ n2 (P.psi z j k C x - P.str C z j r k x) ≤ (c + B 0) * P.rate z ^ r -/ exact (hc C r _ h (by omega) k x).trans (by gcongr; /-> ⊢ c ≤ c + B 0 -/ linarith)
    --> h : C.L / 4 ≤ r
    · simp [min_eq_right h, Par.psi]; /-> ⊢ 0 ≤ (c + B 0) * P.rate z ^ r -/ positivity
lemma ql_pre {θ : ℝ} (t0 : 0 < θ) (t1 : θ < 1) (p) (a : Fam) (h : a ∈ QL θ) : gpre p a ∈ QL θ := by
  obtain ⟨c, c0, c1, h⟩ := h
  --> c : ℝ;  c0 : 0 ≤ c;  c1 : ∀ (C : Chain) (x : ZMod C.L), n2 (a C x) ≤ c
  --> h : ∀ (r : ℕ), ∃ K, ∀ (C : Chain) (x : ZMod C.L), ∃ b ∈ C.loc {p | ds (p - x) < r}, ‖b‖ ≤ K ∧ n2 (a C x - b) ≤ c * θ ^ r
  have e (C x) : gpre p a C x = C.site x p * a C (x + 1) := rfl
  have h0 (C x) : n2 (gpre p a C x) ≤ ‖p‖ * c / θ := by
    grw [e, n2_mul, c1, norm_site]; /-> ⊢ ‖p‖ * c ≤ ‖p‖ * c / θ -/ exact le_div_self (by positivity) t0 t1.le
  refine ⟨_, by positivity, h0, fun r => ?_⟩
  --> r : ℕ
  --> ⊢ ∃ K, ∀ (C : Chain) (x : ZMod C.L), ∃ b ∈ C.loc {p | ds (p - x) < r}, ‖b‖ ≤ K ∧ n2 ((gpre p) a C x - b) ≤ ‖p‖ * c / θ * θ ^ r
  rcases r with _ | r
  --> ⊢ ∃ K, ∀ (C : Chain) (x : ZMod C.L), ∃ b ∈ C.loc {p | ds (p - x) < 0}, ‖b‖ ≤ K ∧ n2 ((gpre p) a C x - b) ≤ ‖p‖ * c / θ * θ ^ 0
  · exact ⟨0, fun C x => ⟨0, by simpa using h0 C x⟩⟩
  --> ⊢ ∃ K, ∀ (C : Chain) (x : ZMod C.L), ∃ b ∈ C.loc {p | ds (p - x) < r + 1}, ‖b‖ ≤ K ∧ n2 ((gpre p) a C x - b) ≤ ‖p‖ * c / θ * θ ^ (r + 1)
  obtain ⟨K, h⟩ := h r
  --> K : ℝ
  --> h : ∀ (C : Chain) (x : ZMod C.L), ∃ b ∈ C.loc {p | ds (p - x) < r}, ‖b‖ ≤ K ∧ n2 (a C x - b) ≤ c * θ ^ r
  refine ⟨‖p‖ * K, fun C x => ?_⟩
  --> C : Chain;  x : ZMod C.L
  --> ⊢ ∃ b ∈ C.loc {p | ds (p - x) < r + 1}, ‖b‖ ≤ ‖p‖ * K ∧ n2 ((gpre p) a C x - b) ≤ ‖p‖ * c / θ * θ ^ (r + 1)
  obtain ⟨b, b1, b2, b3⟩ := h C (x + 1)
  --> b : C.A;  b1 : b ∈ C.loc {p | ds (p - (x + 1)) < r};  b2 : ‖b‖ ≤ K
  --> b3 : n2 (a C (x + 1) - b) ≤ c * θ ^ r
  refine ⟨C.site x p * b, mul_mem (site_loc (by simp) _) (loc_mono b1 fun y hy => ?_),
    by grw [norm_mul_le, norm_site, b2], ?_⟩
  --> y : ZMod C.L;  hy : y ∈ {p | ds (p - (x + 1)) < r}  ⊢ y ∈ {p | ds (p - x) < r + 1}
  · have h1 := ds_tri y (x + 1) x
    --> h1 : ds (y - x) ≤ ds (y - (x + 1)) + ds (x + 1 - x)
    have := ds_one (C := C)
    --> this : ds 1 ≤ 1
    simp only [Set.mem_setOf_eq, add_sub_cancel_left] at h1 hy ⊢; /-> h1 : ds (y - x) ≤ ds (y - (x + 1)) + ds 1;  hy : ds (y - (x + 1)) < r  ⊢ ds (y - x) < r + 1 -/ omega
  --> ⊢ n2 ((gpre p) a C x - (C.site x) p * b) ≤ ‖p‖ * c / θ * θ ^ (r + 1)
  · grw [e, ← mul_sub, n2_mul, b3, norm_site]; apply le_of_eq; field_simp; /-> ⊢ ‖p‖ * c * θ ^ r * θ = ‖p‖ * c * θ ^ (r + 1) -/ ring
lemma dens_ql (hz : z ∈ P.strip) (j) : P.dens z j ∈ QL (P.rate z) :=
  step_mem (ql_pre (P.rate_pos z) (rate_lt hz)) _ (psi_ql P hz j) _
lemma cur_ql (hz : z ∈ P.strip) (j) : P.cur z j ∈ QL (P.rate z) :=
  have h := ql_pre (P.rate_pos z) (rate_lt hz)
  flux_mem P h h _ (psi_ql P hz j)

/-- The commutator with the Hamiltonian, without the bond to the left of the string. -/
def Par.half (C : Chain) : C.Fam →ₗ[ℂ] C.Fam :=
  LinearMap.pi fun x => ad (P.H C - P.bond (x - 1)) ∘ₗ LinearMap.proj x
def Par.first (C : Chain) : C.Fam →ₗ[ℂ] C.Fam :=
  LinearMap.pi fun x => ad (P.bond x) ∘ₗ LinearMap.proj x
lemma half_eq (a : C.Fam) (x) : P.half C a x = ad (P.H C - P.bond (x - 1)) (a x) := rfl
lemma first_eq (a : C.Fam) (x) : P.first C a x = ad (P.bond x) (a x) := rfl

lemma half_pre {a : C.Fam} (h : a ∈ C.seg r) (hr : r + 2 ≤ C.L) (p) :
    P.half C (C.pre p a) = P.first C (C.pre p a) + C.pre p (P.half C a) := by
  ext x
  --> x : ZMod C.L  ⊢ (P.half C) ((C.pre p) a) x = ((P.first C) ((C.pre p) a) + (C.pre p) ((P.half C) a)) x
  have hG : P.H C = P.bond (x - 1) + P.bond x + ∑ y ∈ ({x - 1, x} : Finset _)ᶜ, P.bond y := by
    rw [Par.H, ← sum_add_sum_compl {x - 1, x}, sum_pair (by simp [one_ne])]
  --> hG : P.H C = P.bond (x - 1) + P.bond x + ∑ y ∈ {x - 1, x}ᶜ, P.bond y
  have oG : Off x (∑ y ∈ ({x - 1, x} : Finset _)ᶜ, P.bond y) := loc_off (S := {x}ᶜ)
    (sum_mem fun x hx => by simp [eq_sub_iff_add_eq] at hx; exact two_loc _ _ hx.2 hx.1) (by simp)
  --> oG : Off x (∑ y ∈ {x - 1, x}ᶜ, P.bond y)
  have o : Commute (P.bond (x - 1)) (a (x + 1)) := loc_comm (S := {y | Off y (a (x + 1))})
    (two_loc _ _ (seg_off' h 2 two_pos hr (by push_cast; /-> ⊢ x - 1 + 2 = x + 1 -/ ring))
      (by simpa using seg_off h (by omega) x)) fun _ h => h
  simp only [Pi.add_apply, half_eq, first_eq, pre_eq, add_sub_cancel_right, hG, ad_eq]
  linear_combination (norm := noncomm_ring) -((oG p).eq * a (x + 1)) - C.site x p * o.eq
lemma half_seg {a : C.Fam} (h : a ∈ C.seg r) : P.half C a ∈ C.seg (r + 1) := fun x => by
  --> ⊢ (P.half C) a x ∈ C.loc (arc x (r + 1))
  rw [half_eq, Par.H, ← sum_erase_eq_sub (mem_univ _), map_sum, LinearMap.sum_apply]
  --> ⊢ ∑ d ∈ univ.erase (x - 1), (ad (P.bond d)) (a x) ∈ C.loc (arc x (r + 1))
  refine sum_mem fun y hy => ?_
  --> y : ZMod C.L;  hy : y ∈ univ.erase (x - 1)  ⊢ (ad (P.bond y)) (a x) ∈ C.loc (arc x (r + 1))
  by_cases e : y ∈ arc x r
  --> e : y ∈ arc x r
  · obtain ⟨i, hi, e⟩ := e
    --> i : ℕ;  hi : i < r;  e : y = x + ↑i
    have h1 : P.bond y ∈ C.loc (arc x (r + 1)) :=
      two_loc _ _ ⟨i, by omega, e⟩ ⟨i + 1, by omega, by simp [e, add_assoc]⟩
    have h2 := seg_mono h r.le_succ x
    --> h2 : a x ∈ C.loc (arc x r.succ)
    exact sub_mem (mul_mem h1 h2) (mul_mem h2 h1)
  --> e : y ∉ arc x r
  · rw [ad_zero (a := P.bond y) (loc_comm (S := (arc x r)ᶜ) (two_loc _ _ e ?_) fun _ => loc_off (h x))]
    --> ⊢ 0 ∈ C.loc (arc x (r + 1))
    · exact zero_mem _
    --> ⊢ y + 1 ∈ (arc x r)ᶜ
    rintro ⟨_ | i, hi, e'⟩
    --> hi : 0 < r;  e' : y + 1 = x + ↑0  ⊢ False
    · exact (mem_erase.1 hy).1 (by push_cast at e'; /-> e' : y + 1 = x + 0  ⊢ y = x - 1 -/ linear_combination e')
    --> i : ℕ;  hi : i + 1 < r;  e' : y + 1 = x + ↑(i + 1)  ⊢ False
    · exact e ⟨i, by omega, by push_cast at e'; /-> e' : y + 1 = x + (↑i + 1)  ⊢ y = x + ↑i -/ linear_combination e'⟩
lemma first_step {Φ : ℤ → C.Fam} (h : ∀ k, Φ k ∈ C.seg r) (hr : r + 2 ≤ C.L) (A B k) :
    P.first C (step C.pre A (step C.pre B Φ) k) = hcs P C.pre A B Φ k := by
  have key (p p' k) : P.first C (C.pre p (C.pre p' (Φ k))) = ∑ a,
      (C.pre (hl a * p) (C.pre (P.hr a * p') (Φ k)) - C.pre (p * hl a) (C.pre (p' * P.hr a) (Φ k))) := by
    ext x
    --> x : ZMod C.L  ⊢ (P.first C) ((C.pre p) ((C.pre p') (Φ k))) x = (∑ a, …) x
    have o1 := seg_off (h k) (by omega) (x + 1)
    --> o1 : Off (x + 1) (Φ k (x + 1 + 1))
    have o0 : Off x (Φ k (x + 1 + 1)) := seg_off' (h k) 2 two_pos hr (by push_cast; /-> ⊢ x + 2 = x + 1 + 1 -/ ring)
    rw [first_eq, Par.bond, two, map_sum, LinearMap.sum_apply, Finset.sum_apply]
    --> ⊢ ∑ d, (ad ((C.site x) (hl d) * (C.site (x + 1)) (P.hr d))) ((C.pre p) ((C.pre p') (Φ k)) x) = ∑ c, ((C.pre (hl c * p)) ((C.pre (P.hr c * p')) (Φ k)) - (C.pre (p * hl c)) ((C.pre (p' * P.hr c)) (Φ k))) x
    refine sum_congr rfl fun a _ => ?_
    --> a : Fin 3;  x✝ : a ∈ univ
    --> ⊢ (ad ((C.site x) (hl a) * (C.site (x + 1)) (P.hr a))) ((C.pre p) ((C.pre p') (Φ k)) x) = ((C.pre (hl a * p)) ((C.pre (P.hr a * p')) (Φ k)) - (C.pre (p * hl a)) ((C.pre (p' * P.hr a)) (Φ k))) x
    have c1 (p p' b) := Commute.left_comm (comm1 x p p') b
    --> c1 : ∀ (p p' : M2) (b : C.A), (C.site (x + 1)) p * ((C.site x) p' * b) = (C.site x) p' * ((C.site (x + 1)) p * b)
    simp only [Pi.sub_apply, pre_eq, ad_eq, map_mul, mul_assoc, ← (o0 _).left_comm, ← (o1 _).eq, c1]
  simp only [hcs, step_eq, map_sum, key, Finset.sum_apply, Pi.sub_apply]
  --> ⊢ ∑ x, ∑ x_1, ∑ a, ((C.pre (hl a * A k x)) ((C.pre (P.hr a * B (k + dl x) x_1)) (Φ (k + dl x + dl x_1))) - (C.pre (A k x * hl a)) ((C.pre (B (k + dl x) x_1 * P.hr a)) (Φ (k + dl x + dl x_1)))) = ∑ x, (∑ i, ∑ x_1, (C.pre (hl x * A k i)) ((C.pre (P.hr x * B (k + dl i) x_1)) (Φ (k + dl i + dl x_1))) - ∑ i, ∑ x_1, (C.pre (A k i * hl x)) ((C.pre (B (k + dl i) x_1 * P.hr x)) (Φ (k + dl i + dl x_1))))
  simp only [Fin.sum_univ_three]; abel
lemma half_step {Φ : ℤ → C.Fam} (h : ∀ k, Φ k ∈ C.seg r) (hr : r + 3 ≤ C.L) (A B k) :
    P.half C (step C.pre A (step C.pre B Φ) k) =
      hcs P C.pre A B Φ k + step C.pre A (fun k => P.half C (step C.pre B Φ k)) k := by
  rw [← first_step P h (by omega)]
  --> ⊢ … = (P.first C) ((step C.pre A) ((step C.pre B) Φ) k) + …
  simp only [step_eq _ A, map_sum, half_pre P (step_mem seg_pre B h _) hr, sum_add_distrib]

/-- The failure of a string to commute with the Hamiltonian up to a term at its left end. -/
def Par.defect (z : ℂ) (Φ : ℤ → C.Fam) : ℤ → C.Fam :=
  (fun k => P.half C (step C.pre (P.lax z) Φ k)) + step C.pre (P.lax' z) Φ
lemma defect_step {Φ : ℤ → C.Fam} (h : ∀ k, Φ k ∈ C.seg r) (hr : r + 3 ≤ C.L) (z w) :
    P.defect z (step C.pre (P.lax w) Φ) =
      junction P C.pre z (P.lax w) (P.lax' w) Φ + step C.pre (P.lax z) (P.defect w Φ) := by
  funext k
  --> k : ℤ  ⊢ P.defect z ((step C.pre (P.lax w)) Φ) k = (… + …) k
  simp only [Par.defect, junction, map_add, Pi.add_apply, Pi.sub_apply, half_step P h hr]; abel
lemma defect_pow (hz : z ∈ P.strip) {Φ : ℤ → C.Fam} (h : ∀ k, Φ k ∈ C.seg r) {n : ℕ}
    (hr : r + n + 3 ≤ C.L) :
    P.defect z ((step C.pre (P.lax z) ^ n) Φ) = (step C.pre (P.lax z) ^ n) (P.defect z Φ) := by
  induction n with
  --> hr : r + 0 + 3 ≤ C.L
  --> ⊢ P.defect z ((step C.pre (P.lax z) ^ 0) Φ) = (step C.pre (P.lax z) ^ 0) (P.defect z Φ)
  | zero => rfl
  | succ n ih =>
    --> ih : r + n + 3 ≤ C.L → P.defect z ((step C.pre (P.lax z) ^ n) Φ) = (step C.pre (P.lax z) ^ n) (P.defect z Φ)
    --> hr : r + (n + 1) + 3 ≤ C.L
    --> ⊢ P.defect z ((step C.pre (P.lax z) ^ (n + 1)) Φ) = (step C.pre (P.lax z) ^ (n + 1)) (P.defect z Φ)
    simp only [pow_succ', Module.End.mul_apply]
    --> ⊢ P.defect z ((step C.pre (P.lax z)) ((step C.pre (P.lax z) ^ n) Φ)) = (step C.pre (P.lax z)) ((step C.pre (P.lax z) ^ n) (P.defect z Φ))
    rw [defect_step P (seg_pow h _ n) (by omega), sutherland _ _ (strip_cosh hz), ih (by omega), zero_add]
lemma flux_eq {Φ : ℤ → C.Fam} (h : ∀ k, Φ k ∈ C.seg r) (hr : r + 2 ≤ C.L) (z x) :
    flux P C.pre z Φ x =
      ad (P.bond x) (step C.pre (head z) Φ 0 (x + 1)) - step C.pre (P.head' z) Φ 0 (x + 1) := by
  rw [flux, ← first_step P h hr, step_eq _ idle, idle, sum_mv]
  --> ⊢ ((P.first C) (1 • (C.pre 1) ((step C.pre (head z)) Φ 0) + 0 • (C.pre sz) ((step C.pre (head z)) Φ 0) + 0 • (C.pre sp) ((step C.pre (head z)) Φ (0 + 1)) + 0 • (C.pre sm) ((step C.pre (head z)) Φ (0 - 1))) - (C.pre 1) ((step C.pre (P.head' z)) Φ 0)) x = …
  simp [first_eq, pre_eq]
lemma continuity (hz : z ∈ P.strip) {Φ : ℤ → C.Fam} (h : ∀ k, Φ k ∈ C.seg r) (hr : r + 3 ≤ C.L) (x) :
    ad (P.H C) (step C.pre (head z) (step C.pre (P.lax z) Φ) 0 x) =
      flux P C.pre z (step C.pre (P.lax z) Φ) (x - 1) - flux P C.pre z Φ x +
        step C.pre (head z) (P.defect z Φ) 0 x := by
  have h1 := congrFun (half_step P h hr (head z) (P.lax z) 0) x
  --> h1 : (P.half C) ((step C.pre (head z)) ((step C.pre (P.lax z)) Φ) 0) x = (hcs P C.pre (head z) (P.lax z) Φ 0 + (step C.pre (head z)) (fun k => (P.half C) ((step C.pre (P.lax z)) Φ k)) 0) x
  have h2 := congrFun (sutherland_head P C.pre (strip_cosh hz) Φ) x
  --> h2 : (hcs P C.pre (head z) (P.lax z) Φ 0 + flux P C.pre z Φ) x = ((step C.pre (head z)) ((step C.pre (P.lax' z)) Φ) 0 - (step C.pre (P.head' z)) ((step C.pre (P.lax z)) Φ) 0) x
  rw [half_eq] at h1
  --> h1 : (ad (P.H C - P.bond (x - 1))) ((step C.pre (head z)) ((step C.pre (P.lax z)) Φ) 0 x) = …
  rw [flux_eq P (step_mem seg_pre _ h) hr, sub_add_cancel, Par.defect]
  --> ⊢ … = (ad (P.bond (x - 1))) ((step C.pre (head z)) ((step C.pre (P.lax z)) Φ) 0 x) - (step C.pre (P.head' z)) ((step C.pre (P.lax z)) Φ) 0 x - flux P C.pre z Φ x + (step C.pre (head z)) ((fun k => (P.half C) ((step C.pre (P.lax z)) Φ k)) + (step C.pre (P.lax' z)) Φ) 0 x
  simp only [map_add, map_sub, LinearMap.sub_apply, Pi.add_apply, Pi.sub_apply] at h1 h2 ⊢
  --> h2 : hcs P C.pre (head z) (P.lax z) Φ 0 x + flux P C.pre z Φ x = (step C.pre (head z)) ((step C.pre (P.lax' z)) Φ) 0 x - (step C.pre (P.head' z)) ((step C.pre (P.lax z)) Φ) 0 x
  --> h1 : (ad (P.H C)) … - (ad (P.bond (x - 1))) ((step C.pre (head z)) ((step C.pre (P.lax z)) Φ) 0 x) = hcs P C.pre (head z) (P.lax z) Φ 0 x + (step C.pre (head z)) … 0 x
  --> ⊢ … = … + ((step C.pre (head z)) … 0 x + (step C.pre (head z)) ((step C.pre (P.lax' z)) Φ) 0 x)
  linear_combination (norm := abel) h1 + h2

lemma defect_small (hz : z ∈ P.strip) (j k) :
    (fun C => P.defect z (P.str C z j (C.L / 4)) k : Fam) ∈ S2 := by
  obtain ⟨B, B0, h1⟩ := P.str_bdd z j 1
  --> B : ℝ;  B0 : 0 ≤ B;  h1 : ∀ (C : Chain) (k : ℤ) (x : ZMod C.L), ‖P.str C z j 1 k x‖ ≤ B
  obtain ⟨c, hc⟩ := (isCompact_closedBall (0 : ℂ) 2).exists_bound_of_continuousOn
    (f := fun u => mv 0 (u * (P.kap * bb z ^ 2)) (u * -(P.kap * tt z * bb z))) (by unfold mv; /-> ⊢ ContinuousOn (fun u => ![0 • 1 + (u * (P.kap * bb z ^ 2)) • sz, (u * -(P.kap * tt z * bb z)) • sp, (u * -(P.kap * tt z * bb z)) • sm]) (Metric.closedBall 0 2) -/ fun_prop)
  --> c : ℝ
  --> hc : ∀ x ∈ Metric.closedBall 0 2, ‖mv 0 (x * (P.kap * bb z ^ 2)) (x * -(P.kap * tt z * bb z))‖ ≤ c
  have h (k i) : ‖P.lax' z k i‖ ≤ c := (norm_le_pi_norm _ i).trans (hc _ (by simpa using P.norm_mu k))
  have c0 := (norm_nonneg _).trans (h 0 0)
  --> c0 : 0 ≤ c
  have s0 := sz2_nonneg hl P.hr
  --> s0 : 0 ≤ sz2 hl P.hr
  refine ((sm_pow (P.rate_pos z) (rate_lt hz)).mul (c := (4 * sz2 hl P.hr * B + 3 * c) / √P.gap)
    (by positivity)).mulL.mono' ((big_ge 8).mono fun C hC x => ?_)
  --> C : Chain;  hC : 8 ≤ C.L;  x : ZMod C.L
  --> ⊢ n2 (… C x) ≤ ↑C.L * ((4 * sz2 hl P.hr * B + 3 * c) / √P.gap * P.rate z ^ (C.L / 4))
  simp only [Par.str]
  --> ⊢ n2 (P.defect z ((step C.pre (P.lax z) ^ (C.L / 4)) (start C j)) k x) ≤ …
  rw [defect_pow P hz (start_seg j) (by omega), ← mul_assoc, ← mul_div_assoc]
  --> ⊢ n2 ((step C.pre (P.lax z) ^ (C.L / 4)) (P.defect z (start C j)) k x) ≤ ↑C.L * (4 * sz2 hl P.hr * B + 3 * c) / √P.gap * P.rate z ^ (C.L / 4)
  refine decay_fam P hz (r := 2) (fun k => add_mem (half_seg P (step_mem seg_pre _ (start_seg j) k))
    (seg_mono (step_mem seg_pre _ (start_seg j) k) (by omega))) (fun k x => ?_) (fun k hk => ?_)
    (by omega) k x
  --> ⊢ n2 (((P.half C) ((step C.pre (P.lax z)) (start C j) k) + (step C.pre (P.lax' z)) (start C j) k) x) ≤ …
  · have e1 : ‖step C.pre (P.lax' z) (start C j) k x‖ ≤ ∑ _i : Fin 3, c := by
      rw [step_eq, Finset.sum_apply]
      --> ⊢ ‖∑ c, (C.pre (P.lax' z k c)) (start C j (k + dl c)) x‖ ≤ ∑ _i, c
      refine norm_sum_le_of_le _ fun i _ => ?_
      --> i : Fin 3;  x✝ : i ∈ univ  ⊢ ‖(C.pre (P.lax' z k i)) (start C j (k + dl i)) x‖ ≤ c
      rw [pre_eq, start]; /-> ⊢ ‖(C.site x) (P.lax' z k i) * (if k + dl i = j then 1 else 0) (x + 1)‖ ≤ c -/ split_ifs <;> simp [c0, (norm_site _ _).trans (h k i)]
    have e2 : ‖P.H C - P.bond (x - 1)‖ ≤ C.L * sz2 hl P.hr + sz2 hl P.hr :=
      norm_sub_le_of_le (norm_sum_two _ _) (norm_two _ _ _)
    have e3 : ‖step C.pre (P.lax z) (start C j) k x‖ ≤ B := by simpa [Par.str] using h1 C k x
    simp only [Par.defect, Pi.add_apply, half_eq]
    --> ⊢ n2 ((ad (P.H C - P.bond (x - 1))) ((step C.pre (P.lax z)) (start C j) k x) + (step C.pre (P.lax' z)) (start C j) k x) ≤ …
    grw [n2_le, norm_add_le, e1, norm_ad, e2, e3]
    --> ⊢ 2 * (↑C.L * sz2 hl P.hr + sz2 hl P.hr) * B + ∑ _i, c ≤ ↑C.L * (4 * sz2 hl P.hr * B + 3 * c)
    simp; /-> ⊢ 2 * (↑C.L * sz2 hl P.hr + sz2 hl P.hr) * B + 3 * c ≤ ↑C.L * (4 * sz2 hl P.hr * B + 3 * c) -/ nlinarith [C.L1, mul_nonneg s0 B0]
  --> hk : ↑P.m ∣ k
  --> ⊢ (P.half C) ((step C.pre (P.lax z)) (start C j) k) + (step C.pre (P.lax' z)) (start C j) k = 0
  · have := P.str_wall (C := C) (z := z) (j := j) 1 hk
    --> this : P.str C z j 1 k = start C j k
    rw [Par.str, pow_one] at this
    --> this : (step C.pre (P.lax z)) (start C j) k = start C j k
    simp only [Par.defect, Pi.add_apply, this]
    --> ⊢ (P.half C) (start C j k) + (step C.pre (P.lax' z)) (start C j) k = 0
    rw [step_eq, Par.lax', sum_mv, P.mu_zero.2 hk]
    --> ⊢ (P.half C) (start C j k) + (0 • (C.pre 1) (start C j k) + (0 * (P.kap * bb z ^ 2)) • (C.pre sz) (start C j k) + (0 * -(P.kap * tt z * bb z)) • (C.pre sp) (start C j (k + 1)) + (0 * -(P.kap * tt z * bb z)) • (C.pre sm) (start C j (k - 1))) = 0
    ext x; simp only [zero_mul, zero_smul, add_zero, half_eq, start]; /-> ⊢ (ad (P.H C - P.bond (x - 1))) ((if k = j then 1 else 0) x) = 0 x -/ split_ifs <;> simp [ad_eq]

lemma flux_sub {M : Type*} [AddCommGroup M] [Module ℂ M] (pre : M2 →ₗ[ℂ] M →ₗ[ℂ] M) (Φ Ψ) :
    flux P pre z (Φ - Ψ) = flux P pre z Φ - flux P pre z Ψ := by
  simp only [flux, hcs, map_sub, Pi.sub_apply, sum_sub_distrib]; abel

lemma conserved (hz : z ∈ P.strip) (j) : (fun C x => ad (P.H C) (P.dens z j C x) -
    (P.cur z j C (x - 1) - P.cur z j C x) : Fam) ∈ S2 := by
  have h0 : ∀ k, (step gpre (P.lax z) (P.psi z j) - P.psi z j) k ∈ S2 := psi_fix P hz j
  have h1 := s2_ad (b := fun C _ => P.H C) (step_mem s2_pre (head z) h0 0) (sz2_nonneg hl P.hr)
    fun C _ => norm_sum_two _ _
  --> h1 : (fun C x => (ad (P.H C)) ((step gpre (head z)) ((step gpre (P.lax z)) (P.psi z j) - P.psi z j) 0 C x)) ∈ S2
  have h2 : (fun C x => flux P gpre z (step gpre (P.lax z) (P.psi z j) - P.psi z j) C (x - 1) : Fam) ∈ S2 :=
    Sm.comp (flux_mem P s2_pre s2_pre z h0) fun _ x => x - 1
  have h3 := step_mem s2_pre (head z) (defect_small P hz j) 0
  --> h3 : (step gpre (head z)) (fun k C => P.defect z (P.str C z j (C.L / 4)) k) 0 ∈ S2
  refine Sm.mono' (S2.add_mem (S2.sub_mem h2 h1) h3) ((big_ge 8).mono fun C hC x => le_of_eq ?_)
  --> C : Chain;  hC : 8 ≤ C.L;  x : ZMod C.L
  --> ⊢ n2 (… C x) = n2 ((((fun C x => flux P gpre z ((step gpre (P.lax z)) (P.psi z j) - P.psi z j) C (x - 1)) - fun C x => (ad (P.H C)) ((step gpre (head z)) ((step gpre (P.lax z)) (P.psi z j) - P.psi z j) 0 C x)) + (step gpre (head z)) (fun k C => P.defect z (P.str C z j (C.L / 4)) k) 0) C x)
  congr 1
  --> ⊢ (fun C x => (ad (P.H C)) (P.dens z j C x) - (P.cur z j C (x - 1) - P.cur z j C x)) C x = (((fun C x => flux P gpre z ((step gpre (P.lax z)) (P.psi z j) - P.psi z j) C (x - 1)) - fun C x => (ad (P.H C)) ((step gpre (head z)) ((step gpre (P.lax z)) (P.psi z j) - P.psi z j) 0 C x)) + (step gpre (head z)) (fun k C => P.defect z (P.str C z j (C.L / 4)) k) 0) C x
  have := continuity P hz (P.str_seg (C := C) z j (C.L / 4)) (by omega) x
  --> this : (ad (P.H C)) ((step C.pre (head z)) ((step C.pre (P.lax z)) (P.str C z j (C.L / 4))) 0 x) = flux P C.pre z ((step C.pre (P.lax z)) (P.str C z j (C.L / 4))) (x - 1) - flux P C.pre z (P.str C z j (C.L / 4)) x + (step C.pre (head z)) (P.defect z (P.str C z j (C.L / 4))) 0 x
  simp only [flux_sub, map_sub]
  --> ⊢ … = (((fun C x => (flux P gpre z ((step gpre (P.lax z)) (P.psi z j)) - flux P gpre z (P.psi z j)) C (x - 1)) - fun C x => (ad (P.H C)) (((step gpre (head z)) ((step gpre (P.lax z)) (P.psi z j)) - (step gpre (head z)) (P.psi z j)) 0 C x)) + …) C x
  simp only [map_sub, Pi.sub_apply, Pi.add_apply, Par.dens, Par.cur, gflux, gstep, Par.psi]
  linear_combination (norm := abel) this
lemma conserved_sum (hz : z ∈ P.strip) (j) : (fun C _ => ad (P.H C) (∑ x, P.dens z j C x) : Fam) ∈ S2 :=
  mem_congr (s2_sum (conserved P hz j)) fun C _ => by
    --> ⊢ (ad (P.H C)) (∑ x, P.dens z j C x) = ∑ x, ((ad (P.H C)) (P.dens z j C x) - (P.cur z j C (x - 1) - P.cur z j C x))
    have := Equiv.sum_comp (Equiv.subRight 1) (P.cur z j C)
    --> this : ∑ i, P.cur z j C ((Equiv.subRight 1) i) = ∑ i, P.cur z j C i
    simp only [Equiv.subRight_apply] at this
    --> this : ∑ x, P.cur z j C (x - 1) = ∑ i, P.cur z j C i
    simp only [sum_sub_distrib, this, sub_self, sub_zero, map_sum]

/-! ### Charge and adjoints -/

def Chain.S (C : Chain) : C.A := ∑ x, C.site x sz
lemma ad_mul (s a b : C.A) : ad s (a * b) = ad s a * b + a * ad s b := by
  simp only [ad_eq]; /-> ⊢ s * (a * b) - a * b * s = (s * a - a * s) * b + a * (s * b - b * s) -/ noncomm_ring
lemma ad_ad (s a b : C.A) : ad s (ad a b) = ad (ad s a) b + ad a (ad s b) := by
  simp only [ad_eq]; /-> ⊢ s * (a * b - b * a) - (a * b - b * a) * s = (s * a - a * s) * b - b * (s * a - a * s) + (a * (s * b - b * s) - (s * b - b * s) * a) -/ noncomm_ring
lemma S_site (x : ZMod C.L) (p) : ad C.S (C.site x p) = C.site x (sz * p - p * sz) := by
  rw [Chain.S, map_sum, LinearMap.sum_apply, sum_eq_single x (fun y _ h => ad_zero (C.comm _ _ _ _ h))
    (by simp)]
  --> ⊢ (ad ((C.site x) sz)) ((C.site x) p) = (C.site x) (sz * p - p * sz)
  simp [ad_eq]
lemma S_bond (x : ZMod C.L) : ad C.S (P.bond x) = 0 := by
  simp [Par.bond, two, Fin.sum_univ_three, ad_mul, S_site, hl, Par.hr, m_zz, m_zp, m_pz, m_zm, m_mz,
    mul_add, add_mul, mul_sub, sub_mul]
lemma charge_mv {Φ : ℤ → C.Fam} (h : ∀ k x, ad C.S (Φ k x) = (2 * (j - k) : ℂ) • Φ k x) (c a b k x) :
    ad C.S ((∑ i, C.pre (mv c a b i) (Φ (k + dl i))) x) =
      (2 * (j - k) : ℂ) • (∑ i, C.pre (mv c a b i) (Φ (k + dl i))) x := by
  rw [sum_mv]
  --> ⊢ (ad C.S) ((c • (C.pre 1) (Φ k) + a • (C.pre sz) (Φ k) + b • (C.pre sp) (Φ (k + 1)) + b • (C.pre sm) (Φ (k - 1))) x) = (2 * (↑j - ↑k)) • (c • (C.pre 1) (Φ k) + a • (C.pre sz) (Φ k) + b • (C.pre sp) (Φ (k + 1)) + b • (C.pre sm) (Φ (k - 1))) x
  simp [pre_eq, ad_mul, S_site, h, m_zz, m_zp, m_pz, m_zm, m_mz, add_mul, sub_mul]
  module
lemma charge_str (z j n) : ∀ k x, ad C.S (P.str C z j n k x) = (2 * (j - k) : ℂ) • P.str C z j n k x := by
  induction n with
  | zero =>
    --> ⊢ ∀ (k : ℤ) (x : ZMod C.L), (ad C.S) (P.str C z j 0 k x) = (2 * (↑j - ↑k)) • P.str C z j 0 k x
    intro k x; simp only [Par.str, pow_zero, Module.End.one_apply, start]
    --> k : ℤ;  x : ZMod C.L
    --> ⊢ (ad C.S) ((if k = j then 1 else 0) x) = (2 * (↑j - ↑k)) • (if k = j then 1 else 0) x
    split_ifs with h <;> simp [ad_eq, *]
  --> ih : ∀ (k : ℤ) (x : ZMod C.L), (ad C.S) (P.str C z j n k x) = (2 * (↑j - ↑k)) • P.str C z j n k x
  --> ⊢ ∀ (k : ℤ) (x : ZMod C.L), (ad C.S) (P.str C z j (n + 1) k x) = (2 * (↑j - ↑k)) • P.str C z j (n + 1) k x
  | succ n ih => rw [P.str_succ]; /-> ⊢ ∀ (k : ℤ) (x : ZMod C.L), (ad C.S) ((step C.pre (P.lax z)) (P.str C z j n) k x) = (2 * (↑j - ↑k)) • (step C.pre (P.lax z)) (P.str C z j n) k x -/ exact fun k x => charge_mv ih _ _ _ k x
lemma charge_cur (z j) (x : ZMod C.L) : ad C.S (P.cur z j C x) = (2 * j : ℂ) • P.cur z j C x := by
  have h1 : ad C.S (step C.pre (head z) (P.str C z j (C.L / 4)) 0 (x + 1)) = _ • step C.pre (head z) (P.str C z j (C.L / 4)) 0 (x + 1) :=
    charge_mv (charge_str P z j _) _ _ _ _ _
  --> h1 : (ad C.S) ((step C.pre (head z)) (P.str C z j (C.L / 4)) 0 (x + 1)) = (2 * (↑j - ↑0)) • (step C.pre (head z)) (P.str C z j (C.L / 4)) 0 (x + 1)
  have h2 : ad C.S (step C.pre (P.head' z) (P.str C z j (C.L / 4)) 0 (x + 1)) = _ • step C.pre (P.head' z) (P.str C z j (C.L / 4)) 0 (x + 1) :=
    charge_mv (charge_str P z j _) _ _ _ _ _
  --> h2 : (ad C.S) ((step C.pre (P.head' z)) (P.str C z j (C.L / 4)) 0 (x + 1)) = (2 * (↑j - ↑0)) • (step C.pre (P.head' z)) (P.str C z j (C.L / 4)) 0 (x + 1)
  simp only [Par.cur, gflux, Par.psi]
  --> ⊢ (ad C.S) (flux P C.pre z (fun k => P.str C z j (C.L / 4) k) x) = (2 * ↑j) • flux P C.pre z (fun k => P.str C z j (C.L / 4) k) x
  rw [flux_eq P (P.str_seg z j _) (by have := C.three; omega), map_sub, ad_ad, h1, h2, S_bond]
  --> ⊢ (ad 0) ((step C.pre (head z)) (P.str C z j (C.L / 4)) 0 (x + 1)) + (ad (P.bond x)) ((2 * (↑j - ↑0)) • (step C.pre (head z)) (P.str C z j (C.L / 4)) 0 (x + 1)) - (2 * (↑j - ↑0)) • (step C.pre (P.head' z)) (P.str C z j (C.L / 4)) 0 (x + 1) = (2 * ↑j) • ((ad (P.bond x)) ((step C.pre (head z)) (P.str C z j (C.L / 4)) 0 (x + 1)) - (step C.pre (P.head' z)) (P.str C z j (C.L / 4)) 0 (x + 1))
  simp [smul_sub]

lemma star_mv {Φ Ψ : ℤ → C.Fam} (hs : ∀ k, Ψ k ∈ C.seg r) (hr : r < C.L)
    (h : ∀ k x, star (Φ k x) = Ψ (-k) x) (c a b k x) :
    star ((∑ i, C.pre (mv c a b i) (Φ (k + dl i))) x) =
      (∑ i, C.pre (mv (conj c) (conj a) (conj b) i) (Ψ (-k + dl i))) x := by
  rw [sum_mv, sum_mv]
  --> ⊢ star ((c • (C.pre 1) (Φ k) + a • (C.pre sz) (Φ k) + b • (C.pre sp) (Φ (k + 1)) + b • (C.pre sm) (Φ (k - 1))) x) = ((starRingEnd ℂ) c • (C.pre 1) (Ψ (-k)) + (starRingEnd ℂ) a • (C.pre sz) (Ψ (-k)) + (starRingEnd ℂ) b • (C.pre sp) (Ψ (-k + 1)) + (starRingEnd ℂ) b • (C.pre sm) (Ψ (-k - 1))) x
  simp only [Pi.add_apply, Pi.smul_apply, pre_eq, star_add, star_smul, star_mul, h, ← map_star,
    star_sp, star_sm, star_sz, star_one, (seg_off (hs _) hr x _).eq, neg_add', Complex.star_def,
    show -(k - 1) = -k + 1 by ring]
  abel
lemma star_str (z j n) (hn : n ≤ C.L) :
    ∀ k x, star (P.str C z j n k x) = P.str C (conj z) (-j) n (-k) x := by
  induction n with
  | zero =>
    --> hn : 0 ≤ C.L
    --> ⊢ ∀ (k : ℤ) (x : ZMod C.L), star (P.str C z j 0 k x) = P.str C ((starRingEnd ℂ) z) (-j) 0 (-k) x
    intro k x; simp only [Par.str, pow_zero, Module.End.one_apply, start, neg_inj]; /-> k : ℤ;  x : ZMod C.L  ⊢ star ((if k = j then 1 else 0) x) = (if k = j then 1 else 0) x -/ split_ifs <;> simp
  | succ n ih =>
    --> ih : n ≤ C.L → ∀ (k : ℤ) (x : ZMod C.L), star (P.str C z j n k x) = P.str C ((starRingEnd ℂ) z) (-j) n (-k) x
    --> hn : n + 1 ≤ C.L
    --> ⊢ ∀ (k : ℤ) (x : ZMod C.L), star (P.str C z j (n + 1) k x) = P.str C ((starRingEnd ℂ) z) (-j) (n + 1) (-k) x
    intro k x
    --> k : ℤ;  x : ZMod C.L
    simp only [P.str_succ, step_eq, Par.lax]
    --> ⊢ star ((∑ i, (C.pre (mv (1 + P.mu k / 2) (P.mu k * tt z) (P.mu k * bb z) i)) (P.str C z j n (k + dl i))) x) = (∑ i, (C.pre (mv (1 + P.mu (-k) / 2) (P.mu (-k) * tt ((starRingEnd ℂ) z)) (P.mu (-k) * bb ((starRingEnd ℂ) z)) i)) (P.str C ((starRingEnd ℂ) z) (-j) n (-k + dl i))) x
    rw [star_mv (P.str_seg _ _ n) hn (ih (by omega))]
    --> ⊢ (∑ i, (C.pre (mv ((starRingEnd ℂ) (1 + P.mu k / 2)) ((starRingEnd ℂ) (P.mu k * tt z)) ((starRingEnd ℂ) (P.mu k * bb z)) i)) …) x = (∑ i, (C.pre (mv (1 + P.mu (-k) / 2) (P.mu (-k) * tt ((starRingEnd ℂ) z)) (P.mu (-k) * bb ((starRingEnd ℂ) z)) i)) (P.str C ((starRingEnd ℂ) z) (-j) n (-k + dl i))) x
    simp only [map_add, map_one, map_div₀, map_mul, map_ofNat, P.conj_mu, conj_tt, conj_bb]
lemma star_dens (z j) (x : ZMod C.L) : star (P.dens z j C x) = P.dens (conj z) (-j) C x := by
  simp only [Par.dens, gstep, Par.psi]
  --> ⊢ star ((step C.pre (head z)) (fun k => P.str C z j (C.L / 4) k) 0 x) = (step C.pre (head ((starRingEnd ℂ) z))) (fun k => P.str C ((starRingEnd ℂ) z) (-j) (C.L / 4) k) 0 x
  simp only [step_eq, head]
  --> ⊢ star ((∑ i, (C.pre (mv 0 (tt z) (bb z) i)) (P.str C z j (C.L / 4) (0 + dl i))) x) = (∑ i, (C.pre (mv 0 (tt ((starRingEnd ℂ) z)) (bb ((starRingEnd ℂ) z)) i)) (P.str C ((starRingEnd ℂ) z) (-j) (C.L / 4) (0 + dl i))) x
  rw [star_mv (P.str_seg _ _ _) (by have := C.three; omega) (star_str P z j (C.L / 4) (by omega))]
  --> ⊢ (∑ i, (C.pre (mv ((starRingEnd ℂ) 0) ((starRingEnd ℂ) (tt z)) ((starRingEnd ℂ) (bb z)) i)) (P.str C ((starRingEnd ℂ) z) (-j) (C.L / 4) (-0 + dl i))) x = …
  simp only [map_zero, conj_tt, conj_bb, neg_zero]
lemma star_cur (z j) (x : ZMod C.L) : star (P.cur z j C x) = -P.cur (conj z) (-j) C x := by
  have := C.three
  --> this : 3 ≤ C.L
  have h1 := star_dens P z j (x + 1)
  --> h1 : star (P.dens z j C (x + 1)) = P.dens ((starRingEnd ℂ) z) (-j) C (x + 1)
  have h2 : star (step C.pre (P.head' z) (P.str C z j (C.L / 4)) 0 (x + 1)) =
      -step C.pre (P.head' (conj z)) (P.str C (conj z) (-j) (C.L / 4)) 0 (x + 1) := by
    simp only [step_eq, Par.head']
    --> ⊢ star ((∑ i, (C.pre (mv 0 (P.kap * bb z ^ 2) (-(P.kap * tt z * bb z)) i)) (P.str C z j (C.L / 4) (0 + dl i))) (x + 1)) = -(∑ i, (C.pre (mv 0 (P.kap * bb ((starRingEnd ℂ) z) ^ 2) (-(P.kap * tt ((starRingEnd ℂ) z) * bb ((starRingEnd ℂ) z))) i)) (P.str C ((starRingEnd ℂ) z) (-j) (C.L / 4) (0 + dl i))) (x + 1)
    rw [star_mv (P.str_seg _ _ _) (by omega) (star_str P z j (C.L / 4) (by omega)), sum_mv, sum_mv]
    simp [conj_tt, conj_bb, Par.kap, P.conj_q, map_ofNat]; module
  simp only [Par.cur, gflux, Par.psi, Par.dens, gstep] at h1 ⊢
  --> h1 : star ((step C.pre (head z)) (fun k => P.str C z j (C.L / 4) k) 0 (x + 1)) = (step C.pre (head ((starRingEnd ℂ) z))) (fun k => P.str C ((starRingEnd ℂ) z) (-j) (C.L / 4) k) 0 (x + 1)
  --> ⊢ star (flux P C.pre z (fun k => P.str C z j (C.L / 4) k) x) = -flux P C.pre ((starRingEnd ℂ) z) (fun k => P.str C ((starRingEnd ℂ) z) (-j) (C.L / 4) k) x
  rw [flux_eq P (P.str_seg _ _ _) (by omega), flux_eq P (P.str_seg _ _ _) (by omega)]
  --> ⊢ star ((ad (P.bond x)) ((step C.pre (head z)) (P.str C z j (C.L / 4)) 0 (x + 1)) - (step C.pre (P.head' z)) (P.str C z j (C.L / 4)) 0 (x + 1)) = -((ad (P.bond x)) ((step C.pre (head ((starRingEnd ℂ) z))) (P.str C ((starRingEnd ℂ) z) (-j) (C.L / 4)) 0 (x + 1)) - (step C.pre (P.head' ((starRingEnd ℂ) z))) (P.str C ((starRingEnd ℂ) z) (-j) (C.L / 4)) 0 (x + 1))
  simp only [ad_eq, star_sub, star_mul, P.star_bond, h1, h2]; abel

end XXZ
end
/-! ## The exchange relation of cyclic transfer matrices -/
noncomputable section
namespace XXZ
open Filter Topology ComplexConjugate Finset
variable (P : Par) {C : Chain} {ι : Type} [Fintype ι] [DecidableEq ι]

def mpo (A : Matrix ι ι M2) : ℕ → ZMod C.L → Matrix ι ι C.A
  | 0, _ => 1
  | n + 1, x => A.map (C.site x) * mpo A n (x + 1)
def TT (C : Chain) (A : Matrix ι ι M2) : C.A := (mpo A C.L 0).trace

lemma tt_conj {A B : Matrix ι ι M2} (R R' : Matrix ι ι ℂ) (h : R * R' = 1)
    (e : ∀ i j, ∑ k, R k j • A i k = ∑ k, R i k • B k j) : TT C A = TT C B := by
  let f := (algebraMap ℂ C.A).mapMatrix (m := ι)
  have h1 (x) : A.map (C.site x) * f R = f R * B.map (C.site x) := by
    ext i j
    --> i j : ι  ⊢ (A.map ⇑(C.site x) * f R) i j = (f R * B.map ⇑(C.site x)) i j
    simpa [f, Matrix.mul_apply, Algebra.algebraMap_eq_smul_one] using congrArg (C.site x) (e i j)
  have h2 (n) : ∀ x, mpo A n x * f R = f R * mpo B n x := by
    induction n with
    --> ⊢ ∀ (x : ZMod C.L), mpo A 0 x * f R = f R * mpo B 0 x
    | zero => simp [mpo]
    --> ih : ∀ (x : ZMod C.L), mpo A n x * f R = f R * mpo B n x
    --> ⊢ ∀ (x : ZMod C.L), mpo A (n + 1) x * f R = f R * mpo B (n + 1) x
    | succ n ih => intro x; /-> x : ZMod C.L -/ rw [mpo, mpo, mul_assoc, ih, ← mul_assoc, h1, mul_assoc]
  have h3 (X) : (X * f R').trace = (f R' * X).trace := by
    simp [Matrix.trace, f, Matrix.mul_apply, Algebra.algebraMap_eq_smul_one]; /-> ⊢ ∑ x, ∑ x_1, R' x_1 x • X x x_1 = ∑ x, ∑ x_1, R' x x_1 • X x_1 x -/ exact sum_comm
  rw [TT, ← mul_one (mpo A _ _), ← map_one f, ← h, map_mul, ← mul_assoc, h2, h3, ← mul_assoc,
    ← map_mul, mul_eq_one_comm.1 h, map_one, one_mul, TT]
lemma tt_gauge {A B : Matrix ι ι M2} (g : ι → ℂ) (h : ∀ i, g i ≠ 0)
    (e : ∀ i j, g j • A i j = g i • B i j) : TT C A = TT C B :=
  tt_conj (.diagonal g) (.diagonal g⁻¹) (by simp [h]) (by simpa [Matrix.diagonal_apply] using e)
lemma tt_smul (c : ℂ) (A : Matrix ι ι M2) : TT C (c • A) = c ^ C.L • TT C A := by
  have h1 (x) : (c • A).map (C.site x) = c • A.map (C.site x) := by ext; /-> i✝ j✝ : ι  ⊢ (c • A).map (⇑(C.site x)) i✝ j✝ = (c • A.map ⇑(C.site x)) i✝ j✝ -/ simp
  have h (n) : ∀ x : ZMod C.L, mpo (c • A) n x = c ^ n • mpo A n x := by
    induction n with
    --> ⊢ ∀ (x : ZMod C.L), mpo (c • A) 0 x = c ^ 0 • mpo A 0 x
    | zero => simp [mpo]
    --> ih : ∀ (x : ZMod C.L), mpo (c • A) n x = c ^ n • mpo A n x
    --> ⊢ ∀ (x : ZMod C.L), mpo (c • A) (n + 1) x = c ^ (n + 1) • mpo A (n + 1) x
    | succ n ih => intro x; rw [mpo, mpo, ih, h1, smul_mul_smul, pow_succ']
  rw [TT, h, Matrix.trace_smul, TT]
lemma mpo_comm (A : Matrix ι ι M2) {a : C.A} (n) : ∀ x, (∀ i < n, Off (x + (i : ℕ)) a) →
    ∀ i j, Commute (mpo A n x i j) a := by
  induction n with
  --> ⊢ ∀ (x : ZMod C.L), (∀ i < 0, Off (x + ↑i) a) → ∀ (i j : ι), Commute (mpo A 0 x i j) a
  | zero => intro x _ i j; simp only [mpo, Matrix.one_apply]; /-> x : ZMod C.L;  a✝ : ∀ i < 0, Off (x + ↑i) a;  i j : ι  ⊢ Commute (if i = j then 1 else 0) a -/ split_ifs <;> simp
  | succ n ih =>
    --> ih : ∀ (x : ZMod C.L), (∀ i < n, Off (x + ↑i) a) → ∀ (i j : ι), Commute (mpo A n x i j) a
    --> ⊢ ∀ (x : ZMod C.L), (∀ i < n + 1, Off (x + ↑i) a) → ∀ (i j : ι), Commute (mpo A (n + 1) x i j) a
    intro x h i j
    --> x : ZMod C.L;  h : ∀ i < n + 1, Off (x + ↑i) a;  i j : ι
    rw [mpo, Matrix.mul_apply]
    --> ⊢ Commute (∑ j_1, A.map (⇑(C.site x)) i j_1 * mpo A n (x + 1) j_1 j) a
    exact Commute.sum_left _ _ _ fun k _ => Commute.mul_left (by simpa using h 0 (by omega) _)
      (ih _ (fun i hi => by convert h (i + 1) (by omega) using 1; push_cast; ring) _ _)
def kron (A B : Matrix ι ι M2) : Matrix (ι × ι) (ι × ι) M2 := .of fun i j => A i.1 j.1 * B i.2 j.2
lemma tt_mul (A B : Matrix ι ι M2) : TT C A * TT C B = TT C (kron A B) := by
  have h (n) (hn : n ≤ C.L) : ∀ (x : ZMod C.L) i j,
      mpo (kron A B) n x i j = mpo A n x i.1 j.1 * mpo B n x i.2 j.2 := by
    induction n with
    --> hn : 0 ≤ C.L
    --> ⊢ ∀ (x : ZMod C.L) (i j : ι × ι), mpo (kron A B) 0 x i j = mpo A 0 x i.1 j.1 * mpo B 0 x i.2 j.2
    | zero => intro x i j; simp only [mpo, Matrix.one_apply, Prod.ext_iff]; /-> x : ZMod C.L;  i j : ι × ι  ⊢ (if i.1 = j.1 ∧ i.2 = j.2 then 1 else 0) = (if i.1 = j.1 then 1 else 0) * if i.2 = j.2 then 1 else 0 -/ split_ifs <;> simp_all
    | succ n ih =>
      --> ih : n ≤ C.L → ∀ (x : ZMod C.L) (i j : ι × ι), mpo (kron A B) n x i j = mpo A n x i.1 j.1 * mpo B n x i.2 j.2
      --> hn : n + 1 ≤ C.L
      --> ⊢ ∀ (x : ZMod C.L) (i j : ι × ι), mpo (kron A B) (n + 1) x i j = mpo A (n + 1) x i.1 j.1 * mpo B (n + 1) x i.2 j.2
      intro x i j
      --> x : ZMod C.L;  i j : ι × ι
      simp only [mpo, Matrix.mul_apply, ih (by omega), Fintype.sum_prod_type, sum_mul_sum]
      --> ⊢ ∑ x_1, ∑ x_2, (kron A B).map (⇑(C.site x)) i (x_1, x_2) * (mpo A n (x + 1) x_1 j.1 * mpo B n (x + 1) x_2 j.2) = ∑ i_1, ∑ j_1, A.map (⇑(C.site x)) i.1 i_1 * mpo A n (x + 1) i_1 j.1 * (B.map (⇑(C.site x)) i.2 j_1 * mpo B n (x + 1) j_1 j.2)
      refine sum_congr rfl fun k _ => sum_congr rfl fun l _ => ?_
      --> k : ι;  x✝¹ : k ∈ univ;  l : ι;  x✝ : l ∈ univ
      --> ⊢ (kron A B).map (⇑(C.site x)) i (k, l) * (mpo A n (x + 1) k j.1 * mpo B n (x + 1) l j.2) = A.map (⇑(C.site x)) i.1 k * mpo A n (x + 1) k j.1 * (B.map (⇑(C.site x)) i.2 l * mpo B n (x + 1) l j.2)
      simp only [Matrix.map_apply, kron, Matrix.of_apply, map_mul]
      --> ⊢ (C.site x) (A i.1 k) * (C.site x) (B i.2 l) * … = (C.site x) (A i.1 k) * mpo A n (x + 1) k j.1 * ((C.site x) (B i.2 l) * mpo B n (x + 1) l j.2)
      refine (Commute.mul_mul_mul_comm (mpo_comm A n _ (fun i hi p => C.comm _ _ _ _ fun e => ?_) _ _) _ _).symm
      --> i : ℕ;  hi : i < n;  p : M2;  e : x + 1 + ↑i = x  ⊢ False
      exact nat_ne (C := C) (i := i + 1) (by omega) (by omega) (by push_cast; /-> ⊢ ↑i + 1 = 0 -/ linear_combination e)
  simp only [TT, Matrix.trace, Matrix.diag, h _ le_rfl, Fintype.sum_prod_type, sum_mul_sum]

def Par.chi : AddChar (ZMod P.m) ℂ := AddChar.zmodChar P.m P.prim.pow_eq_one
def Par.om : ℂ := P.q ^ 2
lemma Par.om0 : P.om ≠ 0 := pow_ne_zero 2 P.q0
lemma Par.om_pow : P.om ^ P.m = 1 := P.prim.pow_eq_one
lemma Par.chi_nat (k : ℕ) : P.chi k = P.om ^ k := AddChar.zmodChar_apply' _ _
lemma Par.chi_ne (k) : P.chi k ≠ 0 := (P.chi.val_isUnit k).ne_zero
lemma Par.chi_succ (k) : P.chi (k + 1) = P.chi k * P.om := by
  rw [AddChar.map_add_eq_mul]; congr 1; /-> ⊢ P.chi 1 = P.om -/ simpa using P.chi_nat 1

/-- The cyclic quantum dilogarithm. -/
lemma dilog {f p p' : ℂ} (h : f ^ P.m * (1 - p' ^ P.m) = 1 - p ^ P.m) (hp : 1 - p ^ P.m ≠ 0) :
    ∃ W : ZMod P.m → ℂ, (∀ k, W k ≠ 0) ∧ ∀ k, W (k + 1) * (1 - p * P.chi k) = f * (1 - p' * P.chi k) * W k := by
  have pr (p : ℂ) : ∏ i ∈ range P.m, (1 - p * P.chi i) = 1 - p ^ P.m := by
    simpa [Polynomial.eval_prod, P.chi_nat, Par.om, mul_comm] using
      congrArg (Polynomial.eval 1) (X_pow_sub_C_eq_prod P.prim (NeZero.pos _) (α := p) rfl).symm
  let r (k : ZMod P.m) := f * (1 - p' * P.chi k) / (1 - p * P.chi k)
  have h1 : ∏ i ∈ range P.m, r i = 1 := by
    simp only [r, prod_div_distrib, prod_mul_distrib, pr, prod_const, card_range, h, div_self hp]
  have per : Function.Periodic (fun n : ℕ => ∏ i ∈ range n, r i) P.m := fun n => by
    --> n : ℕ  ⊢ (fun n => ∏ i ∈ range n, r ↑i) (n + P.m) = (fun n => ∏ i ∈ range n, r ↑i) n
    simp only [add_comm n, prod_range_add, h1]; /-> ⊢ 1 * ∏ x ∈ range n, r ↑(P.m + x) = ∏ x ∈ range n, r ↑x -/ simp
  refine ⟨fun k => ∏ i ∈ range k.val, r i, fun k => prod_ne_zero_iff.2 fun i hi =>
    prod_ne_zero_iff.1 (h1.trans_ne one_ne_zero) i (mem_range.2 ((mem_range.1 hi).trans k.val_lt)), fun k => ?_⟩
  --> k : ZMod P.m
  --> ⊢ (fun k => ∏ i ∈ range k.val, r ↑i) (k + 1) * (1 - p * P.chi k) = f * (1 - p' * P.chi k) * (fun k => ∏ i ∈ range k.val, r ↑i) k
  have e : (k + 1).val = (k.val + 1) % P.m := by rw [← ZMod.val_natCast]; /-> ⊢ (k + 1).val = (↑(k.val + 1)).val -/ simp
  have n0 := prod_ne_zero_iff.1 ((pr p).trans_ne hp) k.val (mem_range.2 k.val_lt)
  --> n0 : 1 - p * P.chi ↑k.val ≠ 0
  have := per.map_mod_nat (k.val + 1)
  --> this : ∏ i ∈ range ((k.val + 1) % P.m), r ↑i = ∏ i ∈ range (k.val + 1), r ↑i
  rw [ZMod.natCast_zmod_val] at n0
  --> n0 : 1 - p * P.chi k ≠ 0
  beta_reduce at this ⊢
  --> ⊢ (∏ i ∈ range (k + 1).val, r ↑i) * (1 - p * P.chi k) = f * (1 - p' * P.chi k) * ∏ i ∈ range k.val, r ↑i
  rw [e, this, prod_range_succ, ZMod.natCast_zmod_val, mul_assoc, div_mul_cancel₀ _ n0, mul_comm]

def Par.GG (a b x y c : ℂ) : Matrix (ZMod P.m) (ZMod P.m) M2 := .of fun k l =>
  (if l = k then !![1 + c * P.chi k, 0; 0, a * b * (1 + c * x * y * P.chi k)] else 0) +
  (if l = k + 1 then (b * (1 - c * y * P.chi k)) • sp else 0) +
  (if l = k - 1 then (a * (1 - c * x * P.chi k)) • sm else 0)
def PP (a b X : ℂ) : M2 := !![1, b * X; a / X, a * b]
def Par.GF (a b x y c : ℂ) : Matrix (ZMod P.m) (ZMod P.m) M2 := .of fun l k =>
  (if l = k then PP a b (P.chi k) else 0) + (if l = k + 1 then c • PP (-a * x) (-b * y) (P.chi k) else 0)

lemma fourier (a b x y c : ℂ) : TT C (P.GG a b x y c) = TT C (P.GF a b x y c) := by
  refine tt_conj (.of fun k j => P.chi (k * j)) (.of fun j k => P.chi (-k * j) / P.m) ?_ fun k j => ?_
  --> ⊢ ((Matrix.of fun k j => P.chi (k * j)) * Matrix.of fun j k => P.chi (-k * j) / ↑P.m) = 1
  · ext k l
    --> k l : ZMod P.m
    --> ⊢ ((Matrix.of fun k j => P.chi (k * j)) * Matrix.of fun j k => P.chi (-k * j) / ↑P.m) k l = 1 k l
    have := AddChar.sum_mulShift (ψ := P.chi) (k - l) (AddChar.zmodChar_primitive_of_primitive_root _ P.prim)
    --> this : ∑ x, P.chi (x * (k - l)) = ↑(if k - l = 0 then Fintype.card (ZMod P.m) else 0)
    simp only [Matrix.mul_apply, Matrix.of_apply, ← mul_div_assoc, ← AddChar.map_add_eq_mul, ← sum_div,
      show ∀ j, k * j + -l * j = j * (k - l) from fun _ => by ring, this, sub_eq_zero, Matrix.one_apply]
    --> ⊢ ↑(if k = l then Fintype.card (ZMod P.m) else 0) / ↑P.m = if k = l then 1 else 0
    split_ifs <;> simp [NeZero.ne]
  --> k j : ZMod P.m
  --> ⊢ ∑ k_1, Matrix.of (fun k j => P.chi (k * j)) k_1 j • P.GG a b x y c k k_1 = ∑ k_1, Matrix.of (fun k j => P.chi (k * j)) k k_1 • P.GF a b x y c k_1 j
  · simp only [Par.GG, Par.GF, Matrix.of_apply, smul_add, sum_add_distrib, smul_ite, smul_zero,
      sum_ite_eq', mem_univ, if_true, add_mul k, sub_mul k, mul_add k, one_mul, mul_one,
      AddChar.map_add_eq_mul, AddChar.map_sub_eq_div, PP]
    --> ⊢ P.chi (k * j) • !![1 + c * P.chi k, 0; 0, a * b * (1 + c * x * y * P.chi k)] + (P.chi (k * j) * P.chi j) • (b * (1 - c * y * P.chi k)) • sp + (P.chi (k * j) / P.chi j) • (a * (1 - c * x * P.chi k)) • sm = P.chi (k * j) • !![1, b * P.chi j; a / P.chi j, a * b] + (P.chi (k * j) * P.chi k) • c • !![1, -b * y * P.chi j; -a * x / P.chi j, -a * x * (-b * y)]
    mat2

lemma ite_gauge {p : Prop} [Decidable p] {a b : ℂ} {u v : M2} (h : p → a • u = b • v) :
    a • (if p then u else 0) = b • (if p then v else 0) := by split_ifs with e <;> simp [h, e]

lemma swap1 {a b x y c : ℂ} (h x' : ℂ) (hx : y = P.om * x')
    (h1 : h ^ P.m * (1 - (c * x) ^ P.m) = 1 - (c * y) ^ P.m) (h2 : 1 - (c * y) ^ P.m ≠ 0) :
    TT C (P.GG a b x y c) = TT C (P.GG (a / h) (b * h) x' (P.om * x) c) := by
  obtain ⟨W, W0, hW⟩ := dilog P (f := h) (p' := c * x * P.om) (by rwa [mul_pow, P.om_pow, mul_one]) h2
  --> W : ZMod P.m → ℂ;  W0 : ∀ (k : ZMod P.m), W k ≠ 0
  --> hW : ∀ (k : ZMod P.m), W (k + 1) * (1 - c * y * P.chi k) = h * (1 - c * x * P.om * P.chi k) * W k
  have h0 : h ≠ 0 := by rintro rfl; /-> h1 : 0 ^ P.m * (1 - (c * x) ^ P.m) = 1 - (c * y) ^ P.m;  hW : ∀ (k : ZMod P.m), W (k + 1) * (1 - c * y * P.chi k) = 0 * (1 - c * x * P.om * P.chi k) * W k  ⊢ False -/ exact h2 (by simp [← h1, NeZero.ne])
  have := P.om0
  --> this : P.om ≠ 0
  subst hx
  --> h1 : h ^ P.m * (1 - (c * x) ^ P.m) = 1 - (c * (P.om * x')) ^ P.m
  --> h2 : 1 - (c * (P.om * x')) ^ P.m ≠ 0
  --> hW : ∀ (k : ZMod P.m), W (k + 1) * (1 - c * (P.om * x') * P.chi k) = h * (1 - c * x * P.om * P.chi k) * W k
  --> ⊢ TT C (P.GG a b x (P.om * x') c) = TT C (P.GG (a / h) (b * h) x' (P.om * x) c)
  refine tt_gauge W W0 fun k l => ?_
  --> k l : ZMod P.m  ⊢ W l • P.GG a b x (P.om * x') c k l = W k • P.GG (a / h) (b * h) x' (P.om * x) c k l
  simp only [Par.GG, Matrix.of_apply, smul_add]
  refine congrArg₂ _ (congrArg₂ _ ?_ ?_) ?_ <;> apply ite_gauge
  --> ⊢ l = k → W l • !![1 + c * P.chi k, 0; 0, a * b * (1 + c * x * (P.om * x') * P.chi k)] = W k • !![1 + c * P.chi k, 0; 0, a / h * (b * h) * (1 + c * x' * (P.om * x) * P.chi k)]
  · rintro rfl; congr 5; /-> ⊢ ![a * b * (1 + c * x * (P.om * x') * P.chi l)] = ![a / h * (b * h) * (1 + c * x' * (P.om * x) * P.chi l)] -/ field_simp
  --> ⊢ l = k + 1 → W l • (b * (1 - c * (P.om * x') * P.chi k)) • sp = W k • (b * h * (1 - c * (P.om * x) * P.chi k)) • sp
  · rintro rfl; simp only [smul_smul]; congr 1; /-> ⊢ W (k + 1) * (b * (1 - c * (P.om * x') * P.chi k)) = W k * (b * h * (1 - c * (P.om * x) * P.chi k)) -/ linear_combination b * hW k
  --> ⊢ l = k - 1 → W l • (a * (1 - c * x * P.chi k)) • sm = W k • (a / h * (1 - c * x' * P.chi k)) • sm
  · intro e; obtain rfl : k = l + 1 := by simp [e]
    --> ⊢ W l • (a * (1 - c * x * P.chi (l + 1))) • sm = W (l + 1) • (a / h * (1 - c * x' * P.chi (l + 1))) • sm
    simp only [smul_smul, P.chi_succ]; congr 1; field_simp; /-> ⊢ W l * a * (1 - c * x * P.chi l * P.om) * h = a * W (l + 1) * (1 - c * P.chi l * P.om * x') -/ linear_combination -a * hW l

lemma swap2 {a b x y c a' b' x' y' c' : ℂ} (f b2 a2 x2 : ℂ) (hb : b2 * a2 = b * a') (hx : y = P.om * x2)
    (h1 : f ^ P.m * (1 - (b * a' * x') ^ P.m) = 1 - (b * a' * y) ^ P.m) (h2 : 1 - (b * a' * y) ^ P.m ≠ 0) :
    TT C (P.GG a b x y c) * TT C (P.GG a' b' x' y' c') =
      TT C (P.GG a b2 x (P.om * x') (c * f)) * TT C (P.GG a2 b' x2 y' (c' / f)) := by
  obtain ⟨W, W0, hW⟩ := dilog P (f := f) (p' := b * a' * x' * P.om) (by rwa [mul_pow, P.om_pow, mul_one]) h2
  --> W : ZMod P.m → ℂ;  W0 : ∀ (k : ZMod P.m), W k ≠ 0
  --> hW : ∀ (k : ZMod P.m), W (k + 1) * (1 - b * a' * y * P.chi k) = f * (1 - b * a' * x' * P.om * P.chi k) * W k
  have h0 : f ≠ 0 := by rintro rfl; /-> h1 : 0 ^ P.m * (1 - (b * a' * x') ^ P.m) = 1 - (b * a' * y) ^ P.m;  hW : ∀ (k : ZMod P.m), W (k + 1) * (1 - b * a' * y * P.chi k) = 0 * (1 - b * a' * x' * P.om * P.chi k) * W k  ⊢ False -/ exact h2 (by simp [← h1, NeZero.ne])
  subst hx
  --> h1 : f ^ P.m * (1 - (b * a' * x') ^ P.m) = 1 - (b * a' * (P.om * x2)) ^ P.m
  --> h2 : 1 - (b * a' * (P.om * x2)) ^ P.m ≠ 0
  --> hW : ∀ (k : ZMod P.m), W (k + 1) * (1 - b * a' * (P.om * x2) * P.chi k) = …
  --> ⊢ TT C (P.GG a b x (P.om * x2) c) * TT C (P.GG a' b' x' y' c') = …
  have pp (a b a' b' j i) : PP a b (P.chi j) * PP a' b' (P.chi i) = (1 + b * a' * P.chi (j - i)) •
      !![1, b' * P.chi i; a / P.chi j, a * b' * P.chi i / P.chi j] := by
    have := P.chi_ne j
    --> this : P.chi j ≠ 0
    have := P.chi_ne i
    --> this : P.chi i ≠ 0
    rw [AddChar.map_sub_eq_div]
    --> ⊢ … = (1 + b * a' * (P.chi j / P.chi i)) • …
    ext u v; /-> u v : Fin 2  ⊢ (PP a b (P.chi j) * PP a' b' (P.chi i)) u v = ((1 + b * a' * (P.chi j / P.chi i)) • …) u v -/ fin_cases u <;> fin_cases v <;> simp [PP] <;> field_simp
  simp only [fourier, tt_mul]
  --> ⊢ TT C (kron (P.GF a b x (P.om * x2) c) (P.GF a' b' x' y' c')) = TT C (kron (P.GF a b2 x (P.om * x') (c * f)) (P.GF a2 b' x2 y' (c' / f)))
  refine (tt_gauge (fun k => W (k.1 - k.2)) (fun _ => W0 _) ?_).symm
  --> ⊢ ∀ (i j : ZMod P.m × ZMod P.m), W (j.1 - j.2) • kron (P.GF a b2 x (P.om * x') (c * f)) (P.GF a2 b' x2 y' (c' / f)) i j = W (i.1 - i.2) • kron (P.GF a b x (P.om * x2) c) (P.GF a' b' x' y' c') i j
  rintro ⟨j', i'⟩ ⟨j, i⟩
  --> j' i' j i : ZMod P.m
  --> ⊢ W ((j, i).1 - (j, i).2) • kron (P.GF a b2 x (P.om * x') (c * f)) (P.GF a2 b' x2 y' (c' / f)) (j', i') (j, i) = W ((j', i').1 - (j', i').2) • kron (P.GF a b x (P.om * x2) c) (P.GF a' b' x' y' c') (j', i') (j, i)
  simp only [kron, Par.GF, Matrix.of_apply, smul_add, Matrix.add_mul, Matrix.mul_add, ite_zero_mul_ite_zero]
  refine congrArg₂ _ (congrArg₂ _ ?_ ?_) (congrArg₂ _ ?_ ?_) <;> apply ite_gauge <;> rintro ⟨e1, e2⟩ <;>
    simp only [e1, e2, Matrix.smul_mul, Matrix.mul_smul, pp, smul_smul] <;> congr 1
  --> e1 : j' = j;  e2 : i' = i
  --> ⊢ W (j - i) * (1 + b2 * a2 * P.chi (j - i)) = W (j - i) * (1 + b * a' * P.chi (j - i))
  · rw [hb]
  --> e1 : j' = j + 1;  e2 : i' = i
  --> ⊢ W (j - i) * (c * f * (1 + -b2 * (P.om * x') * a2 * P.chi (j - i))) = W (j + 1 - i) * (c * (1 + -b * (P.om * x2) * a' * P.chi (j - i)))
  · rw [add_sub_right_comm]
    --> ⊢ … = W (j - i + 1) * …
    linear_combination -c * hW (j - i) - (W (j - i) * c * f * P.om * x' * P.chi (j - i)) * hb
  --> e1 : j' = j;  e2 : i' = i + 1
  --> ⊢ W (j - i) * (c' / f * (1 + b2 * (-a2 * x2) * P.chi (j - i))) = W (j - (i + 1)) * (c' * (1 + b * (-a' * x') * P.chi (j - i)))
  · rw [show j - i = j - (i + 1) + 1 by ring, P.chi_succ]
    --> ⊢ W (j - (i + 1) + 1) * (c' / f * (1 + b2 * (-a2 * x2) * (P.chi (j - (i + 1)) * P.om))) = W (j - (i + 1)) * (c' * (1 + b * (-a' * x') * (P.chi (j - (i + 1)) * P.om)))
    generalize j - (i + 1) = k
    --> k : ZMod P.m
    --> ⊢ W (k + 1) * (c' / f * (1 + b2 * (-a2 * x2) * (P.chi k * P.om))) = W k * (c' * (1 + b * (-a' * x') * (P.chi k * P.om)))
    field_simp
    --> ⊢ W (k + 1) * c' * (1 + -(b2 * a2 * x2 * P.chi k * P.om)) = c' * f * W k * (1 + -(P.chi k * P.om * b * a' * x'))
    linear_combination c' * hW k - (W (k + 1) * c' * x2 * P.om * P.chi k) * hb
  --> e1 : j' = j + 1;  e2 : i' = i + 1
  --> ⊢ W (j - i) * (c' / f * (c * f * (1 + -b2 * (P.om * x') * (-a2 * x2) * P.chi (j - i)))) = W (j + 1 - (i + 1)) * (c' * (c * (1 + -b * (P.om * x2) * (-a' * x') * P.chi (j - i))))
  · rw [add_sub_add_right_eq_sub]
    --> ⊢ … = W (j - i) * …
    field_simp
    --> ⊢ W (j - i) * c' * c * (1 + b2 * P.om * x' * a2 * x2 * P.chi (j - i)) = W (j - i) * c' * c * (1 + P.om * x' * x2 * P.chi (j - i) * b * a')
    linear_combination (W (j - i) * c * c' * P.om * x' * x2 * P.chi (j - i)) * hb

def Par.TR (C : Chain) (r s b : ℂ) : C.A := TT C (P.GG (r / b) b r⁻¹ r⁻¹ (s * r))
def e1 (R Q w S : ℂ) := Q - R + (S - 1) * (w - R)
def e2 (R Q w S : ℂ) := w * (Q - R) + (S - 1) * Q * (w - R)
def e3 (R Q w S T : ℂ) := w * (Q - R) ^ 2 * S + (S - 1) * (T - 1) * R * (w - Q) ^ 2

/-- The conditions under which two transfer matrices can be exchanged. -/
structure Exch (R Q w S T F H H' : ℂ) : Prop where
  wR : w ≠ R
  wQ : w ≠ Q
  F0 : F ≠ 0
  H0 : H ≠ 0
  H0' : H' ≠ 0
  eF : F = e3 Q R w T S / e3 R Q w S T
  eH : H = e2 Q R w T / (w * e1 Q R w T)
  eH' : H' = w * e1 R Q w S / e2 R Q w S

lemma exchange {r r' s s' b b' φ h h' : ℂ} (r0 : r ≠ 0) (r0' : r' ≠ 0) (b0 : b ≠ 0) (b0' : b' ≠ 0)
    (E : Exch (r ^ P.m) (r' ^ P.m) ((b * r' / b') ^ P.m) (s ^ P.m) (s' ^ P.m) (φ ^ P.m) (h ^ P.m) (h' ^ P.m)) :
    P.TR C r s b * P.TR C r' s' b' = P.TR C r' (s * φ) (b' * h') * P.TR C r (s' / φ) (b * h) := by
  have m0 := NeZero.ne P.m
  --> m0 : P.m ≠ 0
  have o0 := P.om0
  --> o0 : P.om ≠ 0
  obtain ⟨W, rfl⟩ : ∃ W, b = W * b' / r' := ⟨b * r' / b', by field_simp⟩
  --> ⊢ P.TR C r s (W * b' / r') * P.TR C r' s' b' = P.TR C r' (s * φ) (b' * h') * P.TR C r (s' / φ) (W * b' / r' * h)
  have W0 : W ≠ 0 := by rintro rfl; /-> b0 : 0 * b' / r' ≠ 0;  E : Exch (r ^ P.m) (r' ^ P.m) ((0 * b' / r' * r' / b') ^ P.m) (s ^ P.m) (s' ^ P.m) (φ ^ P.m) (h ^ P.m) (h' ^ P.m)  ⊢ False -/ simp at b0
  rw [show W * b' / r' * r' / b' = W by field_simp] at E
  --> E : Exch (r ^ P.m) (r' ^ P.m) (W ^ P.m) (s ^ P.m) (s' ^ P.m) (φ ^ P.m) (h ^ P.m) (h' ^ P.m)
  obtain ⟨wR, wQ, F0, H0, H0', eF, eH, eH'⟩ := E
  --> wR : W ^ P.m ≠ r ^ P.m;  wQ : W ^ P.m ≠ r' ^ P.m;  F0 : φ ^ P.m ≠ 0;  H0 : h ^ P.m ≠ 0
  --> H0' : h' ^ P.m ≠ 0
  --> eF : φ ^ P.m = e3 (r' ^ P.m) (r ^ P.m) (W ^ P.m) (s' ^ P.m) (s ^ P.m) / e3 (r ^ P.m) (r' ^ P.m) (W ^ P.m) (s ^ P.m) (s' ^ P.m)
  --> eH : h ^ P.m = e2 (r' ^ P.m) (r ^ P.m) (W ^ P.m) (s' ^ P.m) / (W ^ P.m * e1 (r' ^ P.m) (r ^ P.m) (W ^ P.m) (s' ^ P.m))
  --> eH' : h' ^ P.m = W ^ P.m * e1 (r ^ P.m) (r' ^ P.m) (W ^ P.m) (s ^ P.m) / e2 (r ^ P.m) (r' ^ P.m) (W ^ P.m) (s ^ P.m)
  have φ0 := (pow_ne_zero_iff m0).1 F0
  --> φ0 : φ ≠ 0
  have h0 := (pow_ne_zero_iff m0).1 H0
  --> h0 : h ≠ 0
  have h0' := (pow_ne_zero_iff m0).1 H0'
  --> h0' : h' ≠ 0
  have R0 := pow_ne_zero P.m r0
  --> R0 : r ^ P.m ≠ 0
  have Q0 := pow_ne_zero P.m r0'
  --> Q0 : r' ^ P.m ≠ 0
  have B0 := pow_ne_zero P.m b0'
  --> B0 : b' ^ P.m ≠ 0
  have wR := sub_ne_zero.2 wR.symm
  --> wR : r ^ P.m - W ^ P.m ≠ 0
  have wQ := sub_ne_zero.2 wQ.symm
  --> wQ : r' ^ P.m - W ^ P.m ≠ 0
  simp only [eF, eH, eH', div_ne_zero_iff, mul_ne_zero_iff] at F0 H0 H0'
  --> F0 : e3 (r' ^ P.m) (r ^ P.m) (W ^ P.m) (s' ^ P.m) (s ^ P.m) ≠ 0 ∧ e3 (r ^ P.m) (r' ^ P.m) (W ^ P.m) (s ^ P.m) (s' ^ P.m) ≠ 0
  --> H0 : e2 (r' ^ P.m) (r ^ P.m) (W ^ P.m) (s' ^ P.m) ≠ 0 ∧ W ^ P.m ≠ 0 ∧ e1 (r' ^ P.m) (r ^ P.m) (W ^ P.m) (s' ^ P.m) ≠ 0
  --> H0' : (W ^ P.m ≠ 0 ∧ e1 (r ^ P.m) (r' ^ P.m) (W ^ P.m) (s ^ P.m) ≠ 0) ∧ e2 (r ^ P.m) (r' ^ P.m) (W ^ P.m) (s ^ P.m) ≠ 0
  obtain ⟨n1, n2⟩ := F0
  --> n1 : e3 (r' ^ P.m) (r ^ P.m) (W ^ P.m) (s' ^ P.m) (s ^ P.m) ≠ 0
  --> n2 : e3 (r ^ P.m) (r' ^ P.m) (W ^ P.m) (s ^ P.m) (s' ^ P.m) ≠ 0
  obtain ⟨n3, w0, n4⟩ := H0
  --> n3 : e2 (r' ^ P.m) (r ^ P.m) (W ^ P.m) (s' ^ P.m) ≠ 0;  w0 : W ^ P.m ≠ 0
  --> n4 : e1 (r' ^ P.m) (r ^ P.m) (W ^ P.m) (s' ^ P.m) ≠ 0
  obtain ⟨⟨-, n5⟩, n6⟩ := H0'
  --> n6 : e2 (r ^ P.m) (r' ^ P.m) (W ^ P.m) (s ^ P.m) ≠ 0
  --> n5 : e1 (r ^ P.m) (r' ^ P.m) (W ^ P.m) (s ^ P.m) ≠ 0
  obtain ⟨f, hf⟩ := IsAlgClosed.exists_pow_nat_eq
    (r' ^ P.m * (r ^ P.m - W ^ P.m) / (r ^ P.m * (r' ^ P.m - W ^ P.m))) (NeZero.pos P.m)
  --> f : ℂ;  hf : f ^ P.m = r' ^ P.m * (r ^ P.m - W ^ P.m) / (r ^ P.m * (r' ^ P.m - W ^ P.m))
  have f0 : f ≠ 0 := (pow_ne_zero_iff m0).1 (hf ▸ div_ne_zero (mul_ne_zero Q0 wR) (mul_ne_zero R0 wQ))
  obtain ⟨R, hR⟩ : ∃ R, r ^ P.m = R := ⟨_, rfl⟩
  obtain ⟨Q, hQ⟩ : ∃ R, r' ^ P.m = R := ⟨_, rfl⟩
  obtain ⟨w, hw⟩ : ∃ R, W ^ P.m = R := ⟨_, rfl⟩
  obtain ⟨S, hS⟩ : ∃ R, s ^ P.m = R := ⟨_, rfl⟩
  obtain ⟨T, hT⟩ : ∃ R, s' ^ P.m = R := ⟨_, rfl⟩
  simp only [hR, hQ, hw, hS, hT] at eF eH eH' R0 Q0 wR wQ n1 n2 n3 n4 n5 n6 w0 hf
  --> eF : φ ^ P.m = e3 Q R w T S / e3 R Q w S T;  eH : h ^ P.m = e2 Q R w T / (w * e1 Q R w T)
  --> eH' : h' ^ P.m = w * e1 R Q w S / e2 R Q w S;  R0 : R ≠ 0;  Q0 : Q ≠ 0;  wR : R - w ≠ 0
  --> wQ : Q - w ≠ 0;  n1 : e3 Q R w T S ≠ 0;  n2 : e3 R Q w S T ≠ 0;  n3 : e2 Q R w T ≠ 0
  --> n4 : e1 Q R w T ≠ 0;  n5 : e1 R Q w S ≠ 0;  n6 : e2 R Q w S ≠ 0;  w0 : w ≠ 0
  --> hf : f ^ P.m = Q * (R - w) / (R * (Q - w))
  have k1 : 1 - (W * b' / r' * (r' / b') * r⁻¹) ^ P.m = (R - w) / R := by
    simp only [mul_pow, div_pow, inv_pow, hR, hQ, hw]; /-> ⊢ 1 - w * b' ^ P.m / Q * (Q / b' ^ P.m) * R⁻¹ = (R - w) / R -/ field_simp
  have k2 : 1 - (s * r * f * (P.om * r'⁻¹)) ^ P.m = e1 R Q w S / (Q - w) := by
    simp only [mul_pow, inv_pow, hR, hQ, hS, hf, P.om_pow, e1]; field_simp; /-> ⊢ Q - w - S * (R - w) = Q - R + (S - 1) * (w - R) -/ ring
  have k3 : 1 - (s' * r' / f * r'⁻¹) ^ P.m = e2 Q R w T / Q / (R - w) := by
    simp only [mul_pow, div_pow, inv_pow, hR, hQ, hT, hf, e2]; field_simp; /-> ⊢ Q * (R - w) - T * R * (Q - w) = w * (R - Q) + R * (T - 1) * (w - Q) -/ ring
  have k4 : 1 - (W * b' / r' * (r * h' / W) * (r' / b' / (W * h / r')) * (P.om * r⁻¹)) ^ P.m =
      (Q - w) * e3 Q R w T S / e2 R Q w S / e2 Q R w T := by
    simp only [mul_pow, div_pow, inv_pow, hR, hQ, hw, eH, eH', P.om_pow]; field_simp
    --> ⊢ e2 R Q w S * e2 Q R w T - w * Q * e1 R Q w S * e1 Q R w T = (Q - w) * e3 Q R w T S
    simp only [e1, e2, e3]; /-> ⊢ (w * (Q - R) + (S - 1) * Q * (w - R)) * (w * (R - Q) + (T - 1) * R * (w - Q)) - w * Q * (Q - R + (S - 1) * (w - R)) * (R - Q + (T - 1) * (w - Q)) = (Q - w) * (w * (R - Q) ^ 2 * T + (T - 1) * (S - 1) * Q * (w - R) ^ 2) -/ ring
  unfold Par.TR
  --> ⊢ TT C (P.GG (r / (W * b' / r')) (W * b' / r') r⁻¹ r⁻¹ (s * r)) * TT C (P.GG (r' / b') b' r'⁻¹ r'⁻¹ (s' * r')) = TT C (P.GG (r' / (b' * h')) (b' * h') r'⁻¹ r'⁻¹ (s * φ * r')) * TT C (P.GG (r / (W * b' / r' * h)) (W * b' / r' * h) r⁻¹ r⁻¹ (s' / φ * r))
  rw [swap2 P f (W * b' / r') (r' / b') (r⁻¹ / P.om) rfl (by field_simp) _ (k1.trans_ne (div_ne_zero wR R0)),
    swap1 P (r * h' / W) r'⁻¹ rfl _ (k2.trans_ne (div_ne_zero n5 wQ)),
    swap1 P (W * h / r') (r'⁻¹ / P.om) (by field_simp) _ (k3.trans_ne (div_ne_zero (div_ne_zero n3 Q0) wR)),
    swap2 P (φ * r' / (r * f)) (b' * h') (r / (W * b' / r' * h)) r⁻¹ (by field_simp) rfl _
      (k4.trans_ne (div_ne_zero (div_ne_zero (mul_ne_zero wQ n1) n6) n3))]
  --> ⊢ TT C (P.GG (r / (W * b' / r') / (r * h' / W)) (b' * h') r'⁻¹ (P.om * (r'⁻¹ / P.om)) (s * r * f * (φ * r' / (r * f)))) * TT C (P.GG (r / (W * b' / r' * h)) (b' * (W * h / r')) r⁻¹ (P.om * (r⁻¹ / P.om)) (s' * r' / f / (φ * r' / (r * f)))) = …
  · congr 3 <;> field_simp
  --> ⊢ (φ * r' / (r * f)) ^ P.m * (1 - (W * b' / r' * (r * h' / W) * (r' / b' / (W * h / r')) * (r'⁻¹ / P.om)) ^ P.m) = 1 - (W * b' / r' * (r * h' / W) * (r' / b' / (W * h / r')) * (P.om * r⁻¹)) ^ P.m
  · rw [k4]
    --> ⊢ … = (Q - w) * e3 Q R w T S / e2 R Q w S / e2 Q R w T
    simp only [mul_pow, div_pow, inv_pow, hR, hQ, hw, eH, eH', eF, hf, P.om_pow]; field_simp
    --> ⊢ e2 R Q w S * e2 Q R w T - R * w * e1 R Q w S * e1 Q R w T = e3 R Q w S T * (R - w)
    simp only [e1, e2, e3]; /-> ⊢ (w * (Q - R) + (S - 1) * Q * (w - R)) * (w * (R - Q) + (T - 1) * R * (w - Q)) - R * w * (Q - R + (S - 1) * (w - R)) * (R - Q + (T - 1) * (w - Q)) = (w * (Q - R) ^ 2 * S + (S - 1) * (T - 1) * R * (w - Q) ^ 2) * (R - w) -/ ring
  --> ⊢ (W * h / r') ^ P.m * (1 - (s' * r' / f * (r⁻¹ / P.om)) ^ P.m) = 1 - (s' * r' / f * r'⁻¹) ^ P.m
  · rw [k3]
    --> ⊢ (W * h / r') ^ P.m * (1 - (s' * r' / f * (r⁻¹ / P.om)) ^ P.m) = e2 Q R w T / Q / (R - w)
    simp only [mul_pow, div_pow, inv_pow, hR, hQ, hw, eH, hT, hf, P.om_pow]; field_simp
    --> ⊢ R - w - T * (Q - w) = e1 Q R w T
    simp only [e1, e2, e3]; /-> ⊢ R - w - T * (Q - w) = R - Q + (T - 1) * (w - Q) -/ ring
  --> ⊢ (r * h' / W) ^ P.m * (1 - (s * r * f * r⁻¹) ^ P.m) = 1 - (s * r * f * (P.om * r'⁻¹)) ^ P.m
  · rw [k2]
    --> ⊢ (r * h' / W) ^ P.m * (1 - (s * r * f * r⁻¹) ^ P.m) = e1 R Q w S / (Q - w)
    simp only [mul_pow, div_pow, inv_pow, hR, hQ, hw, eH', hS, hf, P.om_pow]; field_simp
    --> ⊢ R * (Q - w) - S * Q * (R - w) = e2 R Q w S
    simp only [e1, e2, e3]; /-> ⊢ R * (Q - w) - S * Q * (R - w) = w * (Q - R) + (S - 1) * Q * (w - R) -/ ring
  --> ⊢ f ^ P.m * (1 - (W * b' / r' * (r' / b') * r'⁻¹) ^ P.m) = 1 - (W * b' / r' * (r' / b') * r⁻¹) ^ P.m
  · rw [k1]
    --> ⊢ f ^ P.m * (1 - (W * b' / r' * (r' / b') * r'⁻¹) ^ P.m) = (R - w) / R
    simp only [mul_pow, div_pow, inv_pow, hR, hQ, hw, hf]; /-> ⊢ Q * (R - w) / (R * (Q - w)) * (1 - w * b' ^ P.m / Q * (Q / b' ^ P.m) * Q⁻¹) = (R - w) / R -/ field_simp

lemma exists_root {g : ℂ → ℂ} (hg : DifferentiableAt ℂ g 0) (h0 : g 0 = 1) :
    ∃ h : ℂ → ℂ, DifferentiableAt ℂ h 0 ∧ h 0 = 1 ∧ (∀ t, h t ^ P.m = g t) ∧ ∀ᶠ t in 𝓝 0, h t ≠ 0 := by
  have d : DifferentiableAt ℂ (fun t => g t ^ (P.m : ℂ)⁻¹) 0 := hg.cpow_const (by simp [h0])
  exact ⟨_, d, by simp [h0], fun t => Complex.cpow_nat_inv_pow _ (NeZero.ne _),
    d.continuousAt.eventually_ne (by simp [h0])⟩

/-- The first-order expansion of a transfer matrix. -/
structure Jet (T : ℂ → ℂ → C.A) (A Z E F : C.A) (N : ℂ × ℂ → C.A) : Prop where
  eq : ∀ s b, b ≠ 0 → T s b = A + (s - 1) • N (s, b)
  diff : ∀ b ≠ 0, DifferentiableAt ℂ N (1, b)
  one : ∀ b ≠ 0, N (1, b) = Z + b ^ P.m • E + (b ^ P.m)⁻¹ • F

lemma Jet.deriv {P : Par} {T A Z E F N} (J : Jet P (C := C) T A Z E F N) {b : ℂ} (b0 : b ≠ 0)
    {k h : ℂ → ℂ} (hk : DifferentiableAt ℂ k 0) (hh : DifferentiableAt ℂ h 0) (h0 : h 0 = 1) :
    HasDerivAt (fun t => (1 + t * k t) • N (1 + t * (1 + t * k t), b * h t) - N (1 + t, b))
      (k 0 • N (1, b) + deriv (fun t => h t ^ P.m) 0 • (b ^ P.m • E - (b ^ P.m)⁻¹ • F)) 0 := by
  have d1 : HasDerivAt (fun t => 1 + t * k t) (k 0) 0 := by
    simpa using ((hasDerivAt_id' (0 : ℂ)).fun_mul hk.hasDerivAt).const_add 1
  have d2 : HasDerivAt (fun t => 1 + t * (1 + t * k t)) 1 0 := by
    simpa using ((hasDerivAt_id' (0 : ℂ)).fun_mul d1).const_add 1
  have D := (J.diff b b0).hasFDerivAt
  --> D : HasFDerivAt N (fderiv ℂ N (1, b)) (1, b)
  have d3 := hh.hasDerivAt.const_mul b
  --> d3 : HasDerivAt (fun y => b * h y) (b * _root_.deriv h 0) 0
  have a1 := D.comp_hasDerivAt_of_eq 0 (d2.prodMk d3) (by simp [h0])
  --> a1 : HasDerivAt (N ∘ fun x => (1 + x * (1 + x * k x), b * h x)) ((fderiv ℂ N (1, b)) (1, b * _root_.deriv h 0)) 0
  have a2 := D.comp_hasDerivAt_of_eq 0 (((hasDerivAt_id' (0 : ℂ)).const_add 1).prodMk (hasDerivAt_const 0 b)) (by simp)
  --> a2 : HasDerivAt (N ∘ fun x => (1 + x, b)) ((fderiv ℂ N (1, b)) (1, 0)) 0
  have a3 := D.comp_hasDerivAt_of_eq 0 ((hasDerivAt_const (0 : ℂ) (1 : ℂ)).prodMk d3) (by simp [h0])
  --> a3 : HasDerivAt (N ∘ fun x => (1, b * h x)) ((fderiv ℂ N (1, b)) (0, b * _root_.deriv h 0)) 0
  have d4 := ((hh.fun_pow P.m).hasDerivAt).const_mul (b ^ P.m)
  --> d4 : HasDerivAt (fun y => b ^ P.m * h y ^ P.m) (b ^ P.m * _root_.deriv (fun i => h i ^ P.m) 0) 0
  have a4 := ((d4.smul_const E).const_add Z).fun_add ((d4.fun_inv (by simp [h0, b0])).smul_const F)
  --> a4 : HasDerivAt (fun i => Z + (b ^ P.m * h i ^ P.m) • E + (b ^ P.m * h i ^ P.m)⁻¹ • F) ((b ^ P.m * _root_.deriv (fun i => h i ^ P.m) 0) • E + (-(b ^ P.m * _root_.deriv (fun i => h i ^ P.m) 0) / (b ^ P.m * h 0 ^ P.m) ^ 2) • F) 0
  have e := a3.unique (a4.congr_of_eventuallyEq ((hh.continuousAt.eventually_ne (y := 0) (by simp [h0])).mono
    fun t ht => by simp only [Function.comp, J.one _ (mul_ne_zero b0 ht), mul_pow]))
  --> e : (fderiv ℂ N (1, b)) (0, b * _root_.deriv h 0) = (b ^ P.m * _root_.deriv (fun i => h i ^ P.m) 0) • E + (-(b ^ P.m * _root_.deriv (fun i => h i ^ P.m) 0) / (b ^ P.m * h 0 ^ P.m) ^ 2) • F
  refine ((d1.fun_smul a1).fun_sub a2).congr_deriv ?_
  --> ⊢ (1 + 0 * k 0) • (fderiv ℂ N (1, b)) (1, b * _root_.deriv h 0) + k 0 • (N ∘ fun x => (1 + x * (1 + x * k x), b * h x)) 0 - (fderiv ℂ N (1, b)) (1, 0) = k 0 • N (1, b) + …
  rw [show ((1 : ℂ), b * _root_.deriv h 0) = (1, 0) + (0, b * _root_.deriv h 0) by simp, map_add, e]
  --> ⊢ (1 + 0 * k 0) • ((fderiv ℂ N (1, b)) (1, 0) + ((b ^ P.m * _root_.deriv (fun i => h i ^ P.m) 0) • E + (-(b ^ P.m * _root_.deriv (fun i => h i ^ P.m) 0) / (b ^ P.m * h 0 ^ P.m) ^ 2) • F)) + … - (fderiv ℂ N (1, b)) (1, 0) = …
  simp only [Function.comp, zero_mul, add_zero, h0, mul_one, one_pow]
  --> ⊢ 1 • ((fderiv ℂ N (1, b)) (1, 0) + (… + (… / (b ^ P.m) ^ 2) • F)) + k 0 • N (1, b) - (fderiv ℂ N (1, b)) (1, 0) = …
  have := pow_ne_zero P.m b0
  --> this : b ^ P.m ≠ 0
  match_scalars <;> field_simp
  --> ⊢ 1 - 1 = 0
  ring

lemma loop_relation {T A Z E F N T' A' Z' E' F' N'} (J : Jet P (C := C) T A Z E F N)
    (J' : Jet P T' A' Z' E' F' N') {r r' : ℂ} (r0 : r ≠ 0) (hn : ‖r'‖ = ‖r‖) (hr : r ^ 2 ≠ r' ^ 2)
    (ex : ∀ s s' b b' φ h h', b ≠ 0 → b' ≠ 0 → Exch (r ^ 2) (r' ^ 2) (r * r' * (b ^ P.m / b' ^ P.m))
      (s ^ P.m) (s' ^ P.m) (φ ^ P.m) (h ^ P.m) (h' ^ P.m) →
      T s b * T' s' b' = T' (s * φ) (b' * h') * T (s' / φ) (b * h)) :
    ad E F' = (P.m * r * r' / (r ^ 2 - r' ^ 2)) • (A' * Z - Z' * A) := by
  have m0 := NeZero.ne P.m
  --> m0 : P.m ≠ 0
  have r0' : r' ≠ 0 := by rwa [← norm_ne_zero_iff, hn, norm_ne_zero_iff]
  have d0 := sub_ne_zero.2 hr
  --> d0 : r ^ 2 - r' ^ 2 ≠ 0
  have d0' := sub_ne_zero.2 hr.symm
  --> d0' : r' ^ 2 - r ^ 2 ≠ 0
  have key (v : ℂ) (v0 : v ≠ 0) (v1 : ‖v‖ ≠ 1) : ad Z Z' + v • ad E F' + v⁻¹ • ad F E' =
      ((v - v⁻¹) * (P.m * r * r' / (r ^ 2 - r' ^ 2))) • (A' * Z - Z' * A) := by
    obtain ⟨w, hw⟩ : ∃ w, r * r' * v = w := ⟨_, rfl⟩
    have w0 : w ≠ 0 := by simp [← hw, r0, r0', v0]
    have wR : w ≠ r ^ 2 := fun e => v1 (by simpa [← hw, hn, sq, r0] using congrArg norm e)
    have wQ : w ≠ r' ^ 2 := fun e => v1 (by simpa [← hw, hn, sq, r0] using congrArg norm e)
    have hc : (v - v⁻¹) * (P.m * r * r' / (r ^ 2 - r' ^ 2)) =
        P.m * (w ^ 2 - r ^ 2 * r' ^ 2) / (w * (r ^ 2 - r' ^ 2)) := by rw [← hw]; /-> ⊢ … = ↑P.m * ((r * r' * v) ^ 2 - r ^ 2 * r' ^ 2) / (r * r' * v * (r ^ 2 - r' ^ 2)) -/ field_simp
    rw [hc]; clear hc
    --> ⊢ … = (↑P.m * (w ^ 2 - r ^ 2 * r' ^ 2) / (w * (r ^ 2 - r' ^ 2))) • (A' * Z - Z' * A)
    generalize r ^ 2 = R at *
    --> R : ℂ;  hr : R ≠ r' ^ 2
    --> ex : ∀ (s s' b b' φ h h' : ℂ), b ≠ 0 → b' ≠ 0 → Exch R (r' ^ 2) (r * r' * (b ^ P.m / b' ^ P.m)) (s ^ P.m) (s' ^ P.m) (φ ^ P.m) (h ^ P.m) (h' ^ P.m) → …
    --> d0 : R - r' ^ 2 ≠ 0;  d0' : r' ^ 2 - R ≠ 0;  wR : w ≠ R
    --> ⊢ … = (↑P.m * (w ^ 2 - R * r' ^ 2) / (w * (R - r' ^ 2))) • (A' * Z - Z' * A)
    generalize r' ^ 2 = Q at *
    --> Q : ℂ;  wQ : w ≠ Q;  hr : R ≠ Q
    --> ex : ∀ (s s' b b' φ h h' : ℂ), b ≠ 0 → b' ≠ 0 → Exch R Q (r * r' * (b ^ P.m / b' ^ P.m)) (s ^ P.m) (s' ^ P.m) (φ ^ P.m) (h ^ P.m) (h' ^ P.m) → …
    --> d0 : R - Q ≠ 0;  d0' : Q - R ≠ 0
    --> ⊢ (ad Z) Z' + v • (ad E) F' + v⁻¹ • (ad F) E' = (↑P.m * (w ^ 2 - R * Q) / (w * (R - Q))) • (A' * Z - Z' * A)
    obtain ⟨φ, φd, φ1, φm, φ0⟩ := exists_root P (g := fun t =>
      e3 Q R w ((1 + t) ^ P.m) ((1 + t) ^ P.m) / e3 R Q w ((1 + t) ^ P.m) ((1 + t) ^ P.m))
      (by unfold e3; fun_prop (disch := simp [w0, d0'])) (by simp [e3]; field_simp; /-> ⊢ (R - Q) ^ 2 = (Q - R) ^ 2 -/ ring)
    --> φ : ℂ → ℂ;  φd : DifferentiableAt ℂ φ 0;  φ1 : φ 0 = 1
    --> φm : ∀ (t : ℂ), φ t ^ P.m = e3 Q R w ((1 + t) ^ P.m) ((1 + t) ^ P.m) / e3 R Q w ((1 + t) ^ P.m) ((1 + t) ^ P.m)
    --> φ0 : ∀ᶠ (t : ℂ) in 𝓝 0, φ t ≠ 0
    obtain ⟨h, hd, h1, hm, h0⟩ := exists_root P (g := fun t =>
      e2 Q R w ((1 + t) ^ P.m) / (w * e1 Q R w ((1 + t) ^ P.m)))
      (by unfold e1 e2; fun_prop (disch := simp [w0, d0])) (by simp [e1, e2, w0, d0])
    --> h : ℂ → ℂ;  hd : DifferentiableAt ℂ h 0;  h1 : h 0 = 1
    --> hm : ∀ (t : ℂ), h t ^ P.m = e2 Q R w ((1 + t) ^ P.m) / (w * e1 Q R w ((1 + t) ^ P.m))
    --> h0 : ∀ᶠ (t : ℂ) in 𝓝 0, h t ≠ 0
    obtain ⟨h', hd', h1', hm', h0'⟩ := exists_root P (g := fun t =>
      w * e1 R Q w ((1 + t) ^ P.m) / e2 R Q w ((1 + t) ^ P.m))
      (by unfold e1 e2; fun_prop (disch := simp [w0, d0'])) (by simp [e1, e2, w0, d0'])
    --> h' : ℂ → ℂ;  hd' : DifferentiableAt ℂ h' 0;  h1' : h' 0 = 1
    --> hm' : ∀ (t : ℂ), h' t ^ P.m = w * e1 R Q w ((1 + t) ^ P.m) / e2 R Q w ((1 + t) ^ P.m)
    --> h0' : ∀ᶠ (t : ℂ) in 𝓝 0, h' t ≠ 0
    obtain ⟨k, kd, k1, k2⟩ : ∃ k : ℂ → ℂ, DifferentiableAt ℂ k 0 ∧
        P.m * (w ^ 2 - R * Q) / (w * (R - Q)) = -k 0 ∧ ∀ᶠ t in 𝓝 0, φ t = 1 + t ^ 2 * k t := by
      have dd : DifferentiableAt ℂ (fun t => e3 R Q w ((1 + t) ^ P.m) ((1 + t) ^ P.m) *
        ∑ i ∈ range P.m, φ t ^ i) 0 := by unfold e3; /-> ⊢ DifferentiableAt ℂ (fun t => (w * (Q - R) ^ 2 * (1 + t) ^ P.m + ((1 + t) ^ P.m - 1) * ((1 + t) ^ P.m - 1) * R * (w - Q) ^ 2) * ∑ i ∈ range P.m, φ t ^ i) 0 -/ fun_prop
      have dn : e3 R Q w ((1 + 0) ^ P.m) ((1 + 0) ^ P.m) * ∑ i ∈ range P.m, φ 0 ^ i ≠ 0 := by
        simp [e3, φ1, w0, d0', m0]
      refine ⟨fun t => (∑ i ∈ range P.m, (1 + t) ^ i) ^ 2 * ((Q - R) * (w ^ 2 - R * Q)) /
        (e3 R Q w ((1 + t) ^ P.m) ((1 + t) ^ P.m) * ∑ i ∈ range P.m, φ t ^ i),
        DifferentiableAt.div (by fun_prop) dd dn, by simp [e3, φ1]; field_simp; /-> ⊢ (w ^ 2 - R * Q) * (Q - R) = -((w ^ 2 - R * Q) * (R - Q)) -/ ring,
        (dd.continuousAt.eventually_ne dn).mono fun t ht => ?_⟩
      --> t : ℂ;  ht : e3 R Q w ((1 + t) ^ P.m) ((1 + t) ^ P.m) * ∑ i ∈ range P.m, φ t ^ i ≠ 0
      --> ⊢ φ t = 1 + t ^ 2 * (fun t => (∑ i ∈ range P.m, (1 + t) ^ i) ^ 2 * ((Q - R) * (w ^ 2 - R * Q)) / (e3 R Q w ((1 + t) ^ P.m) ((1 + t) ^ P.m) * ∑ i ∈ range P.m, φ t ^ i)) t
      have g1 := geom_sum_mul (φ t) P.m
      --> g1 : (∑ i ∈ range P.m, φ t ^ i) * (φ t - 1) = φ t ^ P.m - 1
      have g2 := geom_sum_mul (1 + t) P.m
      --> g2 : (∑ i ∈ range P.m, (1 + t) ^ i) * (1 + t - 1) = (1 + t) ^ P.m - 1
      have g3 := (eq_div_iff (left_ne_zero_of_mul ht)).1 (φm t)
      --> g3 : φ t ^ P.m * e3 R Q w ((1 + t) ^ P.m) ((1 + t) ^ P.m) = e3 Q R w ((1 + t) ^ P.m) ((1 + t) ^ P.m)
      rw [← sub_eq_iff_eq_add', ← mul_div_assoc, eq_div_iff ht, ← mul_assoc (t ^ 2), ← mul_pow,
        show t * ∑ i ∈ range P.m, (1 + t) ^ i = (1 + t) ^ P.m - 1 by rw [← g2]; /-> ⊢ t * ∑ i ∈ range P.m, (1 + t) ^ i = (∑ i ∈ range P.m, (1 + t) ^ i) * (1 + t - 1) -/ ring]
      --> ⊢ (φ t - 1) * … = ((1 + t) ^ P.m - 1) ^ 2 * ((Q - R) * (w ^ 2 - R * Q))
      generalize (1 + t) ^ P.m = S at *
      --> S : ℂ;  ht : e3 R Q w S S * ∑ i ∈ range P.m, φ t ^ i ≠ 0
      --> g2 : (∑ i ∈ range P.m, (1 + t) ^ i) * (1 + t - 1) = S - 1
      --> g3 : φ t ^ P.m * e3 R Q w S S = e3 Q R w S S
      --> ⊢ (φ t - 1) * (e3 R Q w S S * ∑ i ∈ range P.m, φ t ^ i) = (S - 1) ^ 2 * ((Q - R) * (w ^ 2 - R * Q))
      linear_combination (norm := (unfold e3; ring)) e3 R Q w S S * g1 + g3
    rw [k1]
    --> ⊢ (ad Z) Z' + v • (ad E) F' + v⁻¹ • (ad F) E' = -k 0 • (A' * Z - Z' * A)
    have main (ζ : ℂ) (z0 : ζ ≠ 0) : ad (Z + (ζ * v) • E + (ζ * v)⁻¹ • F) (Z' + ζ • E' + ζ⁻¹ • F') =
        A' * (-k 0 • (Z + (ζ * v) • E + (ζ * v)⁻¹ • F) +
          deriv (fun t => h t ^ P.m) 0 • ((ζ * v) • E - (ζ * v)⁻¹ • F)) +
        (k 0 • (Z' + ζ • E' + ζ⁻¹ • F') + deriv (fun t => h' t ^ P.m) 0 • (ζ • E' - ζ⁻¹ • F')) * A := by
      obtain ⟨b, hb⟩ := IsAlgClosed.exists_pow_nat_eq (ζ * v) (NeZero.pos P.m)
      --> b : ℂ;  hb : b ^ P.m = ζ * v
      obtain ⟨b', hb'⟩ := IsAlgClosed.exists_pow_nat_eq ζ (NeZero.pos P.m)
      --> b' : ℂ;  hb' : b' ^ P.m = ζ
      have b0 : b ≠ 0 := (pow_ne_zero_iff m0).1 (hb ▸ mul_ne_zero z0 v0)
      have b0' : b' ≠ 0 := (pow_ne_zero_iff m0).1 (hb' ▸ z0)
      have ex := fun s s' φ h h' => ex s s' b b' φ h h' b0 b0'
      --> ex : ∀ (s s' φ h h' : ℂ), …
      rw [hb, hb', mul_div_cancel_left₀ _ z0, hw] at ex
      --> ex : ∀ (s s' φ h h' : ℂ), Exch R Q w (s ^ P.m) (s' ^ P.m) (φ ^ P.m) (h ^ P.m) (h' ^ P.m) → …
      obtain ⟨u, hu⟩ : ∃ u : ℂ → ℂ, u = fun t => -((1 + t) * k t / φ t) := ⟨_, rfl⟩
      obtain ⟨u', hu'⟩ : ∃ u : ℂ → ℂ, u = fun t => (1 + t) * k t := ⟨_, rfl⟩
      have ud : DifferentiableAt ℂ u 0 := by rw [hu]; /-> ⊢ DifferentiableAt ℂ (fun t => -((1 + t) * k t / φ t)) 0 -/ fun_prop (disch := simp [φ1])
      have ud' : DifferentiableAt ℂ u' 0 := by rw [hu']; /-> ⊢ DifferentiableAt ℂ (fun t => (1 + t) * k t) 0 -/ fun_prop
      have a1 := J.deriv b0 ud hd h1
      --> a1 : HasDerivAt (fun t => (1 + t * u t) • N (1 + t * (1 + t * u t), b * h t) - N (1 + t, b)) (u 0 • N (1, b) + deriv (fun t => h t ^ P.m) 0 • (b ^ P.m • E - (b ^ P.m)⁻¹ • F)) 0
      have a2 := J'.deriv b0' ud' hd' h1'
      --> a2 : HasDerivAt (fun t => (1 + t * u' t) • N' (1 + t * (1 + t * u' t), b' * h' t) - N' (1 + t, b')) (u' 0 • N' (1, b') + deriv (fun t => h' t ^ P.m) 0 • (b' ^ P.m • E' - (b' ^ P.m)⁻¹ • F')) 0
      have n1 : DifferentiableAt ℂ (fun t => N (1 + t, b)) 0 :=
        DifferentiableAt.fun_comp' 0 (by simpa using J.diff b b0) (by fun_prop)
      have n2 : DifferentiableAt ℂ (fun t => N' (1 + t, b')) 0 :=
        DifferentiableAt.fun_comp' 0 (by simpa using J'.diff b' b0') (by fun_prop)
      have a3 := (hasDerivAt_id' (0 : ℂ)).fun_smul ((n1.fun_mul n2).fun_sub
        ((a2.differentiableAt.fun_add n2).fun_mul (a1.differentiableAt.fun_add n1))).hasDerivAt
      have := a3.unique (((a1.const_mul A').fun_add (a2.mul_const A)).congr_of_eventuallyEq ?_)
      · simpa only [zero_smul, zero_add, one_smul, zero_mul, add_zero, h1, h1', mul_one, sub_self, hu,
          hu', φ1, one_mul, div_one, J.one b b0, J'.one b' b0', hb, hb', ad_eq] using this
      --> ⊢ (fun i => i • (N (1 + i, b) * N' (1 + i, b') - ((1 + i * u' i) • N' (1 + i * (1 + i * u' i), b' * h' i) - N' (1 + i, b') + N' (1 + i, b')) * ((1 + i * u i) • N (1 + i * (1 + i * u i), b * h i) - N (1 + i, b) + N (1 + i, b)))) =ᶠ[𝓝 0] fun i => A' * ((1 + i * u i) • N (1 + i * (1 + i * u i), b * h i) - N (1 + i, b)) + ((1 + i * u' i) • N' (1 + i * (1 + i * u' i), b' * h' i) - N' (1 + i, b')) * A
      filter_upwards [φ0, h0, h0', k2, eventually_ne_nhds (by simp : (0 : ℂ) ≠ -1)] with t φ0 h0 h0' k2 t1
      --> t : ℂ;  φ0 : φ t ≠ 0;  h0 : h t ≠ 0;  h0' : h' t ≠ 0;  k2 : φ t = 1 + t ^ 2 * k t;  t1 : t ≠ -1
      --> ⊢ t • (N (1 + t, b) * N' (1 + t, b') - ((1 + t * u' t) • N' (1 + t * (1 + t * u' t), b' * h' t) - N' (1 + t, b') + N' (1 + t, b')) * ((1 + t * u t) • N (1 + t * (1 + t * u t), b * h t) - N (1 + t, b) + N (1 + t, b))) = A' * ((1 + t * u t) • N (1 + t * (1 + t * u t), b * h t) - N (1 + t, b)) + ((1 + t * u' t) • N' (1 + t * (1 + t * u' t), b' * h' t) - N' (1 + t, b')) * A
      by_cases t0 : t = 0
      --> t0 : t = 0
      · simp [t0, h1, h1']
      --> t0 : ¬t = 0
      have s0 : 1 + t ≠ 0 := fun e => t1 (by linear_combination e)
      have x0 := ex (1 + t) (1 + t) (φ t) (h t) (h' t)
        ⟨wR, wQ, pow_ne_zero _ φ0, pow_ne_zero _ h0, pow_ne_zero _ h0', φm t, hm t, hm' t⟩
      --> x0 : T (1 + t) b * T' (1 + t) b' = T' ((1 + t) * φ t) (b' * h' t) * T ((1 + t) / φ t) (b * h t)
      have x1 := ex 1 (1 + t) (1 + t) (h t) 1 ⟨wR, wQ, pow_ne_zero _ s0, pow_ne_zero _ h0, by simp,
        by simp [e3]; field_simp; ring, hm t, by simp [e1, e2, w0, d0']⟩
      --> x1 : T 1 b * T' (1 + t) b' = T' (1 * (1 + t)) (b' * 1) * T ((1 + t) / (1 + t)) (b * h t)
      have x2 := ex (1 + t) 1 (1 + t)⁻¹ 1 (h' t) ⟨wR, wQ, by simp [s0], by simp, pow_ne_zero _ h0',
        by simp [e3]; field_simp; ring, by simp [e1, e2, w0, d0], hm' t⟩
      --> x2 : T (1 + t) b * T' 1 b' = T' ((1 + t) * (1 + t)⁻¹) (b' * h' t) * T (1 / (1 + t)⁻¹) (b * 1)
      have x3 := ex 1 1 1 1 1 ⟨wR, wQ, by simp, by simp, by simp,
        by simp [e3]; field_simp; ring, by simp [e1, e2, w0, d0], by simp [e1, e2, w0, d0']⟩
      --> x3 : T 1 b * T' 1 b' = T' (1 * 1) (b' * 1) * T (1 / 1) (b * 1)
      rw [show (1 + t) * φ t = 1 + t * (1 + t * u' t) by rw [hu', k2]; /-> ⊢ (1 + t) * (1 + t ^ 2 * k t) = 1 + t * (1 + t * (fun t => (1 + t) * k t) t) -/ ring,
        show (1 + t) / φ t = 1 + t * (1 + t * u t) by rw [hu]; field_simp; rw [k2]; ring] at x0
      --> x0 : T (1 + t) b * T' (1 + t) b' = T' (1 + t * (1 + t * u' t)) (b' * h' t) * T (1 + t * (1 + t * u t)) (b * h t)
      simp only [mul_one, one_mul, div_self s0, mul_inv_cancel₀ s0, one_div, inv_inv, inv_one,
        J.eq _ _ b0, J'.eq _ _ b0', J.eq _ _ (mul_ne_zero b0 h0), J'.eq _ _ (mul_ne_zero b0' h0'),
        sub_self, zero_smul, add_zero, add_sub_cancel_left] at x0 x1 x2 x3
      --> x0 : (A + t • N (1 + t, b)) * (A' + t • N' (1 + t, b')) = (A' + (t * (1 + t * u' t)) • N' (1 + t * (1 + t * u' t), b' * h' t)) * (A + (t * (1 + t * u t)) • N (1 + t * (1 + t * u t), b * h t))
      --> x1 : A * (A' + t • N' (1 + t, b')) = (A' + t • N' (1 + t, b')) * A
      --> x2 : (A + t • N (1 + t, b)) * A' = A' * (A + t • N (1 + t, b));  x3 : A * A' = A' * A
      apply smul_right_injective C.A t0
      --> ⊢ (fun x => t • x) (t • …) = (fun x => t • x) (… + …)
      simp only [sub_add_cancel]
      --> ⊢ t • t • (N (1 + t, b) * N' (1 + t, b') - … * …) = t • …
      generalize N (1 + t * _, _) = X at x0 ⊢
      --> X : C.A;  x0 : … = … * (A + (t * (1 + t * u t)) • X)
      --> ⊢ t • t • (N (1 + t, b) * N' (1 + t, b') - … * (1 + t * u t) • X) = t • (A' * ((1 + t * u t) • X - N (1 + t, b)) + …)
      generalize N' (1 + t * _, _) = X' at x0 ⊢
      --> X' : C.A;  x0 : … = (A' + (t * (1 + t * u' t)) • X') * (A + (t * (1 + t * u t)) • X)
      --> ⊢ t • t • (N (1 + t, b) * N' (1 + t, b') - (1 + t * u' t) • X' * (1 + t * u t) • X) = t • (… + ((1 + t * u' t) • X' - N' (1 + t, b')) * A)
      simp only [mul_add, add_mul, mul_sub, sub_mul, smul_mul_assoc, mul_smul_comm] at x0 x1 x2 ⊢
      --> x0 : A * A' + t • (N (1 + t, b) * A') + t • (A * N' (1 + t, b') + t • (N (1 + t, b) * N' (1 + t, b'))) = A' * A + (t * 1 + t * (t * u' t)) • (X' * A) + (t * 1 + t * (t * u t)) • (A' * X + (t * 1 + t * (t * u' t)) • (X' * X))
      --> x1 : A * A' + t • (A * N' (1 + t, b')) = A' * A + t • (N' (1 + t, b') * A)
      --> x2 : A * A' + t • (N (1 + t, b) * A') = A' * A + t • (A' * N (1 + t, b))
      --> ⊢ t • t • (N (1 + t, b) * N' (1 + t, b') - (1 + t * u t) • (1 + t * u' t) • (X' * X)) = t • ((1 + t * u t) • (A' * X) - A' * N (1 + t, b) + ((1 + t * u' t) • (X' * A) - N' (1 + t, b') * A))
      linear_combination (norm := module) x0 - x1 - x2 + x3
    have a1 := main 1 (by simp)
    --> a1 : (ad (Z + (1 * v) • E + (1 * v)⁻¹ • F)) (Z' + 1 • E' + 1⁻¹ • F') = A' * (-k 0 • (Z + (1 * v) • E + (1 * v)⁻¹ • F) + deriv (fun t => h t ^ P.m) 0 • ((1 * v) • E - (1 * v)⁻¹ • F)) + (k 0 • (Z' + 1 • E' + 1⁻¹ • F') + deriv (fun t => h' t ^ P.m) 0 • (1 • E' - 1⁻¹ • F')) * A
    have a2 := main (-1) (by simp)
    --> a2 : (ad (Z + (-1 * v) • E + (-1 * v)⁻¹ • F)) (Z' + -1 • E' + (-1)⁻¹ • F') = A' * (-k 0 • (Z + (-1 * v) • E + (-1 * v)⁻¹ • F) + deriv (fun t => h t ^ P.m) 0 • ((-1 * v) • E - (-1 * v)⁻¹ • F)) + (k 0 • (Z' + -1 • E' + (-1)⁻¹ • F') + deriv (fun t => h' t ^ P.m) 0 • (-1 • E' - (-1)⁻¹ • F')) * A
    have a3 := main Complex.I (by simp)
    --> a3 : (ad (Z + (Complex.I * v) • E + (Complex.I * v)⁻¹ • F)) (Z' + Complex.I • E' + Complex.I⁻¹ • F') = A' * (-k 0 • (Z + (Complex.I * v) • E + (Complex.I * v)⁻¹ • F) + deriv (fun t => h t ^ P.m) 0 • ((Complex.I * v) • E - (Complex.I * v)⁻¹ • F)) + (k 0 • (Z' + Complex.I • E' + Complex.I⁻¹ • F') + deriv (fun t => h' t ^ P.m) 0 • (Complex.I • E' - Complex.I⁻¹ • F')) * A
    have a4 := main (-Complex.I) (by simp)
    --> a4 : (ad (Z + (-Complex.I * v) • E + (-Complex.I * v)⁻¹ • F)) (Z' + -Complex.I • E' + (-Complex.I)⁻¹ • F') = A' * (-k 0 • (Z + (-Complex.I * v) • E + (-Complex.I * v)⁻¹ • F) + deriv (fun t => h t ^ P.m) 0 • ((-Complex.I * v) • E - (-Complex.I * v)⁻¹ • F)) + (k 0 • (Z' + -Complex.I • E' + (-Complex.I)⁻¹ • F') + deriv (fun t => h' t ^ P.m) 0 • (-Complex.I • E' - (-Complex.I)⁻¹ • F')) * A
    simp only [map_add, map_smul, LinearMap.add_apply, LinearMap.smul_apply, mul_add, add_mul, mul_sub,
      sub_mul, smul_mul_assoc, mul_smul_comm, mul_inv, inv_neg, Complex.inv_I, inv_one] at a1 a2 a3 a4
    linear_combination (norm := skip) (1 / 4 : ℂ) • (a1 + a2 + a3 + a4)
    clear * -
    match_scalars <;> ring_nf <;> simp only [Complex.I_sq] <;> ring
  have a1 := key 2 (by norm_num) (by norm_num)
  --> a1 : (ad Z) Z' + 2 • (ad E) F' + 2⁻¹ • (ad F) E' = ((2 - 2⁻¹) * (↑P.m * r * r' / (r ^ 2 - r' ^ 2))) • (A' * Z - Z' * A)
  have a2 := key (-2) (by norm_num) (by norm_num)
  --> a2 : (ad Z) Z' + -2 • (ad E) F' + (-2)⁻¹ • (ad F) E' = ((-2 - (-2)⁻¹) * (↑P.m * r * r' / (r ^ 2 - r' ^ 2))) • (A' * Z - Z' * A)
  have a3 := key 4 (by norm_num) (by norm_num)
  --> a3 : (ad Z) Z' + 4 • (ad E) F' + 4⁻¹ • (ad F) E' = ((4 - 4⁻¹) * (↑P.m * r * r' / (r ^ 2 - r' ^ 2))) • (A' * Z - Z' * A)
  have a4 := key (-4) (by norm_num) (by norm_num)
  --> a4 : (ad Z) Z' + -4 • (ad E) F' + (-4)⁻¹ • (ad F) E' = ((-4 - (-4)⁻¹) * (↑P.m * r * r' / (r ^ 2 - r' ^ 2))) • (A' * Z - Z' * A)
  linear_combination (norm := module) (1 / 6 : ℂ) • (a3 - a4) - (1 / 12 : ℂ) • (a1 - a2)

end XXZ
end
/-! ## The commutator of the two charged conserved operators -/
noncomputable section
namespace XXZ
open Filter Topology ComplexConjugate Finset
variable (P : Par) {C : Chain} {z : ℂ}

section
variable {ι : Type} [Fintype ι] [DecidableEq ι]
lemma mpo_add (A : Matrix ι ι M2) (n k : ℕ) : ∀ x : ZMod C.L, mpo A n x * mpo A k (x + (n : ZMod C.L)) = mpo A (k + n) x := by
  induction n with
  --> ⊢ ∀ (x : ZMod C.L), mpo A 0 x * mpo A k (x + ↑0) = mpo A (k + 0) x
  | zero => simp [mpo]
  --> ih : ∀ (x : ZMod C.L), mpo A n x * mpo A k (x + ↑n) = mpo A (k + n) x
  --> ⊢ ∀ (x : ZMod C.L), mpo A (n + 1) x * mpo A k (x + ↑(n + 1)) = mpo A (k + (n + 1)) x
  | succ n ih => intro x; rw [← add_assoc, mpo, mpo, mul_assoc, ← ih]; congr 3; push_cast; /-> x : ZMod C.L  ⊢ x + (↑n + 1) = x + 1 + ↑n -/ ring
lemma mpo_shift (A B : Matrix ι ι M2) (t : ℂ) (n : ℕ) : ∀ x : ZMod C.L, mpo (A + t • B) n x = mpo A n x +
    t • ∑ i ∈ range n, mpo A i x * (B.map (C.site (x + i)) * mpo (A + t • B) (n - (i + 1)) (x + (i : ZMod C.L) + 1)) := by
  induction n with
  --> ⊢ ∀ (x : ZMod C.L), mpo (A + t • B) 0 x = mpo A 0 x + t • ∑ i ∈ range 0, mpo A i x * (B.map ⇑(C.site (x + ↑i)) * mpo (A + t • B) (0 - (i + 1)) (x + ↑i + 1))
  | zero => simp [mpo]
  | succ n ih =>
    --> ih : ∀ (x : ZMod C.L), mpo (A + t • B) n x = mpo A n x + t • ∑ i ∈ range n, mpo A i x * (B.map ⇑(C.site (x + ↑i)) * mpo (A + t • B) (n - (i + 1)) (x + ↑i + 1))
    --> ⊢ ∀ (x : ZMod C.L), mpo (A + t • B) (n + 1) x = mpo A (n + 1) x + t • ∑ i ∈ range (n + 1), mpo A i x * (B.map ⇑(C.site (x + ↑i)) * mpo (A + t • B) (n + 1 - (i + 1)) (x + ↑i + 1))
    intro x
    --> x : ZMod C.L
    have h1 : (A + t • B).map (C.site x) = A.map (C.site x) + t • B.map (C.site x) := by ext; /-> i✝ j✝ : ι  ⊢ (A + t • B).map (⇑(C.site x)) i✝ j✝ = (A.map ⇑(C.site x) + t • B.map ⇑(C.site x)) i✝ j✝ -/ simp
    rw [mpo, h1, add_mul, sum_range_succ']
    --> ⊢ A.map ⇑(C.site x) * mpo (A + t • B) n (x + 1) + t • B.map ⇑(C.site x) * mpo (A + t • B) n (x + 1) = mpo A (n + 1) x + t • (∑ k ∈ range n, mpo A (k + 1) x * (B.map ⇑(C.site (x + ↑(k + 1))) * mpo (A + t • B) (n + 1 - (k + 1 + 1)) (x + ↑(k + 1) + 1)) + mpo A 0 x * (B.map ⇑(C.site (x + ↑0)) * mpo (A + t • B) (n + 1 - (0 + 1)) (x + ↑0 + 1)))
    nth_rw 1 [ih]
    --> ⊢ A.map ⇑(C.site x) * (mpo A n (x + 1) + t • ∑ i ∈ range n, mpo A i (x + 1) * (B.map ⇑(C.site (x + 1 + ↑i)) * mpo (A + t • B) (n - (i + 1)) (x + 1 + ↑i + 1))) + … = …
    simp [mpo, mul_add, mul_sum, mul_assoc, add_assoc, add_comm (1 : ZMod C.L)]
lemma mpo_trace (A B : Matrix ι ι M2) {i : ℕ} (h : i < C.L) :
    (mpo A i 0 * (B.map (C.site i) * mpo A (C.L - (i + 1)) (i + 1))).trace =
      (B.map (C.site i) * mpo A (C.L - 1) (i + 1)).trace := by
  have e := mpo_add (C := C) A (C.L - (i + 1)) i (i + 1)
  --> e : mpo A (C.L - (i + 1)) (↑i + 1) * mpo A i (↑i + 1 + ↑(C.L - (i + 1))) = mpo A (i + (C.L - (i + 1))) (↑i + 1)
  rw [show (i + 1 + (C.L - (i + 1) : ℕ) : ZMod C.L) = 0 by rw [Nat.cast_sub h]; /-> ⊢ ↑i + 1 + (↑C.L - ↑i.succ) = 0 -/ simp,
    show i + (C.L - (i + 1)) = C.L - 1 by omega] at e
  --> e : mpo A (C.L - (i + 1)) (↑i + 1) * mpo A i 0 = mpo A (C.L - 1) (↑i + 1)
  rw [← e, ← mul_assoc (B.map _)]
  --> ⊢ … = (B.map ⇑(C.site ↑i) * mpo A (C.L - (i + 1)) (↑i + 1) * mpo A i 0).trace
  have ne (a b : ℕ) (h1 : a < b) (h2 : b < C.L) : (a : ZMod C.L) ≠ b := fun e =>
    nat_ne (C := C) (i := b - a) (by omega) (by omega) (by simp [Nat.cast_sub h1.le, e])
  have c (a b) : Commute (mpo A i 0 a b) ((B.map (C.site i) * mpo A (C.L - (i + 1)) (i + 1) : Matrix ι ι C.A) b a) := by
    refine mpo_comm A i 0 (fun k hk p => ?_) _ _
    --> k : ℕ;  hk : k < i;  p : M2
    --> ⊢ Commute ((C.site (0 + ↑k)) p) ((B.map ⇑(C.site ↑i) * mpo A (C.L - (i + 1)) (↑i + 1)) b a)
    rw [Matrix.mul_apply, zero_add]
    --> ⊢ Commute ((C.site ↑k) p) (∑ j, B.map (⇑(C.site ↑i)) b j * mpo A (C.L - (i + 1)) (↑i + 1) j a)
    refine Commute.sum_right _ _ _ fun c _ => (C.comm _ _ _ _ (ne _ _ hk h)).mul_right
      (mpo_comm A _ _ (fun l hl p' => C.comm _ _ _ _ ?_) _ _).symm
    --> c : ι;  x✝ : c ∈ univ;  l : ℕ;  hl : l < C.L - (i + 1);  p' : M2  ⊢ ↑i + 1 + ↑l ≠ ↑k
    exact_mod_cast (ne k (i + 1 + l) (by omega) (by omega)).symm
  generalize B.map (C.site i) * mpo A (C.L - (i + 1)) (i + 1) = X at c
  --> X : Matrix ι ι C.A;  c : ∀ (a b : ι), Commute (mpo A i 0 a b) (X b a)
  --> ⊢ (mpo A i 0 * X).trace = (X * mpo A i 0).trace
  simp only [Matrix.trace, Matrix.diag, Matrix.mul_apply, (c _ _).eq]; /-> ⊢ ∑ i_1, ∑ x, X x i_1 * mpo A i 0 i_1 x = ∑ i_1, ∑ j, X i_1 j * mpo A i 0 j i_1 -/ exact sum_comm

def DM (X : ℂ × ℂ → Matrix ι ι C.A) (p : ℂ × ℂ) : Prop := ∀ i j, DifferentiableAt ℂ (fun p => X p i j) p
lemma DM.mul {X Y : ℂ × ℂ → Matrix ι ι C.A} {p} (h : DM X p) (h' : DM Y p) : DM (fun p => X p * Y p) p :=
  fun i j => by simp only [Matrix.mul_apply]; /-> ⊢ DifferentiableAt ℂ (fun p => ∑ j_1, X p i j_1 * Y p j_1 j) p -/ exact .fun_sum fun k _ => (h i k).mul (h' k j)
lemma dm_mpo {X : ℂ × ℂ → Matrix ι ι M2} {p} (h : ∀ x, DM (fun p => (X p).map (C.site x)) p) (n) :
    ∀ x : ZMod C.L, DM (fun p => mpo (X p) n x) p := by
  induction n with
  --> ⊢ ∀ (x : ZMod C.L), DM (fun p => mpo (X p) 0 x) p
  | zero => exact fun _ _ _ => by simp [mpo]
  --> ih : ∀ (x : ZMod C.L), DM (fun p => mpo (X p) n x) p
  --> ⊢ ∀ (x : ZMod C.L), DM (fun p => mpo (X p) (n + 1) x) p
  | succ n ih => exact fun x => (h x).mul (ih _)
end

def Par.cyc (A : Moves) (b : ℂ) : Matrix (ZMod P.m) (ZMod P.m) M2 :=
  .of fun k l => ∑ i, b ^ dl i • if l = k + dl i then A k.val i else 0
def Par.tilt (z : ℂ) : Moves := fun k => mv ((1 + P.mu k) / 2) ((1 + P.mu k) * tt z) ((1 + P.mu k) * bb z)
def Par.Tz (C : Chain) (z s b : ℂ) : C.A := TT C (P.cyc (P.lax z) b + (s - 1) • P.cyc (P.tilt z) b)

lemma tz_eq (hz : z ∈ P.strip) (s) {b : ℂ} (b0 : b ≠ 0) : P.Tz C z s b =
    (1 + Complex.exp z ^ 2)⁻¹ ^ C.L • P.TR C (Complex.exp z ^ 2) s (-Complex.exp z * b) := by
  rw [Par.TR, ← tt_smul, Par.Tz]; congr 1
  --> ⊢ P.cyc (P.lax z) b + (s - 1) • P.cyc (P.tilt z) b = (1 + Complex.exp z ^ 2)⁻¹ • P.GG (Complex.exp z ^ 2 / (-Complex.exp z * b)) (-Complex.exp z * b) (Complex.exp z ^ 2)⁻¹ (Complex.exp z ^ 2)⁻¹ (s * Complex.exp z ^ 2)
  have x0 := Complex.exp_ne_zero z
  --> x0 : Complex.exp z ≠ 0
  have e : 2 * Complex.cosh z = (1 + Complex.exp z ^ 2) / Complex.exp z := by
    rw [Complex.two_cosh, Complex.exp_neg]; field_simp; /-> ⊢ Complex.exp z ^ 2 + 1 = 1 + Complex.exp z ^ 2 -/ ring
  have x1 : 1 + Complex.exp z ^ 2 ≠ 0 := fun h => strip_cosh hz (by simpa [h] using e)
  have hm (k : ZMod P.m) : P.mu k.val = P.chi k - 1 := by
    rw [Par.mu, zpow_natCast, ← Par.om, ← P.chi_nat, ZMod.natCast_zmod_val]
  ext k l : 1
  --> k l : ZMod P.m
  --> ⊢ (P.cyc (P.lax z) b + (s - 1) • P.cyc (P.tilt z) b) k l = ((1 + Complex.exp z ^ 2)⁻¹ • …) k l
  simp only [Matrix.add_apply, Matrix.smul_apply, Par.cyc, Par.GG, Matrix.of_apply, smul_sum,
    ← sum_add_distrib, smul_add, smul_ite, smul_zero, ite_add_ite, add_zero, Par.lax, Par.tilt, hm]
  simp only [Fin.sum_univ_three, dl, mv, Matrix.cons_val, Int.cast_zero, Int.cast_one, Int.cast_neg,
    add_zero, ← sub_eq_add_neg, tt, bb, e, Complex.sinh, Complex.exp_neg]
  generalize Complex.exp z = x at *
  --> x : ℂ;  x0 : x ≠ 0;  e : 2 * Complex.cosh z = (1 + x ^ 2) / x;  x1 : 1 + x ^ 2 ≠ 0  ⊢ (long)
  refine congrArg₂ _ (congrArg₂ _ ?_ ?_) ?_ <;> refine if_congr Iff.rfl ?_ rfl <;> ext i j <;>
    fin_cases i <;> fin_cases j <;> simp [sp, sm, sz] <;> field_simp <;> ring

lemma cyc_row (A b x) (X : Matrix (ZMod P.m) (ZMod P.m) C.A) (k : ℤ) (j) :
    ((P.cyc A b).map (C.site x) * X) k j =
      ∑ i, b ^ dl i • (C.site x (A (k : ZMod P.m).val i) * X (k + dl i : ℤ) j) := by
  simp only [Matrix.mul_apply, Matrix.map_apply, Par.cyc, Matrix.of_apply, map_sum, sum_mul]
  --> ⊢ ∑ x_1, ∑ i, (C.site x) (b ^ dl i • if x_1 = ↑k + ↑(dl i) then A (↑(↑k).val) i else 0) * X x_1 j = …
  rw [sum_comm]; /-> ⊢ ∑ y, ∑ x_1, (C.site x) (b ^ dl y • if x_1 = ↑k + ↑(dl y) then A (↑(↑k).val) y else 0) * X x_1 j = … -/ simp [apply_ite (C.site x)]
lemma cyc_step {A : Moves} {b : ℂ} (b0 : b ≠ 0) {x} {X : Matrix (ZMod P.m) (ZMod P.m) C.A} {k : ℤ} {j}
    {J : Finset ℤ} (Φ : ℤ → ℤ → C.Fam) (hA : A (k : ZMod P.m).val = A k)
    (h : ∀ i, X (k + dl i : ℤ) j = ∑ l ∈ J, b ^ (l - (k + dl i)) • Φ l (k + dl i) (x + 1)) :
    ((P.cyc A b).map (C.site x) * X) k j = ∑ l ∈ J, b ^ (l - k) • step C.pre A (Φ l) k x := by
  simp only [cyc_row, h, hA, step_eq, Finset.sum_apply, pre_eq, mul_sum, smul_sum, mul_smul_comm,
    smul_smul, ← zpow_add₀ b0]
  --> ⊢ ∑ x_1, ∑ x_2 ∈ J, b ^ (dl x_1 + (x_2 - (k + dl x_1))) • ((C.site x) (A k x_1) * Φ x_2 (k + dl x_1) (x + 1)) = ∑ x_1 ∈ J, ∑ x_2, b ^ (x_1 - k) • ((C.site x) (A k x_2) * Φ x_1 (k + dl x_2) (x + 1))
  rw [sum_comm]; congr! 4; /-> a✝¹ : x✝¹ ∈ J;  x✝ : Fin 3;  a✝ : x✝ ∈ univ  ⊢ dl x✝ + (x✝¹ - (k + dl x✝)) = x✝¹ - k -/ ring
lemma dl_bound (i) : -1 ≤ dl i ∧ dl i ≤ 1 := by fin_cases i <;> simp [dl]
lemma mu_val (k : ℤ) : P.mu (k : ZMod P.m).val = P.mu k := by
  rw [ZMod.val_intCast]
  --> ⊢ P.mu (k % ↑P.m) = P.mu k
  conv_rhs => rw [← Int.mul_ediv_add_emod k P.m]
  --> ⊢ P.mu (k % ↑P.m) = P.mu (↑P.m * (k / ↑P.m) + k % ↑P.m)
  simp only [Par.mu, zpow_add₀ (pow_ne_zero 2 P.q0), zpow_mul, P.prim.zpow_eq_one, one_zpow, one_mul]
lemma window {b : ℂ} (b0 : b ≠ 0) {lo hi : ℤ} (h1 : (P.m : ℤ) ∣ lo) (h2 : (P.m : ℤ) ∣ hi) {j : ZMod P.m}
    {J : Finset ℤ} (hJ : ∀ k, lo ≤ k → k ≤ hi → ((k : ZMod P.m) = j ↔ k ∈ J)) (n) :
    ∀ (x : ZMod C.L) k, lo ≤ k → k ≤ hi →
      mpo (P.cyc (P.lax z) b) n x k j = ∑ l ∈ J, b ^ (l - k) • P.str C z l n k x := by
  induction n with
  | zero =>
    --> ⊢ ∀ (x : ZMod C.L) (k : ℤ), lo ≤ k → k ≤ hi → mpo (P.cyc (P.lax z) b) 0 x (↑k) j = ∑ l ∈ J, b ^ (l - k) • P.str C z l 0 k x
    intro x k k1 k2
    --> x : ZMod C.L;  k : ℤ;  k1 : lo ≤ k;  k2 : k ≤ hi
    simp [mpo, Matrix.one_apply, Par.str, start, hJ k k1 k2, ite_apply]
  | succ n ih =>
    --> ih : ∀ (x : ZMod C.L) (k : ℤ), lo ≤ k → k ≤ hi → mpo (P.cyc (P.lax z) b) n x (↑k) j = ∑ l ∈ J, b ^ (l - k) • P.str C z l n k x
    --> ⊢ ∀ (x : ZMod C.L) (k : ℤ), lo ≤ k → k ≤ hi → mpo (P.cyc (P.lax z) b) (n + 1) x (↑k) j = ∑ l ∈ J, b ^ (l - k) • P.str C z l (n + 1) k x
    intro x k k1 k2
    --> x : ZMod C.L;  k : ℤ;  k1 : lo ≤ k;  k2 : k ≤ hi
    rw [mpo]
    --> ⊢ ((P.cyc (P.lax z) b).map ⇑(C.site x) * mpo (P.cyc (P.lax z) b) n (x + 1)) (↑k) j = …
    by_cases hk : (P.m : ℤ) ∣ k
    --> hk : ↑P.m ∣ k
    · rw [cyc_row, Par.lax, mu_val, P.mu_zero.2 hk]
      --> ⊢ ∑ i, b ^ dl i • ((C.site x) (mv (1 + 0 / 2) (0 * tt z) (0 * bb z) i) * mpo (P.cyc (P.lax z) b) n (x + 1) (↑(k + dl i)) j) = …
      simp [Fin.sum_univ_three, mv, dl, ih _ k k1 k2, P.str_wall _ hk, start, ite_apply]
    --> hk : ¬↑P.m ∣ k
    · simp only [P.str_succ]
      --> ⊢ … = ∑ x_1 ∈ J, b ^ (x_1 - k) • (step C.pre (P.lax z)) (P.str C z x_1 n) k x
      have : k ≠ lo := by rintro rfl; /-> h1 : ↑P.m ∣ k;  hJ : ∀ (k_1 : ℤ), k ≤ k_1 → k_1 ≤ hi → (↑k_1 = j ↔ k_1 ∈ J);  ih : ∀ (x : ZMod C.L) (k_1 : ℤ), k ≤ k_1 → k_1 ≤ hi → mpo (P.cyc (P.lax z) b) n x (↑k_1) j = ∑ l ∈ J, b ^ (l - k_1) • P.str C z l n k_1 x;  k1 : k ≤ k  ⊢ False -/ exact hk h1
      have : k ≠ hi := by rintro rfl; /-> h2 : ↑P.m ∣ k;  hJ : ∀ (k_1 : ℤ), lo ≤ k_1 → k_1 ≤ k → (↑k_1 = j ↔ k_1 ∈ J);  ih : ∀ (x : ZMod C.L) (k_1 : ℤ), lo ≤ k_1 → k_1 ≤ k → mpo (P.cyc (P.lax z) b) n x (↑k_1) j = ∑ l ∈ J, b ^ (l - k_1) • P.str C z l n k_1 x;  k2 : k ≤ k  ⊢ False -/ exact hk h2
      refine cyc_step P b0 _ (by simp only [Par.lax, mu_val]) fun i => ih _ _ ?_ ?_ <;>
        have := dl_bound i <;> omega
lemma window_one {b : ℂ} (b0 : b ≠ 0) {j : ZMod P.m} (j0 : j ≠ 0) (n) (x : ZMod C.L) {k : ℤ} (k1 : 0 ≤ k)
    (k2 : k ≤ P.m) : mpo (P.cyc (P.lax z) b) n x k j = ∑ l ∈ {(j.val : ℤ)}, b ^ (l - k) • P.str C z l n k x := by
  refine window P b0 (dvd_zero _) dvd_rfl (fun k k1 k2 => ?_) n x k k1 k2
  --> k1✝ : 0 ≤ k✝;  k2✝ : k✝ ≤ ↑P.m  ⊢ ↑k = j ↔ k ∈ {↑j.val}
  rw [mem_singleton]
  --> ⊢ ↑k = j ↔ k = ↑j.val
  constructor <;> rintro rfl
  --> j0 : ↑k ≠ 0  ⊢ k = ↑(↑k).val
  · rw [ZMod.val_intCast, Int.emod_eq_of_lt k1 (k2.lt_of_ne (by rintro rfl; /-> k1 : 0 ≤ ↑P.m;  k2 : ↑P.m ≤ ↑P.m;  j0 : ↑↑P.m ≠ 0  ⊢ False -/ simp at j0))]
  --> k1 : 0 ≤ ↑j.val;  k2 : ↑j.val ≤ ↑P.m  ⊢ ↑↑j.val = j
  · simp

def Par.full (z : ℂ) (j : ℤ) (C : Chain) : C.A := ∑ x, step C.pre (head z) (P.str C z j (C.L - 1)) 0 x
def Par.wrapA (z : ℂ) (C : Chain) : C.A := ∑ k ∈ univ.erase (0 : ZMod P.m), P.str C z k.val C.L k.val 0
def Par.wrapZ (z : ℂ) (C : Chain) : C.A := ∑ x, ∑ k ∈ univ.erase (0 : ZMod P.m),
  step C.pre (P.tilt z) (P.str C z k.val (C.L - 1)) k.val x

lemma exists_jet (z) : ∃ N, Jet P (P.Tz C z) (1 + P.wrapA z C)
    (∑ _x : ZMod C.L, (1 / 2 : ℂ) • 1 + P.full z 0 C + P.wrapZ z C) (P.full z P.m C) (P.full z (-P.m) C) N := by
  refine ⟨fun p => ∑ i ∈ range C.L, (mpo (P.cyc (P.lax z) p.2) i 0 * ((P.cyc (P.tilt z) p.2).map (C.site i) *
    mpo (P.cyc (P.lax z) p.2 + (p.1 - 1) • P.cyc (P.tilt z) p.2) (C.L - (i + 1)) (i + 1))).trace,
    fun s b b0 => ?_, fun b b0 => ?_, fun b b0 => ?_⟩
  --> s b : ℂ;  b0 : b ≠ 0
  --> ⊢ P.Tz C z s b = 1 + P.wrapA z C + (s - 1) • ∑ i ∈ range C.L, (mpo (P.cyc (P.lax z) (s, b).2) i 0 * ((P.cyc (P.tilt z) (s, b).2).map ⇑(C.site ↑i) * mpo (P.cyc (P.lax z) (s, b).2 + ((s, b).1 - 1) • P.cyc (P.tilt z) (s, b).2) (C.L - (i + 1)) (↑i + 1))).trace
  · rw [Par.Tz, TT, mpo_shift, Matrix.trace_add, Matrix.trace_smul, Matrix.trace_sum]
    --> ⊢ (mpo (P.cyc (P.lax z) b) C.L 0).trace + (s - 1) • ∑ i ∈ range C.L, (mpo (P.cyc (P.lax z) b) i 0 * ((P.cyc (P.tilt z) b).map ⇑(C.site (0 + ↑i)) * mpo (P.cyc (P.lax z) b + (s - 1) • P.cyc (P.tilt z) b) (C.L - (i + 1)) (0 + ↑i + 1))).trace = …
    simp only [zero_add]; congr 1
    --> ⊢ (mpo (P.cyc (P.lax z) b) C.L 0).trace = 1 + P.wrapA z C
    rw [Matrix.trace, ← add_sum_erase _ _ (mem_univ 0)]; congr 1
    --> ⊢ (mpo (P.cyc (P.lax z) b) C.L 0).diag 0 = 1
    · simpa [P.str_wall, start] using window P (z := z) b0 (dvd_zero _) (dvd_zero _) (j := 0) (J := {0})
        (fun k h h' => by simp [le_antisymm h' h]) C.L (0 : ZMod C.L) 0 le_rfl le_rfl
    --> ⊢ ∑ x ∈ univ.erase 0, (mpo (P.cyc (P.lax z) b) C.L 0).diag x = P.wrapA z C
    · refine sum_congr rfl fun k hk => ?_
      --> k : ZMod P.m;  hk : k ∈ univ.erase 0
      --> ⊢ (mpo (P.cyc (P.lax z) b) C.L 0).diag k = P.str C z (↑k.val) C.L (↑k.val) 0
      simpa using window_one P (z := z) b0 (mem_erase.1 hk).1 C.L (0 : ZMod C.L) (k := k.val) (by omega)
        (by have := k.val_lt; /-> this : k.val < P.m  ⊢ ↑k.val ≤ ↑P.m -/ omega)
  --> b : ℂ;  b0 : b ≠ 0
  --> ⊢ DifferentiableAt ℂ (fun p => ∑ i ∈ range C.L, (mpo (P.cyc (P.lax z) p.2) i 0 * ((P.cyc (P.tilt z) p.2).map ⇑(C.site ↑i) * mpo (P.cyc (P.lax z) p.2 + (p.1 - 1) • P.cyc (P.tilt z) p.2) (C.L - (i + 1)) (↑i + 1))).trace) (1, b)
  · have d (A x) : DM (fun p => (P.cyc A p.2).map (C.site x)) (1, b) := fun i j => by
      --> A : Moves;  x : ZMod C.L;  i j : ZMod P.m
      --> ⊢ DifferentiableAt ℂ (fun p => (fun p => (P.cyc A p.2).map ⇑(C.site x)) p i j) (1, b)
      simp only [Matrix.map_apply, Par.cyc, Matrix.of_apply, map_sum, map_smul]
      --> ⊢ DifferentiableAt ℂ (fun p => ∑ x_1, p.2 ^ dl x_1 • (C.site x) (if j = i + ↑(dl x_1) then A (↑i.val) x_1 else 0)) (1, b)
      exact .fun_sum fun i _ => (differentiableAt_snd.zpow (Or.inl b0)).smul_const _
    refine .fun_sum fun i _ => .fun_sum fun k _ => (dm_mpo (d _) _ _).mul ((d _ _).mul (dm_mpo ?_ _ _)) k k
    --> i : ℕ;  x✝¹ : i ∈ range C.L;  k : ZMod P.m;  x✝ : k ∈ univ
    --> ⊢ ∀ (x : ZMod C.L), DM (fun p => ….map ⇑(C.site x)) (1, b)
    intro x i j
    --> x✝¹ : i✝ ∈ range C.L;  x : ZMod C.L;  i j : ZMod P.m  ⊢ DifferentiableAt ℂ (fun p => … p i j) (1, b)
    simp only [Matrix.map_apply, Matrix.add_apply, Matrix.smul_apply, map_add, map_smul]
    --> ⊢ DifferentiableAt ℂ (fun p => (C.site x) (P.cyc (P.lax z) p.2 i j) + (p.1 - 1) • (C.site x) (P.cyc (P.tilt z) p.2 i j)) (1, b)
    exact (d _ x i j).add ((differentiableAt_fst.sub_const (1 : ℂ)).smul (d _ x i j))
  --> b : ℂ;  b0 : b ≠ 0
  --> ⊢ ∑ i ∈ range C.L, (mpo (P.cyc (P.lax z) (1, b).2) i 0 * ((P.cyc (P.tilt z) (1, b).2).map ⇑(C.site ↑i) * mpo (P.cyc (P.lax z) (1, b).2 + ((1, b).1 - 1) • P.cyc (P.tilt z) (1, b).2) (C.L - (i + 1)) (↑i + 1))).trace = ∑ _x, (1 / 2) • 1 + P.full z 0 C + P.wrapZ z C + b ^ P.m • P.full z (↑P.m) C + (b ^ P.m)⁻¹ • P.full z (-↑P.m) C
  · simp only [sub_self, zero_smul, add_zero, Par.full, Par.wrapZ, smul_sum, ← sum_add_distrib]
    refine sum_bij (fun i _ => (i : ZMod C.L)) (by simp) (fun a ha b hb e => ?_)
      (fun x _ => ⟨x.val, mem_range.2 x.val_lt, by simp⟩) fun i hi => ?_
    --> b0 : b✝ ≠ 0;  a : ℕ;  ha : a ∈ range C.L;  b : ℕ;  hb : b ∈ range C.L;  e : ↑a = ↑b  ⊢ a = b
    · rw [← ZMod.val_cast_of_lt (mem_range.1 ha), e, ZMod.val_cast_of_lt (mem_range.1 hb)]
    --> i : ℕ;  hi : i ∈ range C.L  ⊢ (long)
    rw [mpo_trace _ _ (mem_range.1 hi), Matrix.trace, ← add_sum_erase _ _ (mem_univ 0)]
    generalize (i : ZMod C.L) = x
    --> x : ZMod C.L  ⊢ (long)
    have m2 := P.two
    --> m2 : 2 ≤ P.m  ⊢ (long)
    have h0 := cyc_step P (A := P.tilt z) b0 (x := x) (k := 0) (j := 0) (J := {0, (P.m : ℤ), -(P.m : ℤ)})
      (fun l => P.str C z l (C.L - 1)) (by simp) fun i => window P b0 (dvd_neg.2 dvd_rfl) dvd_rfl
        (fun k k1 k2 => by
          --> hi : i✝ ∈ range C.L;  i : Fin 3;  k : ℤ;  k1 : -↑P.m ≤ k;  k2 : k ≤ ↑P.m
          --> ⊢ ↑k = 0 ↔ k ∈ {0, ↑P.m, -↑P.m}
          simp only [ZMod.intCast_zmod_eq_zero_iff_dvd, mem_insert, mem_singleton]
          --> ⊢ ↑P.m ∣ k ↔ k = 0 ∨ k = ↑P.m ∨ k = -↑P.m
          refine ⟨fun h => ?_, by rintro (h | h | h) <;> simp [h]⟩
          --> h : ↑P.m ∣ k  ⊢ k = 0 ∨ k = ↑P.m ∨ k = -↑P.m
          have := Int.eq_zero_of_dvd_of_natAbs_lt_natAbs h; /-> this : k.natAbs < (↑P.m).natAbs → k = 0 -/ omega)
        _ _ _ (by have := dl_bound i; omega) (by have := dl_bound i; /-> hi : i✝ ∈ range C.L;  i : Fin 3;  this : -1 ≤ dl i ∧ dl i ≤ 1  ⊢ 0 + dl i ≤ ↑P.m -/ omega)
    --> h0 : ((P.cyc (P.tilt z) b).map ⇑(C.site x) * mpo (P.cyc (P.lax z) b) (C.L - 1) (x + 1)) (↑0) 0 = ∑ l ∈ {0, ↑P.m, -↑P.m}, b ^ (l - 0) • (step C.pre (P.tilt z)) (P.str C z l (C.L - 1)) 0 x
    --> ⊢ (long)
    rw [sum_insert (by simp; omega), sum_pair (by omega), Int.cast_zero] at h0
    --> h0 : … 0 0 = b ^ (0 - 0) • (step C.pre (P.tilt z)) (P.str C z 0 (C.L - 1)) 0 x + (b ^ (↑P.m - 0) • (step C.pre (P.tilt z)) (P.str C z (↑P.m) (C.L - 1)) 0 x + b ^ (-↑P.m - 0) • (step C.pre (P.tilt z)) (P.str C z (-↑P.m) (C.L - 1)) 0 x)
    --> ⊢ (long)
    rw [Matrix.diag_apply, h0, sum_congr rfl
      (g := fun k : ZMod P.m => step C.pre (P.tilt z) (P.str C z k.val (C.L - 1)) k.val x) fun k hk => ?_]
    · have e (j) : step C.pre (P.tilt z) (P.str C z j (C.L - 1)) 0 x = (if j = 0 then (1 / 2 : ℂ) • 1 else 0) +
          step C.pre (head z) (P.str C z j (C.L - 1)) 0 x := by
        simp only [step_eq, Par.tilt, head, sum_mv]
        simp [Par.mu, pre_eq, P.str_wall, start, ite_apply, add_assoc, eq_comm (a := j)]
      simp only [e, if_true, Int.neg_eq_zero, Nat.cast_eq_zero, NeZero.ne P.m, if_false, sub_zero, zero_add,
        zpow_zero, one_smul, zpow_neg, zpow_natCast]
      abel
    --> k : ZMod P.m;  hk : k ∈ univ.erase 0
    --> ⊢ ((P.cyc (P.tilt z) b).map ⇑(C.site x) * mpo (P.cyc (P.lax z) b) (C.L - 1) (x + 1)).diag k = (step C.pre (P.tilt z)) (P.str C z (↑k.val) (C.L - 1)) (↑k.val) x
    · have k0 := (ZMod.val_ne_zero k).2 (mem_erase.1 hk).1
      --> k0 : k.val ≠ 0
      have k1 := k.val_lt
      --> k1 : k.val < P.m
      simpa using cyc_step P (A := P.tilt z) b0 (x := x) (k := k.val) (fun l => P.str C z l (C.L - 1))
        (by simp only [Par.tilt, mu_val]) fun i => window_one P b0 (mem_erase.1 hk).1 _ _
          (by have := dl_bound i; omega) (by have := dl_bound i; /-> hi : i✝ ∈ range C.L;  i : Fin 3;  this : -1 ≤ dl i ∧ dl i ≤ 1  ⊢ ↑k.val + dl i ≤ ↑P.m -/ omega)

/-- The structure constant of the loop algebra. -/
def Par.cc (z : ℂ) : ℂ := P.m / (2 * Complex.sinh (P.m * (z - conj z)))
lemma sinh_im (c : ℝ) (z : ℂ) : Complex.sinh (c * (z - conj z)) = Real.sin (c * (2 * z.im)) * Complex.I := by
  rw [Complex.sub_conj, ← mul_assoc, Complex.sinh_mul_I]; /-> ⊢ Complex.sin (↑c * ↑(2 * z.im)) * Complex.I = ↑(Real.sin (c * (2 * z.im))) * Complex.I -/ simp
lemma sin_strip {P : Par} (hz : z ∈ P.strip) (h : 0 < z.im) : 0 < Real.sin (P.m * (2 * z.im)) := by
  have := P.m2
  --> this : 2 ≤ ↑P.m
  exact Real.sin_pos_of_pos_of_lt_pi (by positivity) ((lt_div_iff₀' (by linarith)).1 (lt_of_abs_lt hz))

lemma commutator (hz : z ∈ P.strip) (h : 0 < z.im) : (fun C _ =>
    ad (∑ x, P.dens z P.m C x) (∑ x, P.dens (conj z) (-P.m) C x) -
      P.cc z • (∑ x, P.dens z 0 C x - ∑ x, P.dens (conj z) 0 C x) : Fam) ∈ S1 := by
  have hw := strip_conj hz
  --> hw : (starRingEnd ℂ) z ∈ P.strip
  have s1 {z} (hz : z ∈ P.strip) (j) : (fun C _ => P.full z j C - ∑ x, P.dens z j C x : Fam) ∈ S2 :=
    mem_congr (s2_sum (step_mem s2_pre (head z) (Φ := (fun k C => P.str C z j (C.L - 1) k) - P.psi z j)
      (str_close P hz j (fun C => C.L - 1) fun C => by have := C.three; omega) 0)) fun C _ => by
      --> hz✝ : z✝ ∈ P.strip;  h : 0 < z✝.im;  hw : (starRingEnd ℂ) z✝ ∈ P.strip;  j : ℤ;  C : Chain
      --> x✝ : ZMod C.L
      --> ⊢ P.full z j C - ∑ x, P.dens z j C x = ∑ x, (step gpre (head z)) ((fun k C => P.str C z j (C.L - 1) k) - P.psi z j) 0 C x
      simp only [map_sub]
      --> ⊢ P.full z j C - ∑ x, P.dens z j C x = ∑ x, (((step gpre (head z)) fun k C => P.str C z j (C.L - 1) k) - (step gpre (head z)) (P.psi z j)) 0 C x
      simp only [Pi.sub_apply, sum_sub_distrib, Par.full, Par.dens, gstep]
  --> s1 : ∀ {z : ℂ}, z ∈ P.strip → ∀ (j : ℤ), (fun C x => P.full z j C - ∑ x, P.dens z j C x) ∈ S2
  have s0 {z} (hz : z ∈ P.strip) (j : ZMod P.m) (hj : j ≠ 0) (d) (hd : d ≤ 1) (k) :
      (fun C => P.str C z j.val (C.L - d) k : Fam) ∈ S2 := by
    refine ((sm_pow (P.rate_pos z) (rate_lt hz)).mul (c := 1 / √P.gap) (by positivity)).mono fun C x =>
      (decay_fam P hz (start_seg _) (B := 1) (fun k x => ?_) (fun k hk => if_neg ?_) (by omega) k x).trans
      (mul_le_mul_of_nonneg_left (pow_le_pow_of_le_one (P.rate_pos z).le (rate_lt hz).le
        (by have := C.three; omega)) (by positivity))
    --> C : Chain;  x✝ x : ZMod C.L  ⊢ n2 (start C (↑j.val) k x) ≤ 1
    · unfold start; /-> ⊢ n2 ((if k = ↑j.val then 1 else 0) x) ≤ 1 -/ split_ifs <;> simp
    --> C : Chain;  x : ZMod C.L;  hk : ↑P.m ∣ k  ⊢ ¬k = ↑j.val
    · rintro rfl; /-> hk : ↑P.m ∣ ↑j.val  ⊢ False -/ exact hj (by simpa using (ZMod.intCast_zmod_eq_zero_iff_dvd _ _).2 hk)
  have s2 {z} (hz : z ∈ P.strip) : (fun C _ => P.wrapA z C : Fam) ∈ S2 :=
    mem_congr (S2.sum_mem (t := univ.erase (0 : ZMod P.m)) (f := fun k C _ => P.str C z k.val C.L k.val 0)
      fun k hk => Sm.comp (s0 hz k (mem_erase.1 hk).1 0 (by omega) k.val) fun _ _ => 0) fun C x => by
      --> hz✝ : z✝ ∈ P.strip;  h : 0 < z✝.im;  hw : (starRingEnd ℂ) z✝ ∈ P.strip;  C : Chain;  x : ZMod C.L
      --> ⊢ P.wrapA z C = (∑ i ∈ univ.erase 0, fun C x => P.str C z (↑i.val) C.L (↑i.val) 0) C x
      simp only [Finset.sum_apply, Par.wrapA]
  --> s2 : ∀ {z : ℂ}, z ∈ P.strip → (fun C x => P.wrapA z C) ∈ S2
  have s3 {z} (hz : z ∈ P.strip) : (fun C _ => P.wrapZ z C : Fam) ∈ S2 :=
    mem_congr (s2_sum (S2.sum_mem (t := univ.erase (0 : ZMod P.m))
      fun k hk => step_mem s2_pre (P.tilt z) (s0 hz k (mem_erase.1 hk).1 1 le_rfl) k.val)) fun C x => by
      --> hz✝ : z✝ ∈ P.strip;  h : 0 < z✝.im;  hw : (starRingEnd ℂ) z✝ ∈ P.strip;  C : Chain;  x : ZMod C.L
      --> ⊢ P.wrapZ z C = ∑ x, (∑ i ∈ univ.erase 0, (step gpre (P.tilt z)) (fun k C => P.str C z (↑i.val) (C.L - 1) k) ↑i.val) C x
      simp only [Finset.sum_apply, Par.wrapZ, gstep]
  --> s3 : ∀ {z : ℂ}, z ∈ P.strip → (fun C x => P.wrapZ z C) ∈ S2
  have l1 {z} (hz : z ∈ P.strip) (j) (a : ℂ) : Lin fun C _ => ∑ x, (a • 1 + P.dens z j C x) := by
    obtain ⟨c, c0, c1, -⟩ := dens_ql P hz j
    --> c : ℝ;  c0 : 0 ≤ c;  c1 : ∀ (C : Chain) (x : ZMod C.L), n2 (P.dens z j C x) ≤ c
    exact ⟨‖a‖ + c, by positivity, .of_forall fun C _ => n2_sumL fun x => by grw [n2_add, c1]; /-> C : Chain;  x✝ x : ZMod C.L  ⊢ n2 (a • 1) + c ≤ ‖a‖ + c -/ simp [n2_smul]⟩
  --> l1 : ∀ {z : ℂ}, z ∈ P.strip → ∀ (j : ℤ) (a : ℂ), Lin fun C x => ∑ x, (a • 1 + P.dens z j C x)
  have z1 := S2.add_mem (s1 hz 0) (s3 hz)
  --> z1 : ((fun C x => P.full z 0 C - ∑ x, P.dens z 0 C x) + fun C x => P.wrapZ z C) ∈ S2
  have z2 := S2.add_mem (s1 hw 0) (s3 hw)
  --> z2 : ((fun C x => P.full ((starRingEnd ℂ) z) 0 C - ∑ x, P.dens ((starRingEnd ℂ) z) 0 C x) + fun C x => P.wrapZ ((starRingEnd ℂ) z) C) ∈ S2
  refine mem_congr (S1.add_mem (S1.sub_mem (S1.sub_mem (s1_ad (s1 hw (-P.m)) (l1 hz P.m 0))
    (s1_ad (s1 hz P.m) (l1 hw (-P.m) 0))) (s1_ad (s1 hz P.m) (s2_lin (s1 hw (-P.m)))))
    (S1.smul_mem (P.cc z) (S1.sub_mem
      (S1.add_mem (s1_of_s2 z1) (S1.add_mem (s1_mul (s2 hw) (l1 hz 0 (1 / 2))).1 (s1_mul (s2 hw) (s2_lin z1)).1))
      (S1.add_mem (s1_of_s2 z2) (S1.add_mem (s1_mul (s2 hz) (l1 hw 0 (1 / 2))).2 (s1_mul (s2 hz) (s2_lin z2)).2)))))
    fun C x => ?_
  --> C : Chain;  x : ZMod C.L  ⊢ (long)
  obtain ⟨N, J⟩ := exists_jet P (C := C) z
  --> N : ℂ × ℂ → C.A
  --> J : Jet P (P.Tz C z) (1 + P.wrapA z C) (∑ _x, (1 / 2) • 1 + P.full z 0 C + P.wrapZ z C) (P.full z (↑P.m) C) (P.full z (-↑P.m) C) N
  --> ⊢ (long)
  obtain ⟨N', J'⟩ := exists_jet P (C := C) (conj z)
  --> N' : ℂ × ℂ → C.A
  --> J' : Jet P (P.Tz C ((starRingEnd ℂ) z)) (1 + P.wrapA ((starRingEnd ℂ) z) C) (∑ _x, (1 / 2) • 1 + P.full ((starRingEnd ℂ) z) 0 C + P.wrapZ ((starRingEnd ℂ) z) C) (P.full ((starRingEnd ℂ) z) (↑P.m) C) (P.full ((starRingEnd ℂ) z) (-↑P.m) C) N'
  --> ⊢ (long)
  have x0 := Complex.exp_ne_zero z
  --> x0 : Complex.exp z ≠ 0  ⊢ (long)
  have x1 := Complex.exp_ne_zero (conj z)
  --> x1 : Complex.exp ((starRingEnd ℂ) z) ≠ 0  ⊢ (long)
  have es : (Complex.exp z ^ P.m) ^ 2 - (Complex.exp (conj z) ^ P.m) ^ 2 =
      Complex.exp z ^ P.m * Complex.exp (conj z) ^ P.m * (2 * Complex.sinh (P.m * (z - conj z))) := by
    rw [Complex.two_sinh, Complex.exp_neg, Complex.exp_nat_mul, Complex.exp_sub, div_pow]; /-> ⊢ … = … * (Complex.exp z ^ P.m / Complex.exp ((starRingEnd ℂ) z) ^ P.m - (Complex.exp z ^ P.m / Complex.exp ((starRingEnd ℂ) z) ^ P.m)⁻¹) -/ field_simp
  have n0 : Complex.sinh (P.m * (z - conj z)) ≠ 0 := (sinh_im P.m z).trans_ne
    (mul_ne_zero (Complex.ofReal_ne_zero.2 (sin_strip hz h).ne') Complex.I_ne_zero)
  have key := loop_relation P J J' (r := Complex.exp z ^ P.m) (r' := Complex.exp (conj z) ^ P.m)
    (pow_ne_zero _ x0) (by simp) (sub_ne_zero.1 (by rw [es]; simp [n0])) fun s s' b b' φ h h' b0 b0' E => by
      --> s s' b b' φ h h' : ℂ;  b0 : b ≠ 0;  b0' : b' ≠ 0
      --> E : Exch ((Complex.exp z ^ P.m) ^ 2) ((Complex.exp ((starRingEnd ℂ) z) ^ P.m) ^ 2) (Complex.exp z ^ P.m * Complex.exp ((starRingEnd ℂ) z) ^ P.m * (b ^ P.m / b' ^ P.m)) (s ^ P.m) (s' ^ P.m) (φ ^ P.m) (h ^ P.m) (h' ^ P.m)
      --> ⊢ P.Tz C z s b * P.Tz C ((starRingEnd ℂ) z) s' b' = P.Tz C ((starRingEnd ℂ) z) (s * φ) (b' * h') * P.Tz C z (s' / φ) (b * h)
      rw [tz_eq P hz _ b0, tz_eq P hw _ b0',
        tz_eq P hz _ (mul_ne_zero b0 ((pow_ne_zero_iff (NeZero.ne _)).1 E.H0)),
        tz_eq P hw _ (mul_ne_zero b0' ((pow_ne_zero_iff (NeZero.ne _)).1 E.H0')), smul_mul_smul,
        smul_mul_smul, ← mul_assoc, ← mul_assoc, mul_comm (_ ^ C.L)]
      congr 1
      --> ⊢ P.TR C (Complex.exp z ^ 2) s (-Complex.exp z * b) * P.TR C (Complex.exp ((starRingEnd ℂ) z) ^ 2) s' (-Complex.exp ((starRingEnd ℂ) z) * b') = P.TR C (Complex.exp ((starRingEnd ℂ) z) ^ 2) (s * φ) (-Complex.exp ((starRingEnd ℂ) z) * b' * h') * P.TR C (Complex.exp z ^ 2) (s' / φ) (-Complex.exp z * b * h)
      refine exchange P (pow_ne_zero _ x0) (pow_ne_zero _ x1) (mul_ne_zero (neg_ne_zero.2 x0) b0)
        (mul_ne_zero (neg_ne_zero.2 x1) b0') ?_
      --> ⊢ Exch ((Complex.exp z ^ 2) ^ P.m) (… ^ P.m) ((-Complex.exp z * b * Complex.exp ((starRingEnd ℂ) z) ^ 2 / …) ^ P.m) (s ^ P.m) (s' ^ P.m) (φ ^ P.m) (h ^ P.m) (h' ^ P.m)
      convert E using 1
      --> ⊢ (Complex.exp z ^ 2) ^ P.m = (Complex.exp z ^ P.m) ^ 2
      · ring
      --> ⊢ (Complex.exp ((starRingEnd ℂ) z) ^ 2) ^ P.m = (Complex.exp ((starRingEnd ℂ) z) ^ P.m) ^ 2
      · ring
      --> ⊢ … ^ P.m = Complex.exp z ^ P.m * Complex.exp ((starRingEnd ℂ) z) ^ P.m * (b ^ P.m / b' ^ P.m)
      · rw [← div_pow, ← mul_pow, ← mul_pow]; congr 1; /-> ⊢ … / … = Complex.exp z * Complex.exp ((starRingEnd ℂ) z) * (b / b') -/ field_simp
  --> key : (ad (P.full z (↑P.m) C)) (P.full ((starRingEnd ℂ) z) (-↑P.m) C) = (↑P.m * Complex.exp z ^ P.m * Complex.exp ((starRingEnd ℂ) z) ^ P.m / ((Complex.exp z ^ P.m) ^ 2 - (Complex.exp ((starRingEnd ℂ) z) ^ P.m) ^ 2)) • ((1 + P.wrapA ((starRingEnd ℂ) z) C) * (∑ _x, (1 / 2) • 1 + P.full z 0 C + P.wrapZ z C) - (∑ _x, (1 / 2) • 1 + P.full ((starRingEnd ℂ) z) 0 C + P.wrapZ ((starRingEnd ℂ) z) C) * (1 + P.wrapA z C))
  --> ⊢ (long)
  rw [es, show P.m * Complex.exp z ^ P.m * Complex.exp (conj z) ^ P.m / (Complex.exp z ^ P.m *
    Complex.exp (conj z) ^ P.m * (2 * Complex.sinh (P.m * (z - conj z)))) = P.cc z by
      rw [Par.cc]; field_simp] at key
  --> key : … = P.cc z • …  ⊢ (long)
  simp only [Pi.add_apply, Pi.sub_apply, Pi.mul_apply, Pi.smul_apply, zero_smul, zero_add, sum_add_distrib]
  simp only [ad_eq, mul_add, add_mul, mul_sub, sub_mul, one_mul, mul_one] at key ⊢
  linear_combination (norm := module) key

end XXZ
end
/-! ## The loop symmetry relates the Drude weight of a charged operator to that of the spin -/
noncomputable section
namespace XXZ
open Filter Topology ComplexConjugate Finset
open scoped Matrix.Norms.L2Operator
variable (P : Par) {C : Chain} {z : ℂ} {r : ℕ}

abbrev Seq := (C : Chain) → C.A
/-- Extensive observables. -/
def VV : Submodule ℂ Seq where
  carrier := {a | ∃ c : ℝ, 0 ≤ c ∧ ∀ᶠ C in big, n2 (a C) ≤ c * √C.L}
  zero_mem' := ⟨0, le_rfl, by simp⟩
  add_mem' := by
    --> ⊢ ∀ {a b : Seq}, a ∈ {a | ∃ c, 0 ≤ c ∧ ∀ᶠ (C : Chain) in big, n2 (a C) ≤ c * √↑C.L} → b ∈ {a | ∃ c, 0 ≤ c ∧ ∀ᶠ (C : Chain) in big, n2 (a C) ≤ c * √↑C.L} → a + b ∈ {a | ∃ c, 0 ≤ c ∧ ∀ᶠ (C : Chain) in big, n2 (a C) ≤ c * √↑C.L}
    rintro a b ⟨c, c0, h⟩ ⟨d, d0, h'⟩
    --> a b : Seq;  c : ℝ;  c0 : 0 ≤ c;  h : ∀ᶠ (C : Chain) in big, n2 (a C) ≤ c * √↑C.L;  d : ℝ;  d0 : 0 ≤ d
    --> h' : ∀ᶠ (C : Chain) in big, n2 (b C) ≤ d * √↑C.L
    exact ⟨c + d, by positivity, by filter_upwards [h, h'] with C h h' using (n2_add _ _).trans (by linarith)⟩
  smul_mem' := by
    --> ⊢ ∀ (c : ℂ) {x : Seq}, x ∈ {a | ∃ c, 0 ≤ c ∧ ∀ᶠ (C : Chain) in big, n2 (a C) ≤ c * √↑C.L} → c • x ∈ {a | ∃ c, 0 ≤ c ∧ ∀ᶠ (C : Chain) in big, n2 (a C) ≤ c * √↑C.L}
    rintro s a ⟨c, c0, h⟩
    --> s : ℂ;  a : Seq;  c : ℝ;  c0 : 0 ≤ c;  h : ∀ᶠ (C : Chain) in big, n2 (a C) ≤ c * √↑C.L
    --> ⊢ s • a ∈ {a | ∃ c, 0 ≤ c ∧ ∀ᶠ (C : Chain) in big, n2 (a C) ≤ c * √↑C.L}
    exact ⟨‖s‖ * c, by positivity, h.mono fun C h => by grw [Pi.smul_apply, n2_smul, h, mul_assoc]⟩
/-- Bounded densities that extend to the right, over about a quarter of the ring. -/
def SS : Submodule ℂ Fam where
  carrier := {a | ∃ (r : ℕ) (c : ℝ), ∀ᶠ C in big, a C ∈ C.seg (C.L / 4 + r) ∧ ∀ x, n2 (a C x) ≤ c}
  zero_mem' := ⟨0, 0, by simp⟩
  add_mem' := by
    --> ⊢ ∀ {a b : Fam}, a ∈ {a | ∃ r c, ∀ᶠ (C : Chain) in big, a C ∈ C.seg (C.L / 4 + r) ∧ ∀ (x : ZMod C.L), n2 (a C x) ≤ c} → b ∈ {a | ∃ r c, ∀ᶠ (C : Chain) in big, a C ∈ C.seg (C.L / 4 + r) ∧ ∀ (x : ZMod C.L), n2 (a C x) ≤ c} → a + b ∈ {a | ∃ r c, ∀ᶠ (C : Chain) in big, a C ∈ C.seg (C.L / 4 + r) ∧ ∀ (x : ZMod C.L), n2 (a C x) ≤ c}
    rintro a b ⟨r, c, h⟩ ⟨s, d, h'⟩
    --> a b : Fam;  c : ℝ
    --> h : ∀ᶠ (C : Chain) in big, a C ∈ C.seg (C.L / 4 + r) ∧ ∀ (x : ZMod C.L), n2 (a C x) ≤ c;  s : ℕ
    --> d : ℝ;  h' : ∀ᶠ (C : Chain) in big, b C ∈ C.seg (C.L / 4 + s) ∧ ∀ (x : ZMod C.L), n2 (b C x) ≤ d
    refine ⟨r + s, c + d, ?_⟩
    --> ⊢ ∀ᶠ (C : Chain) in big, (a + b) C ∈ C.seg (C.L / 4 + (r + s)) ∧ ∀ (x : ZMod C.L), n2 ((a + b) C x) ≤ c + d
    filter_upwards [h, h'] with C h h'
    --> h : a C ∈ C.seg (C.L / 4 + r) ∧ ∀ (x : ZMod C.L), n2 (a C x) ≤ c
    --> h' : b C ∈ C.seg (C.L / 4 + s) ∧ ∀ (x : ZMod C.L), n2 (b C x) ≤ d
    exact ⟨add_mem (seg_mono h.1 (by omega)) (seg_mono h'.1 (by omega)),
      fun x => (n2_add _ _).trans (add_le_add (h.2 x) (h'.2 x))⟩
  smul_mem' := by
    --> ⊢ ∀ (c : ℂ) {x : Fam}, x ∈ {a | ∃ r c, ∀ᶠ (C : Chain) in big, a C ∈ C.seg (C.L / 4 + r) ∧ ∀ (x : ZMod C.L), n2 (a C x) ≤ c} → c • x ∈ {a | ∃ r c, ∀ᶠ (C : Chain) in big, a C ∈ C.seg (C.L / 4 + r) ∧ ∀ (x : ZMod C.L), n2 (a C x) ≤ c}
    rintro s a ⟨r, c, h⟩
    --> s : ℂ;  a : Fam;  c : ℝ
    --> h : ∀ᶠ (C : Chain) in big, a C ∈ C.seg (C.L / 4 + r) ∧ ∀ (x : ZMod C.L), n2 (a C x) ≤ c
    --> ⊢ s • a ∈ {a | ∃ r c, ∀ᶠ (C : Chain) in big, a C ∈ C.seg (C.L / 4 + r) ∧ ∀ (x : ZMod C.L), n2 (a C x) ≤ c}
    exact ⟨r, ‖s‖ * c, h.mono fun C h => ⟨Submodule.smul_mem _ _ h.1, fun x => by
      --> h : a C ∈ C.seg (C.L / 4 + r) ∧ ∀ (x : ZMod C.L), n2 (a C x) ≤ c;  x : ZMod C.L
      --> ⊢ n2 ((s • a) C x) ≤ ‖s‖ * c
      simp only [Pi.smul_apply]; /-> ⊢ n2 (s • a C x) ≤ ‖s‖ * c -/ grw [n2_smul, h.2]⟩⟩
lemma ss_pre (p) (a : Fam) (h : a ∈ SS) : gpre p a ∈ SS :=
  let ⟨r, c, h⟩ := h
  ⟨r + 1, ‖p‖ * c, h.mono fun C h => ⟨seg_pre p _ h.1, fun x => (n2_mul _ _).trans
    (mul_le_mul (norm_site _ _) (h.2 _) (n2_nonneg _) (norm_nonneg _))⟩⟩
lemma psi_ss (hz : z ∈ P.strip) (j k) : P.psi z j k ∈ SS :=
  let ⟨c, _, h, _⟩ := psi_ql P hz j k
  ⟨0, c, .of_forall fun C => ⟨P.str_seg _ _ _ _, h C⟩⟩

lemma perp_pre {a : C.Fam} (h : a ∈ C.seg r) (hr : r < C.L) {p : M2} (hp : p.trace = 0) (x) :
    Perp x (C.pre p a x) := fun b hb => by
  --> ⊢ C.tau ((C.pre p) a x * b) = 0
  rw [pre_eq, mul_assoc, tau_site _ fun c => (seg_off h hr x c).mul_right (hb c), hp]; /-> ⊢ 0 / 2 * C.tau (a (x + 1) * b) = 0 -/ simp
lemma tau_aligned {a b : C.Fam} (ha : a ∈ C.seg r) (hb : b ∈ C.seg r) (hr : 2 * r ≤ C.L)
    (pa : ∀ x, Perp x (a x)) (pb : ∀ x, Perp x (b x)) :
    C.tau (star (∑ x, a x) * ∑ x, b x) = ∑ x, C.tau (star (a x) * b x) := by
  rw [star_sum, sum_mul_sum]; simp only [map_sum]
  --> ⊢ ∑ x, ∑ x_1, C.tau (star (a x) * b x_1) = ∑ x, C.tau (star (a x) * b x)
  refine sum_congr rfl fun x _ => sum_eq_single x (fun y _ e => ?_) (by simp)
  --> x : ZMod C.L;  x✝¹ : x ∈ univ;  y : ZMod C.L;  x✝ : y ∈ univ;  e : y ≠ x
  --> ⊢ C.tau (star (a x) * b y) = 0
  by_cases h : y ∈ arc x r
  --> h : y ∈ arc x r
  · obtain ⟨i, hi, h⟩ := h
    --> i : ℕ;  hi : i < r;  h : y = x + ↑i
    have i0 : i ≠ 0 := by rintro rfl; /-> hi : 0 < r;  h : y = x + ↑0  ⊢ False -/ exact e (by simpa using h)
    have := congrArg conj (pa x _ (loc_off (hb y) fun ⟨j, hj, h'⟩ => nat_ne (C := C) (i := i + j) (by omega) (by omega)
      (by push_cast; linear_combination -h - h')).star)
    --> this : (starRingEnd ℂ) (C.tau (a x * star (b y))) = (starRingEnd ℂ) 0
    rwa [← C.tau_star, star_mul, star_star, C.tau_comm, map_zero] at this
  --> h : y ∉ arc x r
  · rw [C.tau_comm]; /-> ⊢ C.tau (b y * star (a x)) = 0 -/ exact pb y _ (loc_off (ha x) h).star
lemma vv_aligned {a : Fam} (h : a ∈ SS) (hp : ∀ᶠ C in big, ∀ x, Perp x (a C x)) :
    (fun C => ∑ x, a C x : Seq) ∈ VV := by
  obtain ⟨r, c, h⟩ := h
  --> r : ℕ;  c : ℝ
  --> h : ∀ᶠ (C : Chain) in big, a C ∈ C.seg (C.L / 4 + r) ∧ ∀ (x : ZMod C.L), n2 (a C x) ≤ c
  refine ⟨|c|, abs_nonneg _, ?_⟩
  --> ⊢ ∀ᶠ (C : Chain) in big, n2 ((fun C => ∑ x, a C x) C) ≤ |c| * √↑C.L
  filter_upwards [h, hp, big_ge (4 * r)] with C h hp hr
  --> C : Chain;  h : a C ∈ C.seg (C.L / 4 + r) ∧ ∀ (x : ZMod C.L), n2 (a C x) ≤ c
  --> hp : ∀ (x : ZMod C.L), Perp x (a C x);  hr : 4 * r ≤ C.L  ⊢ n2 (∑ x, a C x) ≤ |c| * √↑C.L
  refine le_of_sq_le_sq ?_ (by positivity)
  --> ⊢ n2 (∑ x, a C x) ^ 2 ≤ (|c| * √↑C.L) ^ 2
  rw [n2_sq, tau_aligned h.1 h.1 (by omega) hp hp, Complex.re_sum]
  --> ⊢ ∑ i, (C.tau (star (a C i) * a C i)).re ≤ (|c| * √↑C.L) ^ 2
  simp only [← n2_sq]
  --> ⊢ ∑ x, n2 (a C x) ^ 2 ≤ (|c| * √↑C.L) ^ 2
  exact (sum_le_sum fun x _ => pow_le_pow_left₀ (n2_nonneg _) (h.2 x) 2).trans (by simp [mul_pow, mul_comm])
lemma vv_pre {a : Fam} (h : a ∈ SS) (i) : (fun C => ∑ x, C.pre (hl i) (a C) x : Seq) ∈ VV := by
  refine vv_aligned (ss_pre (hl i) a h) ?_
  --> ⊢ ∀ᶠ (C : Chain) in big, ∀ (x : ZMod C.L), Perp x ((C.pre (hl i)) (a C) x)
  obtain ⟨r, c, h⟩ := h
  --> r : ℕ;  c : ℝ
  --> h : ∀ᶠ (C : Chain) in big, a C ∈ C.seg (C.L / 4 + r) ∧ ∀ (x : ZMod C.L), n2 (a C x) ≤ c
  filter_upwards [h, big_ge (4 * r + 1)] with C h hr using perp_pre h.1 (by omega) (trace_hl i)

lemma bond_sz (x : ZMod C.L) : ad (P.bond x) (C.site (x + 1) sz) = P.jj x ∧ ad (P.bond x) (C.site x sz) = -P.jj x := by
  have e1 (u v) : ad (C.site x u * C.site (x + 1) v) (C.site (x + 1) sz) = C.site x u * C.site (x + 1) (ad v sz) := by
    simp only [ad_eq, map_sub, map_mul, mul_sub, ← mul_assoc, comm1]
  have e2 (u v) : ad (C.site x u * C.site (x + 1) v) (C.site x sz) = C.site x (u * sz - sz * u) * C.site (x + 1) v := by
    simp only [ad_eq, map_sub, map_mul, sub_mul, mul_assoc, comm1]
  simp only [Par.bond, two, map_sum, LinearMap.sum_apply, e1, e2]
  --> ⊢ ∑ x_1, (C.site x) (hl x_1) * (C.site (x + 1)) ((ad (P.hr x_1)) sz) = P.jj x ∧ ∑ x_1, (C.site x) (hl x_1 * sz - sz * hl x_1) * (C.site (x + 1)) (P.hr x_1) = -P.jj x
  refine ⟨rfl, ?_⟩
  --> ⊢ ∑ x_1, (C.site x) (hl x_1 * sz - sz * hl x_1) * (C.site (x + 1)) (P.hr x_1) = -P.jj x
  simp [P.jj_eq, Fin.sum_univ_three, hl, Par.hr, m_zz, m_zp, m_pz, m_zm, m_mz, -map_mul, add_mul, sub_mul]
  --> ⊢ ((P.q + P.q⁻¹) / 8) • (C.site (x + 1)) sz + -((P.q / 2) • ((C.site x) sp * (C.site (x + 1)) sm)) + (P.q⁻¹ / 2) • ((C.site x) sm * (C.site (x + 1)) sp) - (((P.q + P.q⁻¹) / 8) • (C.site (x + 1)) sz + (P.q / 2) • ((C.site x) sp * (C.site (x + 1)) sm) + -((P.q⁻¹ / 2) • ((C.site x) sm * (C.site (x + 1)) sp))) = P.q⁻¹ • ((C.site x) sm * (C.site (x + 1)) sp) - P.q • ((C.site x) sp * (C.site (x + 1)) sm)
  module
lemma H_sz (x : ZMod C.L) : ad (P.H C) (C.site x sz) = P.jj (x - 1) - P.jj x := by
  rw [Par.H, map_sum, LinearMap.sum_apply, Fintype.sum_eq_add (x - 1) x (by simp [one_ne]), (bond_sz P x).2,
    ← (bond_sz P (x - 1)).1, sub_add_cancel, ← sub_eq_add_neg]
  --> ⊢ ∀ (x_1 : ZMod C.L), x_1 ≠ x - 1 ∧ x_1 ≠ x → (ad (P.bond x_1)) ((C.site x) sz) = 0
  exact fun y hy => ad_zero (loc_off (S := {x}ᶜ) (two_loc _ _ hy.2 fun e => hy.1 (eq_sub_of_add_eq e)) (by simp) _).symm
lemma dens_seg (z j) : P.dens z j C ∈ C.seg (C.L / 4 + 1) := by
  rw [Par.dens, gstep]; /-> ⊢ (step C.pre (head z)) (fun k => P.psi z j k C) 0 ∈ C.seg (C.L / 4 + 1) -/ exact step_mem seg_pre _ (P.str_seg _ _ _) _
lemma cur_seg (z j) : P.cur z j C ∈ C.seg (C.L / 4 + 2) := by
  rw [Par.cur, gflux]; /-> ⊢ (flux P C.pre z fun k => P.psi z j k C) ∈ C.seg (C.L / 4 + 2) -/ exact flux_mem P seg_pre seg_pre _ (P.str_seg _ _ _)

lemma dipole (hz : z ∈ P.strip) (j : ℤ) : ∃ B ∈ VV, (fun C _ => ad (P.J C) (∑ x, P.dens z j C x) -
    (2 * j : ℂ) • ∑ x, P.cur z j C x - ad (P.H C) (B C) : Fam) ∈ S2 := by
  obtain ⟨c, c0, -, hc⟩ := dens_ql P hz j
  --> c : ℝ;  c0 : 0 ≤ c
  --> hc : ∀ (r : ℕ), ∃ K, ∀ (C : Chain) (x : ZMod C.L), ∃ b ∈ C.loc {p | ds (p - x) < r}, ‖b‖ ≤ K ∧ n2 (P.dens z j C x - b) ≤ c * P.rate z ^ r
  have r0 := P.rate_pos z
  --> r0 : 0 < P.rate z
  refine ⟨_, vv_aligned (a := fun C x => ∑ p, saw (p - x) • ad (C.site p sz) (P.dens z j C x))
    ⟨1, 2 * ‖sz‖ * c * (2 * ∑' n : ℕ, (1 + n : ℝ) ^ 2 * P.rate z ^ n), .of_forall fun C => ⟨fun x => ?_, fun x => ?_⟩⟩
    (.of_forall fun C x b hb => ?_), ?_⟩
  --> C : Chain;  x : ZMod C.L
  --> ⊢ (fun C x => ∑ p, saw (p - x) • (ad ((C.site p) sz)) (P.dens z j C x)) C x ∈ C.loc (arc x (C.L / 4 + 1))
  · refine sum_mem fun p _ => Subalgebra.smul_mem _ ?_ _
    --> p : ZMod C.L;  x✝ : p ∈ univ  ⊢ (ad ((C.site p) sz)) (P.dens z j C x) ∈ C.loc (arc x (C.L / 4 + 1))
    have h := dens_seg P (C := C) z j x
    --> h : P.dens z j C x ∈ C.loc (arc x (C.L / 4 + 1))
    by_cases e : p ∈ arc x (C.L / 4 + 1)
    --> e : p ∈ arc x (C.L / 4 + 1)
    · exact sub_mem (mul_mem (site_loc e _) h) (mul_mem h (site_loc e _))
    --> e : p ∉ arc x (C.L / 4 + 1)
    · rw [ad_zero (loc_off h e _)]; /-> ⊢ 0 ∈ C.loc (arc x (C.L / 4 + 1)) -/ exact zero_mem _
  --> C : Chain;  x : ZMod C.L
  --> ⊢ n2 ((fun C x => ∑ p, saw (p - x) • (ad ((C.site p) sz)) (P.dens z j C x)) C x) ≤ 2 * ‖sz‖ * c * (2 * ∑' (n : ℕ), (1 + ↑n) ^ 2 * P.rate z ^ n)
  · grw [← sum_ds (fun n => by positivity) (summable_sq r0.le (rate_lt hz)) x, mul_sum]
    --> ⊢ … ≤ ∑ i, 2 * ‖sz‖ * c * ((1 + ↑(ds (i - x))) ^ 2 * P.rate z ^ ds (i - x))
    refine (n2_sum _ _).trans (sum_le_sum fun p _ => ?_)
    --> p : ZMod C.L;  x✝ : p ∈ univ
    --> ⊢ n2 (saw (p - x) • …) ≤ 2 * ‖sz‖ * c * ((1 + ↑(ds (p - x))) ^ 2 * P.rate z ^ ds (p - x))
    obtain ⟨K, h⟩ := hc (ds (p - x))
    --> K : ℝ
    --> h : ∀ (C_1 : Chain) (x_1 : ZMod C_1.L), ∃ b ∈ C_1.loc {p_1 | ds (p_1 - x_1) < ds (p - x)}, ‖b‖ ≤ K ∧ n2 (P.dens z j C_1 x_1 - b) ≤ c * P.rate z ^ ds (p - x)
    obtain ⟨b, b1, -, b3⟩ := h C x
    --> b : C.A;  b1 : b ∈ C.loc {p_1 | ds (p_1 - x) < ds (p - x)}
    --> b3 : n2 (P.dens z j C x - b) ≤ c * P.rate z ^ ds (p - x)
    rw [← sub_zero (ad _ _), ← ad_zero (loc_off b1 (x := p) (by simp) sz), ← map_sub, n2_smul, norm_saw]
    --> ⊢ ↑(ds (p - x)) * n2 ((ad ((C.site p) sz)) (P.dens z j C x - b)) ≤ …
    grw [n2_ad, b3, norm_site]
    --> ⊢ ↑(ds (p - x)) * (2 * ‖sz‖ * (c * P.rate z ^ ds (p - x))) ≤ …
    calc _ ≤ (1 + ds (p - x) : ℝ) ^ 2 * (2 * ‖sz‖ * (c * P.rate z ^ ds (p - x))) := by
          gcongr; /-> ⊢ ↑(ds (p - x)) ≤ (1 + ↑(ds (p - x))) ^ 2 -/ nlinarith [sq_nonneg (1 / 2 + ds (p - x) : ℝ)]
      _ = _ := by ring
  --> C : Chain;  x : ZMod C.L;  b : C.A;  hb : Off x b
  --> ⊢ C.tau ((∑ p, saw (p - x) • (ad ((C.site p) sz)) (P.dens z j C x)) * b) = 0
  · have h : Perp x (P.dens z j C x) := fun b hb => by
      --> hb✝ : Off x b✝  ⊢ C.tau (P.dens z j C x * b) = 0
      rw [Par.dens, gstep, step_eq, Finset.sum_apply, sum_mul, map_sum]
      --> ⊢ ∑ x_1, C.tau ((C.pre (head z 0 x_1)) (P.psi z j (0 + dl x_1) C) x * b) = 0
      exact sum_eq_zero fun i _ => perp_pre (P.str_seg _ _ _ _) (by have := C.three; /-> i : Fin 3;  x✝ : i ∈ univ;  this : 3 ≤ C.L  ⊢ C.L / 4 < C.L -/ omega)
        (by fin_cases i <;> simp [head, mv, sp, sm, sz]) x b hb
    rw [sum_mul, map_sum]
    --> ⊢ ∑ x_1, C.tau (saw (x_1 - x) • (ad ((C.site x_1) sz)) (P.dens z j C x) * b) = 0
    refine sum_eq_zero fun p _ => ?_
    --> p : ZMod C.L;  x✝ : p ∈ univ  ⊢ C.tau (saw (p - x) • (ad ((C.site p) sz)) (P.dens z j C x) * b) = 0
    by_cases e : x = p
    --> e : x = p
    · simp [e, saw]
    --> e : ¬x = p
    rw [smul_mul_assoc, map_smul, C.tau_comm, tau_ad, C.tau_comm, h _, smul_zero]
    --> ⊢ Off x ((ad b) ((C.site p) sz))
    exact fun a => ((hb a).mul_right (C.comm _ _ _ _ e)).sub_right ((C.comm _ _ _ _ e).mul_right (hb a))
  --> ⊢ (fun C x => … - (ad (P.H C)) (∑ x, ∑ p, saw (p - x) • (ad ((C.site p) sz)) (P.dens z j C x))) ∈ S2
  have h1 : (fun C x => (C.L : ℂ) • (ad (P.H C) (P.dens z j C x) - (P.cur z j C (x - 1) - P.cur z j C x)) : Fam) ∈ S2 :=
    (Sm.mulL (conserved P hz j)).mono fun C x => by simp [n2_smul]
  have h2 := s2_ad (b := fun C x => ∑ p, (saw (p - x) / C.L) • C.site p sz) h1 (norm_nonneg sz) fun C x =>
    (norm_sum_le_of_le _ (n := fun _ => 1 * ‖sz‖) fun p _ => by
      --> C : Chain;  x p : ZMod C.L;  x✝ : p ∈ univ  ⊢ ‖(saw (p - x) / ↑C.L) • (C.site p) sz‖ ≤ 1 * ‖sz‖
      rw [norm_smul, norm_div, norm_saw]
      --> ⊢ ↑(ds (p - x)) / ‖↑C.L‖ * ‖(C.site p) sz‖ ≤ 1 * ‖sz‖
      gcongr
      --> ⊢ ↑(ds (p - x)) / ‖↑C.L‖ ≤ 1
      exacts [div_le_one_of_le₀ (by rw [Complex.norm_natCast]; exact_mod_cast (ZMod.natAbs_valMinAbs_le (p - x)).trans (Nat.div_le_self _ _) : (ds (p - x) : ℝ) ≤ _)
        (norm_nonneg _), norm_site _ _]).trans (by simp)
  --> h2 : (fun C x => (ad (∑ p, (saw (p - x) / ↑C.L) • (C.site p) sz)) (↑C.L • ((ad (P.H C)) (P.dens z j C x) - (P.cur z j C (x - 1) - P.cur z j C x)))) ∈ S2
  refine Sm.mono' (S2.neg_mem (s2_sum h2)) ((big_ge 40).mono fun C hC _ => le_of_eq (congrArg n2 ?_))
  --> C : Chain;  hC : 40 ≤ C.L;  x✝ : ZMod C.L
  --> ⊢ … C x✝ = (-fun C x => ∑ x, (ad (∑ p, (saw (p - x) / ↑C.L) • (C.site p) sz)) (↑C.L • ((ad (P.H C)) (P.dens z j C x) - (P.cur z j C (x - 1) - P.cur z j C x)))) C x✝
  have sf := dens_seg P (C := C) z j
  --> sf : P.dens z j C ∈ C.seg (C.L / 4 + 1)
  have sj := cur_seg P (C := C) z j
  --> sj : P.cur z j C ∈ C.seg (C.L / 4 + 2)
  have hq := charge_cur P (C := C) z j
  --> hq : ∀ (x : ZMod C.L), (ad C.S) (P.cur z j C x) = (2 * ↑j) • P.cur z j C x
  simp only [Pi.neg_apply]
  --> ⊢ (ad (P.J C)) (∑ x, P.dens z j C x) - (2 * ↑j) • ∑ x, P.cur z j C x - (ad (P.H C)) (∑ x, ∑ p, saw (p - x) • (ad ((C.site p) sz)) (P.dens z j C x)) = -∑ x, (ad (∑ p, (saw (p - x) / ↑C.L) • (C.site p) sz)) (↑C.L • ((ad (P.H C)) (P.dens z j C x) - (P.cur z j C (x - 1) - P.cur z j C x)))
  generalize P.dens z j C = f at sf
  --> f : C.Fam;  sf : f ∈ C.seg (C.L / 4 + 1)
  --> ⊢ (ad (P.J C)) (∑ x, f x) - (2 * ↑j) • ∑ x, P.cur z j C x - (ad (P.H C)) (∑ x, ∑ p, saw (p - x) • (ad ((C.site p) sz)) (f x)) = -∑ x, … (↑C.L • ((ad (P.H C)) (f x) - …))
  generalize P.cur z j C = u at sj hq
  --> u : C.Fam;  sj : u ∈ C.seg (C.L / 4 + 2);  hq : ∀ (x : ZMod C.L), (ad C.S) (u x) = (2 * ↑j) • u x
  --> ⊢ (ad (P.J C)) (∑ x, f x) - (2 * ↑j) • ∑ x, u x - … = -∑ x, … (↑C.L • ((ad (P.H C)) (f x) - (u (x - 1) - u x)))
  have d1 := ds_one (C := C)
  --> d1 : ds 1 ≤ 1
  have e1 (x) : ∑ p, saw (p - x) • ad (ad (P.H C) (C.site p sz)) (f x) = ad (P.J C) (f x) := by
    simp only [H_sz, map_sub, LinearMap.sub_apply]
    --> ⊢ ∑ x_1, saw (x_1 - x) • ((ad (P.jj (x_1 - 1))) (f x) - (ad (P.jj x_1)) (f x)) = (ad (P.J C)) (f x)
    rw [saw_parts (fun p => ad (P.jj p) (f x)), Par.J, map_sum, LinearMap.sum_apply, add_eq_left]
    --> ⊢ ∑ x_1, kink (x_1 - x) • (ad (P.jj x_1)) (f x) = 0
    refine sum_eq_zero fun p _ => ?_
    --> p : ZMod C.L;  x✝ : p ∈ univ  ⊢ kink (p - x) • (ad (P.jj p)) (f x) = 0
    by_cases h : 2 * (ds (p - x) + 1) < C.L
    --> h : 2 * (ds (p - x) + 1) < C.L
    · rw [kink_zero h, zero_smul]
    --> h : ¬2 * (ds (p - x) + 1) < C.L
    have t := ds_tri p (p + 1) x
    --> t : ds (p - x) ≤ ds (p - (p + 1)) + ds (p + 1 - x)
    simp only [sub_add_cancel_left, ds_neg] at t
    --> t : ds (p - x) ≤ ds 1 + ds (p + 1 - x)
    rw [ad_zero (a := P.jj p) (loc_comm (S := (arc x (C.L / 4 + 1))ᶜ) (two_loc _ _ (fun e => by have := arc_ds e; /-> e : p ∈ arc x (C.L / 4 + 1);  this : ds (p - x) < C.L / 4 + 1  ⊢ False -/ omega)
      fun e => by have := arc_ds e; omega) fun _ => loc_off (sf x)), smul_zero]
  have e2 (p) : ∑ x, saw (p - x) • ad (C.site p sz) (u (x - 1) - u x) = -∑ x, ad (C.site p sz) (u x) := by
    simp only [map_sub, smul_sub, sum_sub_distrib]
    --> ⊢ ∑ x, saw (p - x) • (ad ((C.site p) sz)) (u (x - 1)) - ∑ x, saw (p - x) • (ad ((C.site p) sz)) (u x) = -∑ x, (ad ((C.site p) sz)) (u x)
    rw [← Equiv.sum_comp (Equiv.addRight 1), ← sum_sub_distrib, ← sum_neg_distrib]
    --> ⊢ ∑ x, (saw (p - (Equiv.addRight 1) x) • (ad ((C.site p) sz)) (u ((Equiv.addRight 1) x - 1)) - …) = ∑ x, -(ad ((C.site p) sz)) (u x)
    refine sum_congr rfl fun x _ => ?_
    --> x : ZMod C.L;  x✝ : x ∈ univ  ⊢ … - … = -(ad ((C.site p) sz)) (u x)
    simp only [Equiv.coe_addRight, add_sub_cancel_right]
    --> ⊢ saw (p - (x + 1)) • (ad ((C.site p) sz)) (u x) - … = -(ad ((C.site p) sz)) (u x)
    by_cases e : p ∈ arc x (C.L / 4 + 2)
    --> e : p ∈ arc x (C.L / 4 + 2)
    · have t := ds_tri p x (x + 1)
      --> t : ds (p - (x + 1)) ≤ ds (p - x) + ds (x - (x + 1))
      simp only [sub_add_cancel_left, ds_neg] at t
      --> t : ds (p - (x + 1)) ≤ ds (p - x) + ds 1
      have := kink_zero (x := p - (x + 1)) (by have := arc_ds e; /-> this : ds (p - x) < C.L / 4 + 2  ⊢ 2 * (ds (p - (x + 1)) + 1) < C.L -/ omega)
      --> this : kink (p - (x + 1)) = 0
      rw [kink, show p - (x + 1) + 1 = p - x by ring] at this
      --> this : saw (p - x) - saw (p - (x + 1)) - 1 = 0
      linear_combination (norm := module) -this • ad (C.site p sz) (u x)
    --> e : p ∉ arc x (C.L / 4 + 2)
    · simp [ad_zero (loc_off (sj x) e _)]
  have e3 : ∑ x, ∑ p, saw (p - x) • ad (C.site p sz) (u (x - 1) - u x) = -((2 * j : ℂ) • ∑ x, u x) := by
    rw [sum_comm]; simp only [e2, smul_sum, ← hq, Chain.S, map_sum, LinearMap.sum_apply, sum_neg_distrib]
    --> ⊢ -∑ x, ∑ x_1, (ad ((C.site x) sz)) (u x_1) = -∑ x, ∑ d, (ad ((C.site d) sz)) (u x)
    rw [sum_comm]
  have L0 : (C.L : ℂ) ≠ 0 := by simp [NeZero.ne]
  simp only [map_sum, map_smul, LinearMap.sum_apply, LinearMap.smul_apply, smul_sum (r := (C.L : ℂ)), smul_smul,
    mul_div_cancel₀ _ L0, div_mul_cancel₀ _ L0]
  --> ⊢ ∑ x, (ad (P.J C)) (f x) - (2 * ↑j) • ∑ x, u x - ∑ x, ∑ x_1, saw (x_1 - x) • (ad (P.H C)) ((ad ((C.site x_1) sz)) (f x)) = -∑ x, ∑ x_1, saw (x_1 - x) • (ad ((C.site x_1) sz)) …
  simp only [map_sub _ (ad (P.H C) _), smul_sub (saw _), sum_sub_distrib, e3,
    ad_ad (P.H C), smul_add, sum_add_distrib, e1]
  --> ⊢ … - (∑ x, (ad (P.J C)) (f x) + ∑ x, ∑ x_1, saw (x_1 - x) • (ad ((C.site x_1) sz)) ((ad (P.H C)) (f x))) = -(∑ x, ∑ x_1, saw (x_1 - x) • (ad ((C.site x_1) sz)) ((ad (P.H C)) (f x)) - -((2 * ↑j) • ∑ x, u x))
  abel

lemma kernel_finite (hz : z ∈ P.strip) (h : 0 < z.im) (hE : (fun C => ∑ x, P.cur z P.m C x : Seq) ∈ VV)
    {ε : ℝ} (hε : 0 < ε) : ∀ᶠ T in atTop, ∀ᶠ C in big,
    ‖2 * P.m * C.tau (star (avg (P.H C) T (∑ x, P.cur z P.m C x)) * ∑ x, P.cur z P.m C x) -
      P.cc z * C.tau (star (avg (P.H C) T (P.J C)) * (∑ x, P.cur z 0 C x - ∑ x, P.cur (conj z) 0 C x))‖ ≤
      C.L * (10 * ε) := by
  have hw := strip_conj hz
  --> hw : (starRingEnd ℂ) z ∈ P.strip
  have r0 := P.rate_pos z
  --> r0 : 0 < P.rate z
  have r1 := rate_lt hz
  --> r1 : P.rate z < 1
  have dw := dens_ql P hw
  --> dw : ∀ (j : ℤ), P.dens ((starRingEnd ℂ) z) j ∈ QL (P.rate ((starRingEnd ℂ) z))
  have cw := cur_ql P hw
  --> cw : ∀ (j : ℤ), P.cur ((starRingEnd ℂ) z) j ∈ QL (P.rate ((starRingEnd ℂ) z))
  rw [P.rate_conj] at dw cw
  --> dw : ∀ (j : ℤ), P.dens ((starRingEnd ℂ) z) j ∈ QL (P.rate z)
  --> cw : ∀ (j : ℤ), P.cur ((starRingEnd ℂ) z) j ∈ QL (P.rate z)
  have l1 : Lin (P.dens z P.m) := by
    obtain ⟨c, c0, c1, -⟩ := dens_ql P hz P.m
    --> c : ℝ;  c0 : 0 ≤ c;  c1 : ∀ (C : Chain) (x : ZMod C.L), n2 (P.dens z (↑P.m) C x) ≤ c
    exact ⟨c, c0, .of_forall fun C x => (c1 C x).trans (le_mul_of_one_le_left c0 C.L1)⟩
  have l2 : Lin fun C _ => ∑ x, P.dens (conj z) (-P.m) C x := by
    obtain ⟨c, c0, c1, -⟩ := dw (-P.m)
    --> c : ℝ;  c0 : 0 ≤ c
    --> c1 : ∀ (C : Chain) (x : ZMod C.L), n2 (P.dens ((starRingEnd ℂ) z) (-↑P.m) C x) ≤ c
    exact ⟨c, c0, .of_forall fun C _ => n2_sumL (c1 C)⟩
  --> l2 : Lin fun C x => ∑ x, P.dens ((starRingEnd ℂ) z) (-↑P.m) C x
  have key := current_lemma P
    ((tight_ad r0 r1 (dw (-P.m)) (dens_ql P hz P.m)).add
      (tight_ql r0 r1 (Submodule.smul_mem _ (P.cc z) (sub_mem (dens_ql P hz 0) (dw 0)))))
    ((tight_ad r0 r1 (dw (-P.m)) (cur_ql P hz P.m)).add
      (tight_ql r0 r1 (Submodule.smul_mem _ (P.cc z) (sub_mem (cur_ql P hz 0) (cw 0)))))
    (mem_congr (S1.neg_mem (commutator P hz h)) fun C x => by
      --> C : Chain;  x : ZMod C.L
      --> ⊢ ∑ x, ((fun C x => (ad (∑ y, P.dens ((starRingEnd ℂ) z) (-↑P.m) C y)) (P.dens z (↑P.m) C x)) + P.cc z • (P.dens z 0 - P.dens ((starRingEnd ℂ) z) 0)) C x = (-fun C x => (ad (∑ x, P.dens z (↑P.m) C x)) (∑ x, P.dens ((starRingEnd ℂ) z) (-↑P.m) C x) - P.cc z • (∑ x, P.dens z 0 C x - ∑ x, P.dens ((starRingEnd ℂ) z) 0 C x)) C x
      simp only [Pi.add_apply, Pi.smul_apply, Pi.sub_apply, Pi.neg_apply, sum_add_distrib, ← map_sum,
        ← smul_sum, sum_sub_distrib]
      --> ⊢ … (∑ x, P.dens z (↑P.m) C x) + … = -((ad (∑ x, P.dens z (↑P.m) C x)) (∑ y, P.dens ((starRingEnd ℂ) z) (-↑P.m) C y) - P.cc z • (∑ x, P.dens z 0 C x - ∑ x, P.dens ((starRingEnd ℂ) z) 0 C x))
      rw [ad_swap]; /-> ⊢ -… + … = -((ad (∑ x, P.dens z (↑P.m) C x)) (∑ y, P.dens ((starRingEnd ℂ) z) (-↑P.m) C y) - P.cc z • (∑ x, P.dens z 0 C x - ∑ x, P.dens ((starRingEnd ℂ) z) 0 C x)) -/ abel)
    (mem_congr (S1.add_mem (S1.sub_mem (s1_ad (conserved_sum P hw (-P.m)) l1) (s1_ad (conserved P hz P.m) l2))
      (S1.smul_mem (P.cc z) (s1_of_s2 (S2.sub_mem (conserved P hz 0) (conserved P hw 0))))) fun C x => by
      --> C : Chain;  x : ZMod C.L  ⊢ (long)
      simp only [Pi.add_apply, Pi.smul_apply, Pi.sub_apply, map_add, map_smul]
      simp only [ad_eq, mul_sub, sub_mul, mul_assoc]; module) hε
  --> key : ∀ᶠ (T : ℝ) in atTop, ∀ᶠ (C : Chain) in big, ‖C.tau ((avg (P.H C) T) (P.J C) * ∑ x, ((fun C x => (ad (∑ y, P.dens ((starRingEnd ℂ) z) (-↑P.m) C y)) (P.cur z (↑P.m) C x)) + P.cc z • (P.cur z 0 - P.cur ((starRingEnd ℂ) z) 0)) C x)‖ ≤ ↑C.L * (8 * ε)
  obtain ⟨B, ⟨b, b0, hB⟩, hd⟩ := dipole P hw (-P.m)
  --> B : Seq
  --> hd : (fun C x => (ad (P.J C)) (∑ x, P.dens ((starRingEnd ℂ) z) (-↑P.m) C x) - (2 * ↑(-↑P.m)) • ∑ x, P.cur ((starRingEnd ℂ) z) (-↑P.m) C x - (ad (P.H C)) (B C)) ∈ S2
  --> b : ℝ;  b0 : 0 ≤ b;  hB : ∀ᶠ (C : Chain) in big, n2 (B C) ≤ b * √↑C.L
  obtain ⟨e, e0, hE⟩ := hE
  --> e : ℝ;  e0 : 0 ≤ e;  hE : ∀ᶠ (C : Chain) in big, n2 ((fun C => ∑ x, P.cur z (↑P.m) C x) C) ≤ e * √↑C.L
  have s0 := sz2_nonneg hl fun a => ad (P.hr a) sz
  --> s0 : 0 ≤ sz2 hl fun a => (ad (P.hr a)) sz
  filter_upwards [key, eventually_gt_atTop 0, eventually_ge_atTop (2 * b * e / ε)] with T key T0 T1
  --> T : ℝ
  --> key : ∀ᶠ (C : Chain) in big, ‖C.tau ((avg (P.H C) T) (P.J C) * ∑ x, ((fun C x => (ad (∑ y, P.dens ((starRingEnd ℂ) z) (-↑P.m) C y)) (P.cur z (↑P.m) C x)) + P.cc z • (P.cur z 0 - P.cur ((starRingEnd ℂ) z) 0)) C x)‖ ≤ ↑C.L * (8 * ε)
  --> T0 : 0 < T;  T1 : 2 * b * e / ε ≤ T
  filter_upwards [key, hB, hE, hd 0, Sm.mul (conserved_sum P hw (-P.m))
    (c := 2 * (sz2 hl fun a => ad (P.hr a) sz) * T) (by positivity) 1, big_real ((2 * e / ε) ^ 2)] with C key hB hE hd hF hL
  --> C : Chain
  --> key : ‖C.tau ((avg (P.H C) T) (P.J C) * ∑ x, ((fun C x => (ad (∑ y, P.dens ((starRingEnd ℂ) z) (-↑P.m) C y)) (P.cur z (↑P.m) C x)) + P.cc z • (P.cur z 0 - P.cur ((starRingEnd ℂ) z) 0)) C x)‖ ≤ ↑C.L * (8 * ε)
  --> hB : n2 (B C) ≤ b * √↑C.L;  hE : n2 (∑ x, P.cur z (↑P.m) C x) ≤ e * √↑C.L
  --> hd : ∀ (x : ZMod C.L), n2 (… - (ad (P.H C)) (B C)) * ↑C.L ^ 0 ≤ 1
  --> hF : ∀ (x : ZMod C.L), (2 * sz2 hl fun a => (ad (P.hr a)) sz) * T * n2 ((ad (P.H C)) (∑ x, P.dens ((starRingEnd ℂ) z) (-↑P.m) C x)) * ↑C.L ^ 1 ≤ 1
  --> hL : (2 * e / ε) ^ 2 ≤ ↑C.L
  have hd := hd 0
  --> hd : n2 ((ad (P.J C)) (∑ x, P.dens ((starRingEnd ℂ) z) (-↑P.m) C x) - (2 * ↑(-↑P.m)) • ∑ x, P.cur ((starRingEnd ℂ) z) (-↑P.m) C x - (ad (P.H C)) (B C)) * ↑C.L ^ 0 ≤ 1
  have hF := hF 0
  --> hF : (2 * sz2 hl fun a => (ad (P.hr a)) sz) * T * n2 ((ad (P.H C)) (∑ x, P.dens ((starRingEnd ℂ) z) (-↑P.m) C x)) * ↑C.L ^ 1 ≤ 1
  have st : ∑ x, P.cur (conj z) (-P.m) C x = -star (∑ x, P.cur z P.m C x) := by simp [star_cur]
  simp only [Pi.add_apply, Pi.smul_apply, Pi.sub_apply, sum_add_distrib, ← map_sum, ← smul_sum, sum_sub_distrib] at key
  --> key : ‖C.tau ((avg (P.H C) T) (P.J C) * (… (∑ x, P.cur z (↑P.m) C x) + P.cc z • (∑ x, P.cur z 0 C x - ∑ x, P.cur ((starRingEnd ℂ) z) 0 C x)))‖ ≤ ↑C.L * (8 * ε)
  simp only [st, pow_zero, mul_one] at hd
  --> hd : n2 (… - (2 * ↑(-↑P.m)) • -star (∑ x, P.cur z (↑P.m) C x) - (ad (P.H C)) (B C)) ≤ 1
  generalize ∑ x, P.cur z P.m C x = E at key hE hd ⊢
  --> E : C.A;  key : ‖C.tau ((avg (P.H C) T) (P.J C) * (… E + …))‖ ≤ ↑C.L * (8 * ε);  hE : n2 E ≤ e * √↑C.L
  --> hd : n2 (… - (2 * ↑(-↑P.m)) • -star E - (ad (P.H C)) (B C)) ≤ 1
  --> ⊢ ‖2 * ↑P.m * C.tau (star ((avg (P.H C) T) E) * E) - …‖ ≤ ↑C.L * (10 * ε)
  generalize ∑ x, P.dens (conj z) (-P.m) C x = F at key hd hF
  --> F : C.A;  key : ‖C.tau ((avg (P.H C) T) (P.J C) * ((ad F) E + …))‖ ≤ ↑C.L * (8 * ε)
  --> hd : n2 ((ad (P.J C)) F - (2 * ↑(-↑P.m)) • -star E - (ad (P.H C)) (B C)) ≤ 1
  --> hF : (2 * sz2 hl fun a => (ad (P.hr a)) sz) * T * n2 ((ad (P.H C)) F) * ↑C.L ^ 1 ≤ 1
  generalize ∑ x, P.cur z 0 C x - ∑ x, P.cur (conj z) 0 C x = Z at key ⊢
  --> Z : C.A;  key : ‖C.tau ((avg (P.H C) T) (P.J C) * ((ad F) E + P.cc z • Z))‖ ≤ ↑C.L * (8 * ε)
  --> ⊢ ‖… - P.cc z * C.tau (star ((avg (P.H C) T) (P.J C)) * Z)‖ ≤ ↑C.L * (10 * ε)
  have h1 : n2 (avg (P.H C) T (ad (P.J C) F) - ad (avg (P.H C) T (P.J C)) F) ≤ 1 := by
    have := n2_nonneg (ad (P.H C) F)
    --> this : 0 ≤ n2 ((ad (P.H C)) F)
    grw [avg_comm (P.star_H C) T0, show ‖P.J C‖ ≤ _ from norm_sum_two _ _]; /-> ⊢ 2 * (↑C.L * sz2 hl fun a => (ad (P.hr a)) sz) * (T * n2 ((ad (P.H C)) F)) ≤ 1 -/ linarith
  have h2 := (n2_avg (P.star_H C) T0 _).trans hd
  --> h2 : n2 ((avg (P.H C) T) ((ad (P.J C)) F - (2 * ↑(-↑P.m)) • -star E - (ad (P.H C)) (B C))) ≤ 1
  have h3 := (n2_ad_avg (P.star_H C) T0 (B C)).trans (mul_le_mul_of_nonneg_left hB (by positivity))
  --> h3 : n2 ((ad (P.H C)) ((avg (P.H C) T) (B C))) ≤ 2 / T * (b * √↑C.L)
  have h4 := (n2_sub _ _).trans (add_le_add ((n2_sub _ _).trans (add_le_add h1 h2)) h3)
  --> h4 : n2 ((avg (P.H C) T) ((ad (P.J C)) F) - (ad ((avg (P.H C) T) (P.J C))) F - (avg (P.H C) T) ((ad (P.J C)) F - (2 * ↑(-↑P.m)) • -star E - (ad (P.H C)) (B C)) - (ad (P.H C)) ((avg (P.H C) T) (B C))) ≤ 1 + 1 + 2 / T * (b * √↑C.L)
  have h5 := (tau_le _ _).trans (mul_le_mul h4 hE (n2_nonneg _) (by positivity))
  --> h5 : ‖C.tau (((avg (P.H C) T) ((ad (P.J C)) F) - (ad ((avg (P.H C) T) (P.J C))) F - (avg (P.H C) T) ((ad (P.J C)) F - (2 * ↑(-↑P.m)) • -star E - (ad (P.H C)) (B C)) - (ad (P.H C)) ((avg (P.H C) T) (B C))) * E)‖ ≤ (1 + 1 + 2 / T * (b * √↑C.L)) * (e * √↑C.L)
  refine le_trans (le_of_eq (congrArg norm ?_)) ((norm_add_le_of_le key h5).trans ?_)
  --> ⊢ … = C.tau ((avg (P.H C) T) (P.J C) * ((ad F) E + P.cc z • Z)) + C.tau (((avg (P.H C) T) ((ad (P.J C)) F) - (ad ((avg (P.H C) T) (P.J C))) F - (avg (P.H C) T) ((ad (P.J C)) F - (2 * ↑(-↑P.m)) • -star E - (ad (P.H C)) (B C)) - (ad (P.H C)) ((avg (P.H C) T) (B C))) * E)
  · simp only [avg_ad, avg_star (P.star_H C), P.star_J, map_neg, map_sub, map_smul, mul_add, map_add, tau_ad, sub_mul,
      neg_mul, smul_mul_assoc, mul_smul_comm, smul_eq_mul]
    push_cast; ring
  --> ⊢ ↑C.L * (8 * ε) + (1 + 1 + 2 / T * (b * √↑C.L)) * (e * √↑C.L) ≤ ↑C.L * (10 * ε)
  have a1 := (div_le_iff₀ hε).1 (Real.le_sqrt_of_sq_le hL)
  --> a1 : 2 * e ≤ √↑C.L * ε
  have a2 : 2 * b * e / T ≤ ε := by rw [div_le_iff₀ hε] at T1; rw [div_le_iff₀ T0]; /-> T1 : 2 * b * e ≤ T * ε  ⊢ 2 * b * e ≤ ε * T -/ linarith
  calc _ = C.L * (8 * ε) + 2 * e * √C.L + 2 * b * e / T * √C.L ^ 2 := by ring
    _ ≤ C.L * (8 * ε) + √C.L * ε * √C.L + ε * √C.L ^ 2 := by grw [a1, a2]
    _ = _ := by linear_combination 2 * ε * Real.sq_sqrt C.L0.le

end XXZ
end
/-! ## What the infinite chain provides: two Hilbert spaces and a few identities -/
noncomputable section
namespace XXZ
open Filter Topology ComplexConjugate Finset
variable (P : Par)

section
variable {M N : Type*} [AddCommGroup M] [Module ℂ M] [AddCommGroup N] [Module ℂ N]
variable (pre : M2 →ₗ[ℂ] M →ₗ[ℂ] M) (V : Fin 3 → M →ₗ[ℂ] N)
def hdV (a b : ℂ) (Φ : ℤ → M) : N := a • V 0 (Φ 0) + b • V 1 (Φ 1) + b • V 2 (Φ (-1))
def kV (i : Fin 3) : M →ₗ[ℂ] N := ∑ a, V a ∘ₗ pre (ad (P.hr a) (hl i))
def curV (z : ℂ) (Φ : ℤ → M) : N :=
  hdV (kV P pre V) (tt z) (bb z) Φ - hdV V (P.kap * bb z ^ 2) (-(P.kap * tt z * bb z)) Φ
/-- The commutator of `H` with a string whose spectral parameter changes from `z` to `w`. -/
def juncV (z w : ℂ) (i : ℕ) (Φ Ψ : ℤ → M) : N :=
  curV P pre V z ((step pre (P.lax z) ^ (i + 1)) Ψ) - curV P pre V z ((step pre (P.lax z) ^ i) Ψ) +
    hdV V (tt z) (bb z) ((step pre (P.lax z) ^ i) (junction P pre z (P.lax w) (P.lax' w) Φ))
end

structure Space where
  X : Type 1
  [i1 : NormedAddCommGroup X]
  [i2 : InnerProductSpace ℂ X]
attribute [instance] Space.i1 Space.i2

/-- `K` holds operators on a half line, `H` holds sums over translations, and `Pr` projects onto
those that are conserved. -/
structure Model where
  K : Space
  H : Space
  pre : M2 →ₗ[ℂ] K.X →ₗ[ℂ] K.X
  V : Fin 3 → K.X →ₗ[ℂ] H.X
  Pr : H.X →L[ℂ] H.X
  one : K.X
  psi : ℂ → ℤ → ℤ → K.X
  inner_pre : ∀ p p' a b, inner ℂ (pre p a) (pre p' b) = ip p p' * inner ℂ a b
  inner_V : ∀ i j a b, inner ℂ (V i a) (V j b) = ip (hl i) (hl j) * inner ℂ a b
  inner_Pr : ∀ a b, inner ℂ (Pr a) (Pr b) = inner ℂ (Pr a) b
  norm_one : ‖one‖ = 1
  fix : ∀ z ∈ P.strip, ∀ j, step pre (P.lax z) (psi z j) = psi z j
  wall : ∀ z ∈ P.strip, ∀ j k, (P.m : ℤ) ∣ k → psi z j k = if k = j then one else 0
  cons : ∀ z ∈ P.strip, ∀ j, Pr (hdV V (tt z) (bb z) (psi z j)) = hdV V (tt z) (bb z) (psi z j)
  junc : ∀ z ∈ P.strip, ∀ w ∈ P.strip, ∀ j i, Pr (juncV P pre V z w i (psi w j) (psi w j)) = 0
  kernel : ∀ z ∈ P.strip, 0 < z.im →
    2 * P.m * inner ℂ (Pr (curV P pre V z (psi z P.m))) (curV P pre V z (psi z P.m)) =
      P.m / (2 * Complex.sinh (P.m * (z - conj z))) * inner ℂ (Pr (kV P pre V 0 one))
        (curV P pre V z (psi z 0) - curV P pre V (conj z) (psi (conj z) 0))

namespace Model
variable {P} (M : Model P) {z w : ℂ}

lemma cont_of {A B : Space} (f : A.X →ₗ[ℂ] B.X) (c : ℂ) (h : ∀ a, inner ℂ (f a) (f a) = c * inner ℂ a a) :
    Continuous f := AddMonoidHomClass.continuous_of_bound f √‖c‖ fun a => by
  --> ⊢ ‖f a‖ ≤ √‖c‖ * ‖a‖
  have := congrArg norm (h a)
  --> this : ‖inner ℂ (f a) (f a)‖ = ‖c * inner ℂ a a‖
  refine le_of_sq_le_sq (le_of_eq ?_) (by positivity)
  --> ⊢ ‖f a‖ ^ 2 = (√‖c‖ * ‖a‖) ^ 2
  simpa [mul_pow] using this
def preL (p : M2) : M.K.X →L[ℂ] M.K.X := ⟨M.pre p, cont_of _ _ fun a => M.inner_pre p p a a⟩
def VL (i : Fin 3) : M.K.X →L[ℂ] M.H.X := ⟨M.V i, cont_of _ _ fun a => M.inner_V i i a a⟩
def KL (i : Fin 3) : M.K.X →L[ℂ] M.H.X := ∑ a, M.VL a ∘L M.preL (ad (P.hr a) (hl i))
lemma V_eq (i a) : M.V i a = M.VL i a := rfl
lemma kV_eq (i a) : kV P M.pre M.V i a = M.KL i a := by simp [kV, KL]; /-> ⊢ ∑ x, (M.V x) ((M.pre ((ad (P.hr x)) (hl i))) a) = ∑ i_1, (M.VL i_1) ((M.preL ((ad (P.hr i_1)) (hl i))) a) -/ rfl
abbrev L (z : ℂ) := step M.pre (P.lax z)

lemma inner_step (A B Φ Ψ k) : inner ℂ (step M.pre A Φ k) (step M.pre B Ψ k) =
    ∑ i, ∑ j, ip (A k i) (B k j) * inner ℂ (Φ (k + dl i)) (Ψ (k + dl j)) := by
  rw [step_eq, step_eq, sum_inner]; /-> ⊢ ∑ i, inner ℂ ((M.pre (A k i)) (Φ (k + dl i))) (∑ i, (M.pre (B k i)) (Ψ (k + dl i))) = … -/ simp only [inner_sum, M.inner_pre]
lemma inner_L (hz : z ∈ P.strip) (hw : w ∈ P.strip) (Φ Ψ k) : inner ℂ (M.L z Φ k) (M.L w Ψ k) =
    inner ℂ (Φ k) (Ψ k) + conj (P.mu k * bb z) * (P.mu k * bb w) / 2 *
      (inner ℂ (Φ (k + 1)) (Ψ (k + 1)) + inner ℂ (Φ (k - 1)) (Ψ (k - 1)) -
        2 * Complex.cosh (w - conj z) * inner ℂ (Φ k) (Ψ k)) :=
  (M.inner_step _ _ _ _ _).trans
    (gram_rec P (strip_cosh hz) (strip_cosh hw) (fun a b => inner ℂ (Φ a) (Ψ b)) k)
lemma decay (hz : z ∈ P.strip) {Φ : ℤ → M.K.X} {B : ℝ} (hB : ∀ k, ‖Φ k‖ ≤ B)
    (hw : ∀ k, (P.m : ℤ) ∣ k → Φ k = 0) (n : ℕ) (k) : ‖(M.L z ^ n) Φ k‖ ≤ B / √P.gap * P.rate z ^ n :=
  XXZ.decay hz (fun i k => ‖(M.L z ^ i) Φ k‖) B n (fun _ _ => norm_nonneg _) hB
    (fun k hk => by simp [hw k hk]) (fun i _ => ⟨fun a b => inner ℂ ((M.L z ^ i) Φ a) ((M.L z ^ i) Φ b),
      by simp, fun k => by rw [← M.inner_step, pow_succ' (M.L z)]; simp⟩) k
lemma decay_window (hz : z ∈ P.strip) {Φ : ℤ → M.K.X} (hw : ∀ k, (P.m : ℤ) ∣ k → Φ k = 0) (n : ℕ) {k : ℤ}
    (hk : k ∈ Icc 0 (P.m : ℤ)) :
    ‖(M.L z ^ n) Φ k‖ ≤ (∑ k ∈ Icc 0 (P.m : ℤ), ‖Φ k‖) / √P.gap * P.rate z ^ n := by
  have e : (M.L z ^ n) Φ k = (M.L z ^ n) (fun k => if k ∈ Icc 0 (P.m : ℤ) then Φ k else 0) k := by
    induction n generalizing k with
    --> ⊢ (M.L z ^ 0) Φ k = (M.L z ^ 0) (fun k => if k ∈ Icc 0 ↑P.m then Φ k else 0) k
    | zero => exact (if_pos hk).symm
    | succ n ih =>
      --> ih : ∀ {k : ℤ}, k ∈ Icc 0 ↑P.m → (M.L z ^ n) Φ k = (M.L z ^ n) (fun k => if k ∈ Icc 0 ↑P.m then Φ k else 0) k
      --> ⊢ (M.L z ^ (n + 1)) Φ k = (M.L z ^ (n + 1)) (fun k => if k ∈ Icc 0 ↑P.m then Φ k else 0) k
      simp only [pow_succ', Module.End.mul_apply]
      --> ⊢ (M.L z) ((M.L z ^ n) Φ) k = (M.L z) ((M.L z ^ n) fun k => if k ∈ Icc 0 ↑P.m then Φ k else 0) k
      by_cases h : (P.m : ℤ) ∣ k
      --> h : ↑P.m ∣ k
      · rw [step_wall _ _ _ _ h, step_wall _ _ _ _ h, ih hk]
      --> h : ¬↑P.m ∣ k
      · have : k ≠ 0 := by rintro rfl; /-> hk : 0 ∈ Icc 0 ↑P.m;  h : ¬↑P.m ∣ 0  ⊢ False -/ simp at h
        have : k ≠ P.m := by rintro rfl; /-> hk : ↑P.m ∈ Icc 0 ↑P.m;  h : ¬↑P.m ∣ ↑P.m;  this : ↑P.m ≠ 0  ⊢ False -/ simp at h
        rw [step_eq, step_eq]
        --> ⊢ ∑ i, (M.pre (P.lax z k i)) ((M.L z ^ n) Φ (k + dl i)) = ∑ i, (M.pre (P.lax z k i)) ((M.L z ^ n) (fun k => if k ∈ Icc 0 ↑P.m then Φ k else 0) (k + dl i))
        refine sum_congr rfl fun i _ => congrArg _ (ih ?_)
        --> i : Fin 3;  x✝ : i ∈ univ  ⊢ k + dl i ∈ Icc 0 ↑P.m
        fin_cases i <;> simp [dl] at hk ⊢ <;> omega
  rw [e]
  --> ⊢ ‖(M.L z ^ n) (fun k => if k ∈ Icc 0 ↑P.m then Φ k else 0) k‖ ≤ …
  refine M.decay hz (fun k => ?_) (fun k hk => by simp [hw k hk]) n k
  --> hk : k✝ ∈ Icc 0 ↑P.m
  --> e : (M.L z ^ n) Φ k✝ = (M.L z ^ n) (fun k => if k ∈ Icc 0 ↑P.m then Φ k else 0) k✝
  --> ⊢ ‖if k ∈ Icc 0 ↑P.m then Φ k else 0‖ ≤ ∑ k ∈ Icc 0 ↑P.m, ‖Φ k‖
  split_ifs with h
  --> h : k ∈ Icc 0 ↑P.m  ⊢ ‖Φ k‖ ≤ ∑ k ∈ Icc 0 ↑P.m, ‖Φ k‖
  · exact single_le_sum (fun k _ => norm_nonneg (Φ k)) h
  --> h : k ∉ Icc 0 ↑P.m  ⊢ ‖0‖ ≤ ∑ k ∈ Icc 0 ↑P.m, ‖Φ k‖
  · rw [norm_zero]; /-> ⊢ 0 ≤ ∑ k ∈ Icc 0 ↑P.m, ‖Φ k‖ -/ positivity
lemma fix_pow (hz : z ∈ P.strip) (j) (n : ℕ) : (M.L z ^ n) (M.psi z j) = M.psi z j := by
  rw [Module.End.pow_apply]; /-> ⊢ (⇑(M.L z))^[n] (M.psi z j) = M.psi z j -/ exact Function.iterate_fixed (M.fix z hz j) n
lemma bb_ne (hz : z ∈ P.strip) : bb z ≠ 0 := by simpa [bb] using strip_cosh hz
lemma not_wall (j : ℤ) {i : ℤ} (h0 : 0 < i) (h1 : i < P.m) : ¬ (P.m : ℤ) ∣ P.m * j + i := fun h => by
  --> ⊢ False
  have := Int.le_of_dvd h0 ((dvd_add_right (dvd_mul_right _ _)).1 h); /-> this : ↑P.m ≤ i -/ omega
lemma helmholtz (hz : z ∈ P.strip) (j) {k : ℤ} (hk : ¬ (P.m : ℤ) ∣ k) :
    ‖M.psi z j (k + 1)‖ ^ 2 + ‖M.psi z j (k - 1)‖ ^ 2 = 2 * Real.cos (2 * z.im) * ‖M.psi z j k‖ ^ 2 := by
  have e := M.inner_L hz hz (M.psi z j) (M.psi z j) k
  --> e : inner ℂ ((M.L z) (M.psi z j) k) ((M.L z) (M.psi z j) k) = inner ℂ (M.psi z j k) (M.psi z j k) + (starRingEnd ℂ) (P.mu k * bb z) * (P.mu k * bb z) / 2 * (inner ℂ (M.psi z j (k + 1)) (M.psi z j (k + 1)) + inner ℂ (M.psi z j (k - 1)) (M.psi z j (k - 1)) - 2 * Complex.cosh (z - (starRingEnd ℂ) z) * inner ℂ (M.psi z j k) (M.psi z j k))
  rw [L, M.fix z hz, Complex.sub_conj, Complex.cosh_mul_I] at e
  --> e : inner ℂ (M.psi z j k) (M.psi z j k) = inner ℂ (M.psi z j k) (M.psi z j k) + … * (… - 2 * Complex.cos ↑(2 * z.im) * inner ℂ (M.psi z j k) (M.psi z j k))
  apply Complex.ofReal_injective
  --> ⊢ ↑(‖M.psi z j (k + 1)‖ ^ 2 + ‖M.psi z j (k - 1)‖ ^ 2) = ↑(2 * Real.cos (2 * z.im) * ‖M.psi z j k‖ ^ 2)
  simpa [bb_ne hz, P.mu_zero, hk, sub_eq_zero] using e
lemma psi_window (hz : z ∈ P.strip) (j l : ℤ) {i : ℕ} (h0 : 0 < i) (hi : i < P.m) :
    2 * (Real.cos (2 * z.im) - Real.cos (Real.pi / P.m)) * (P.gap * ‖M.psi z j (P.m * l + i)‖ ^ 2) ≤
      ‖M.psi z j (P.m * l)‖ ^ 2 + ‖M.psi z j (P.m * l + P.m)‖ ^ 2 := by
  have c0 := sub_pos.2 (strip_cos hz)
  --> c0 : 0 < Real.cos (2 * z.im) - Real.cos (Real.pi / ↑P.m)
  have hs (i : ℕ) (h : i < P.m) := P.wt_eq l i (by omega) (by omega)
  --> hs : ∀ i < P.m, P.wt (↑P.m * l + ↑i) = Real.sin (↑↑i * (Real.pi / ↑P.m))
  have hm : P.m * (Real.pi / P.m) = Real.pi := by have := P.m2; field_simp
  simp only [Int.cast_natCast] at hs
  --> hs : ∀ i < P.m, P.wt (↑P.m * l + ↑i) = Real.sin (↑i * (Real.pi / ↑P.m))
  generalize Real.pi / P.m = a at *
  --> a : ℝ;  c0 : 0 < Real.cos (2 * z.im) - Real.cos a;  hm : ↑P.m * a = Real.pi
  --> hs : ∀ i < P.m, P.wt (↑P.m * l + ↑i) = Real.sin (↑i * a)
  --> ⊢ 2 * (Real.cos (2 * z.im) - Real.cos a) * … ≤ …
  have key (n : ℕ) (hn : n < P.m) : 2 * (Real.cos (2 * z.im) - Real.cos a) *
      ∑ i ∈ range (n + 1), Real.sin (i * a) * ‖M.psi z j (P.m * l + i)‖ ^ 2 =
      Real.sin a * ‖M.psi z j (P.m * l)‖ ^ 2 + Real.sin (n * a) * ‖M.psi z j (P.m * l + (n + 1 : ℕ))‖ ^ 2 -
        Real.sin ((n + 1 : ℕ) * a) * ‖M.psi z j (P.m * l + n)‖ ^ 2 := by
    induction n with
    --> hn : 0 < P.m
    --> ⊢ … * ∑ i ∈ range (0 + 1), … = … + Real.sin (↑0 * a) * ‖M.psi z j (↑P.m * l + ↑(0 + 1))‖ ^ 2 - Real.sin (↑(0 + 1) * a) * ‖M.psi z j (↑P.m * l + ↑0)‖ ^ 2
    | zero => simp
    | succ n ih =>
      --> ih : n < P.m → 2 * (Real.cos (2 * z.im) - Real.cos a) * ∑ i ∈ range (n + 1), Real.sin (↑i * a) * ‖M.psi z j (↑P.m * l + ↑i)‖ ^ 2 = Real.sin a * ‖M.psi z j (↑P.m * l)‖ ^ 2 + Real.sin (↑n * a) * ‖M.psi z j (↑P.m * l + ↑(n + 1))‖ ^ 2 - Real.sin (↑(n + 1) * a) * ‖M.psi z j (↑P.m * l + ↑n)‖ ^ 2
      --> hn : n + 1 < P.m
      --> ⊢ … * ∑ i ∈ range (n + 1 + 1), … = … + Real.sin (↑(n + 1) * a) * ‖M.psi z j (↑P.m * l + ↑(n + 1 + 1))‖ ^ 2 - Real.sin (↑(n + 1 + 1) * a) * …
      have e := M.helmholtz hz j (not_wall l (i := n + 1) (by omega) (by omega))
      --> e : ‖M.psi z j (↑P.m * l + (↑n + 1) + 1)‖ ^ 2 + ‖M.psi z j (↑P.m * l + (↑n + 1) - 1)‖ ^ 2 = 2 * Real.cos (2 * z.im) * ‖M.psi z j (↑P.m * l + (↑n + 1))‖ ^ 2
      rw [sum_range_succ, mul_add, ih (by omega), show n * a = (n + 1) * a - a by ring]
      --> ⊢ … + Real.sin ((↑n + 1) * a - a) * … - Real.sin (↑(n + 1) * a) * ‖M.psi z j (↑P.m * l + ↑n)‖ ^ 2 + 2 * (Real.cos (2 * z.im) - Real.cos a) * (Real.sin (↑(n + 1) * a) * ‖M.psi z j (↑P.m * l + ↑(n + 1))‖ ^ 2) = Real.sin a * ‖M.psi z j (↑P.m * l)‖ ^ 2 + Real.sin (↑(n + 1) * a) * ‖M.psi z j (↑P.m * l + ↑(n + 1 + 1))‖ ^ 2 - Real.sin (↑(n + 1 + 1) * a) * ‖M.psi z j (↑P.m * l + ↑(n + 1))‖ ^ 2
      push_cast
      --> ⊢ … + Real.sin ((↑n + 1) * a - a) * ‖M.psi z j (↑P.m * l + (↑n + 1))‖ ^ 2 - Real.sin ((↑n + 1) * a) * ‖M.psi z j (↑P.m * l + ↑n)‖ ^ 2 + … * (Real.sin ((↑n + 1) * a) * ‖M.psi z j (↑P.m * l + (↑n + 1))‖ ^ 2) = … + Real.sin ((↑n + 1) * a) * ‖M.psi z j (↑P.m * l + (↑n + 1 + 1))‖ ^ 2 - Real.sin ((↑n + 1 + 1) * a) * ‖M.psi z j (↑P.m * l + (↑n + 1))‖ ^ 2
      simp only [← add_assoc, add_sub_cancel_right, add_mul (n + 1 : ℝ), one_mul, Real.sin_add, Real.sin_sub] at e ⊢
      --> e : ‖M.psi z j (↑P.m * l + ↑n + 1 + 1)‖ ^ 2 + ‖M.psi z j (↑P.m * l + ↑n)‖ ^ 2 = 2 * Real.cos (2 * z.im) * ‖M.psi z j (↑P.m * l + ↑n + 1)‖ ^ 2
      --> ⊢ … + (Real.sin ((↑n + 1) * a) * Real.cos a - Real.cos ((↑n + 1) * a) * Real.sin a) * ‖M.psi z j (↑P.m * l + ↑n + 1)‖ ^ 2 - … + … * (Real.sin ((↑n + 1) * a) * ‖M.psi z j (↑P.m * l + ↑n + 1)‖ ^ 2) = … + Real.sin ((↑n + 1) * a) * ‖M.psi z j (↑P.m * l + ↑n + 1 + 1)‖ ^ 2 - (Real.sin ((↑n + 1) * a) * Real.cos a + Real.cos ((↑n + 1) * a) * Real.sin a) * ‖M.psi z j (↑P.m * l + ↑n + 1)‖ ^ 2
      linear_combination -Real.sin ((n + 1) * a) * e
  have e := key (P.m - 1) (by omega)
  --> e : 2 * (Real.cos (2 * z.im) - Real.cos a) * ∑ i ∈ range (P.m - 1 + 1), Real.sin (↑i * a) * ‖M.psi z j (↑P.m * l + ↑i)‖ ^ 2 = Real.sin a * ‖M.psi z j (↑P.m * l)‖ ^ 2 + Real.sin (↑(P.m - 1) * a) * ‖M.psi z j (↑P.m * l + ↑(P.m - 1 + 1))‖ ^ 2 - Real.sin (↑(P.m - 1 + 1) * a) * ‖M.psi z j (↑P.m * l + ↑(P.m - 1))‖ ^ 2
  rw [Nat.sub_add_cancel (by omega), hm, Real.sin_pi, zero_mul, sub_zero] at e
  --> e : … * ∑ i ∈ range P.m, … = … + Real.sin (↑(P.m - 1) * a) * ‖M.psi z j (↑P.m * l + ↑P.m)‖ ^ 2
  refine le_trans ?_ (e.trans_le (by grw [Real.sin_le_one, Real.sin_le_one]; /-> ⊢ 1 * ‖M.psi z j (↑P.m * l)‖ ^ 2 + 1 * ‖M.psi z j (↑P.m * l + ↑P.m)‖ ^ 2 ≤ … -/ simp))
  --> ⊢ … ≤ 2 * (Real.cos (2 * z.im) - Real.cos a) * ∑ i ∈ range P.m, Real.sin (↑i * a) * ‖M.psi z j (↑P.m * l + ↑i)‖ ^ 2
  gcongr
  --> ⊢ P.gap * ‖M.psi z j (↑P.m * l + ↑i)‖ ^ 2 ≤ ∑ i ∈ range P.m, Real.sin (↑i * a) * ‖M.psi z j (↑P.m * l + ↑i)‖ ^ 2
  refine le_trans ?_ (single_le_sum (fun i hi => mul_nonneg (hs i (mem_range.1 hi) ▸ P.wt_nonneg _) (sq_nonneg _))
    (mem_range.2 hi))
  --> ⊢ P.gap * ‖M.psi z j (↑P.m * l + ↑i)‖ ^ 2 ≤ Real.sin (↑i * a) * ‖M.psi z j (↑P.m * l + ↑i)‖ ^ 2
  rw [← hs i hi]; gcongr; /-> ⊢ P.gap ≤ P.wt (↑P.m * l + ↑i) -/ exact (P.gap_le (not_wall l (by omega) (by omega))).2
lemma wall_le (hz : z ∈ P.strip) (j) {k : ℤ} (hk : (P.m : ℤ) ∣ k) : ‖M.psi z j k‖ ^ 2 ≤ 1 := by
  rw [M.wall z hz j k hk]; /-> ⊢ ‖if k = j then M.one else 0‖ ^ 2 ≤ 1 -/ split_ifs <;> simp [M.norm_one]
def _root_.XXZ.Par.size (P : Par) (y : ℝ) : ℝ := 1 + (P.gap * (Real.cos (2 * y) - Real.cos (Real.pi / P.m)))⁻¹
lemma psi_le (hz : z ∈ P.strip) (j k) : ‖M.psi z j k‖ ^ 2 ≤ P.size z.im := by
  have c0 := sub_pos.2 (strip_cos hz)
  --> c0 : 0 < Real.cos (2 * z.im) - Real.cos (Real.pi / ↑P.m)
  have := P.gap_pos
  --> this : 0 < P.gap
  obtain ⟨l, i, rfl, hi⟩ := P.split k
  --> l : ℤ;  i : ℕ;  hi : i < P.m  ⊢ ‖M.psi z j (↑P.m * l + ↑i)‖ ^ 2 ≤ P.size z.im
  rcases i.eq_zero_or_pos with rfl | h0
  --> hi : 0 < P.m  ⊢ ‖M.psi z j (↑P.m * l + ↑0)‖ ^ 2 ≤ P.size z.im
  · exact le_add_of_le_of_nonneg (M.wall_le hz j (by simp)) (by positivity)
  --> h0 : i > 0
  refine le_add_of_nonneg_of_le zero_le_one ?_
  --> ⊢ ‖M.psi z j (↑P.m * l + ↑i)‖ ^ 2 ≤ (P.gap * (Real.cos (2 * z.im) - Real.cos (Real.pi / ↑P.m)))⁻¹
  rw [← one_div, le_div_iff₀ (by positivity)]
  --> ⊢ ‖M.psi z j (↑P.m * l + ↑i)‖ ^ 2 * (P.gap * (Real.cos (2 * z.im) - Real.cos (Real.pi / ↑P.m))) ≤ 1
  linarith [M.psi_window hz j l h0 hi, M.wall_le hz j (k := P.m * l) (by simp),
    M.wall_le hz j (k := P.m * l + P.m) (by simp)]
lemma psi_neg (hz : z ∈ P.strip) (k : ℤ) (hk : k ≤ 0) : M.psi z P.m k = 0 := by
  have c0 := sub_pos.2 (strip_cos hz)
  --> c0 : 0 < Real.cos (2 * z.im) - Real.cos (Real.pi / ↑P.m)
  have := P.gap_pos
  --> this : 0 < P.gap
  obtain ⟨l, i, rfl, hi⟩ := P.split k
  --> l : ℤ;  i : ℕ;  hi : i < P.m;  hk : ↑P.m * l + ↑i ≤ 0  ⊢ M.psi z (↑P.m) (↑P.m * l + ↑i) = 0
  rcases i.eq_zero_or_pos with rfl | h0
  --> hi : 0 < P.m;  hk : ↑P.m * l + ↑0 ≤ 0  ⊢ M.psi z (↑P.m) (↑P.m * l + ↑0) = 0
  · rw [M.wall z hz _ _ (by simp), if_neg (by omega)]
  --> h0 : i > 0
  have e := M.psi_window hz P.m l h0 hi
  --> e : 2 * (Real.cos (2 * z.im) - Real.cos (Real.pi / ↑P.m)) * (P.gap * ‖M.psi z (↑P.m) (↑P.m * l + ↑i)‖ ^ 2) ≤ ‖M.psi z (↑P.m) (↑P.m * l)‖ ^ 2 + ‖M.psi z (↑P.m) (↑P.m * l + ↑P.m)‖ ^ 2
  rw [M.wall z hz _ (P.m * l) (by simp), M.wall z hz _ (P.m * l + P.m) (by simp), if_neg (by omega),
    if_neg (by omega)] at e
  --> e : … ≤ ‖0‖ ^ 2 + ‖0‖ ^ 2
  by_contra h
  --> h : ¬M.psi z (↑P.m) (↑P.m * l + ↑i) = 0  ⊢ False
  exact e.not_gt (lt_of_eq_of_lt (b := 0) (by simp) (by positivity))
lemma psi_one (hz : z ∈ P.strip) :
    Real.sin (P.m * (2 * z.im)) * ‖M.psi z P.m 1‖ ^ 2 = Real.sin (2 * z.im) := by
  have key (n : ℕ) (hn : n ≤ P.m) :
      Real.sin (n * (2 * z.im)) * ‖M.psi z P.m 1‖ ^ 2 = Real.sin (2 * z.im) * ‖M.psi z P.m n‖ ^ 2 := by
    induction n using Nat.twoStepInduction with
    --> hn : 0 ≤ P.m
    --> ⊢ Real.sin (↑0 * (2 * z.im)) * ‖M.psi z (↑P.m) 1‖ ^ 2 = Real.sin (2 * z.im) * ‖M.psi z ↑P.m ↑0‖ ^ 2
    | zero => simp [M.psi_neg hz]
    --> hn : 1 ≤ P.m
    --> ⊢ Real.sin (↑1 * (2 * z.im)) * ‖M.psi z (↑P.m) 1‖ ^ 2 = Real.sin (2 * z.im) * ‖M.psi z ↑P.m ↑1‖ ^ 2
    | one => simp
    | more n h0 h1 =>
      --> h0 : n ≤ P.m → Real.sin (↑n * (2 * z.im)) * ‖M.psi z (↑P.m) 1‖ ^ 2 = Real.sin (2 * z.im) * ‖M.psi z ↑P.m ↑n‖ ^ 2
      --> h1 : n + 1 ≤ P.m → Real.sin (↑(n + 1) * (2 * z.im)) * ‖M.psi z (↑P.m) 1‖ ^ 2 = Real.sin (2 * z.im) * ‖M.psi z ↑P.m ↑(n + 1)‖ ^ 2
      --> hn : n + 2 ≤ P.m
      --> ⊢ Real.sin (↑(n + 2) * (2 * z.im)) * ‖M.psi z (↑P.m) 1‖ ^ 2 = Real.sin (2 * z.im) * ‖M.psi z ↑P.m ↑(n + 2)‖ ^ 2
      have e := M.helmholtz hz P.m (not_wall 0 (i := n + 1) (by omega) (by omega))
      --> e : ‖M.psi z (↑P.m) (↑P.m * 0 + (↑n + 1) + 1)‖ ^ 2 + ‖M.psi z (↑P.m) (↑P.m * 0 + (↑n + 1) - 1)‖ ^ 2 = 2 * Real.cos (2 * z.im) * ‖M.psi z (↑P.m) (↑P.m * 0 + (↑n + 1))‖ ^ 2
      have h0 := h0 (by omega)
      --> h0 : Real.sin (↑n * (2 * z.im)) * ‖M.psi z (↑P.m) 1‖ ^ 2 = Real.sin (2 * z.im) * ‖M.psi z ↑P.m ↑n‖ ^ 2
      have h1 := h1 (by omega)
      --> h1 : Real.sin (↑(n + 1) * (2 * z.im)) * ‖M.psi z (↑P.m) 1‖ ^ 2 = Real.sin (2 * z.im) * ‖M.psi z ↑P.m ↑(n + 1)‖ ^ 2
      generalize 2 * z.im = a at *
      --> a : ℝ
      --> h0✝ : n ≤ P.m → Real.sin (↑n * a) * ‖M.psi z (↑P.m) 1‖ ^ 2 = Real.sin a * ‖M.psi z ↑P.m ↑n‖ ^ 2
      --> h1✝ : n + 1 ≤ P.m → Real.sin (↑(n + 1) * a) * ‖M.psi z (↑P.m) 1‖ ^ 2 = Real.sin a * ‖M.psi z ↑P.m ↑(n + 1)‖ ^ 2
      --> e : … = 2 * Real.cos a * …
      --> h0 : Real.sin (↑n * a) * ‖M.psi z (↑P.m) 1‖ ^ 2 = Real.sin a * ‖M.psi z ↑P.m ↑n‖ ^ 2
      --> h1 : Real.sin (↑(n + 1) * a) * ‖M.psi z (↑P.m) 1‖ ^ 2 = Real.sin a * ‖M.psi z ↑P.m ↑(n + 1)‖ ^ 2
      --> ⊢ Real.sin (↑(n + 2) * a) * ‖M.psi z (↑P.m) 1‖ ^ 2 = Real.sin a * ‖M.psi z ↑P.m ↑(n + 2)‖ ^ 2
      push_cast at h1 ⊢
      --> h1 : Real.sin ((↑n + 1) * a) * ‖M.psi z (↑P.m) 1‖ ^ 2 = Real.sin a * ‖M.psi z (↑P.m) (↑n + 1)‖ ^ 2
      --> ⊢ Real.sin ((↑n + 2) * a) * ‖M.psi z (↑P.m) 1‖ ^ 2 = Real.sin a * ‖M.psi z (↑P.m) (↑n + 2)‖ ^ 2
      rw [show n * a = (n + 1) * a - a by ring, Real.sin_sub] at h0
      --> h0 : (Real.sin ((↑n + 1) * a) * Real.cos a - Real.cos ((↑n + 1) * a) * Real.sin a) * ‖M.psi z (↑P.m) 1‖ ^ 2 = Real.sin a * ‖M.psi z ↑P.m ↑n‖ ^ 2
      rw [show (n + 2) * a = (n + 1) * a + a by ring, Real.sin_add, show (n + 2 : ℤ) = n + 1 + 1 by ring]
      --> ⊢ (Real.sin ((↑n + 1) * a) * Real.cos a + Real.cos ((↑n + 1) * a) * Real.sin a) * ‖M.psi z (↑P.m) 1‖ ^ 2 = Real.sin a * ‖M.psi z (↑P.m) (↑n + 1 + 1)‖ ^ 2
      simp only [mul_zero, zero_add, add_sub_cancel_right] at e
      --> e : ‖M.psi z (↑P.m) (↑n + 1 + 1)‖ ^ 2 + ‖M.psi z ↑P.m ↑n‖ ^ 2 = 2 * Real.cos a * ‖M.psi z (↑P.m) (↑n + 1)‖ ^ 2
      linear_combination 2 * Real.cos a * h1 - h0 - Real.sin a * e
  simpa [M.wall z hz, M.norm_one] using key P.m le_rfl

lemma hd_neg {Φ : ℤ → M.K.X} (h : ∀ k ≤ 0, Φ k = 0) (a b) : hdV M.V a b Φ = b • M.VL 1 (Φ 1) := by
  simp [hdV, h, V_eq]
lemma cur_neg {Φ : ℤ → M.K.X} (h : ∀ k ≤ 0, Φ k = 0) (z) :
    curV P M.pre M.V z Φ = bb z • (M.KL 1 (Φ 1) + (P.kap * tt z) • M.VL 1 (Φ 1)) := by
  simp [curV, hdV, h, V_eq, kV_eq]; /-> ⊢ (P.kap * tt z * bb z) • (M.VL 1) (Φ 1) = bb z • (P.kap * tt z) • (M.VL 1) (Φ 1) -/ module
lemma cons_one (hz : z ∈ P.strip) : M.Pr (M.VL 1 (M.psi z P.m 1)) = M.VL 1 (M.psi z P.m 1) := by
  have := M.cons z hz P.m
  --> this : M.Pr (hdV M.V (tt z) (bb z) (M.psi z ↑P.m)) = hdV M.V (tt z) (bb z) (M.psi z ↑P.m)
  rw [M.hd_neg (M.psi_neg hz), map_smul] at this
  --> this : bb z • M.Pr ((M.VL 1) (M.psi z (↑P.m) 1)) = bb z • (M.VL 1) (M.psi z (↑P.m) 1)
  exact smul_right_injective _ (bb_ne hz) this
lemma inner_VV (a) : inner ℂ (M.VL 1 a) (M.VL 1 a) = inner ℂ a a / 2 := by
  rw [← V_eq, M.inner_V]; simp [ip_eq, hl, sp]; /-> ⊢ 2⁻¹ * ↑‖a‖ ^ 2 = ↑‖a‖ ^ 2 / 2 -/ ring

/-- The conserved part of the current of a charge that is not parallel to that charge. -/
def rest (z : ℂ) : M.H.X :=
  M.Pr (M.KL 1 (M.psi z P.m 1)) - (P.kap * conj (tt z)) • M.VL 1 (M.psi z P.m 1)
lemma rest_perp (hz : z ∈ P.strip) : inner ℂ (M.VL 1 (M.psi z P.m 1)) (M.rest z) = 0 := by
  have e (b) : inner ℂ (M.VL 1 (M.psi z P.m 1)) (M.Pr b) = inner ℂ (M.VL 1 (M.psi z P.m 1)) b := by
    rw [← M.cons_one hz, M.inner_Pr]
  have e' (p b) : inner ℂ (M.psi z P.m 1) (M.pre p b) =
      ∑ i, ip (P.lax z 1 i) p * inner ℂ (M.psi z P.m (1 + dl i)) b := by
    conv_lhs => rw [← M.fix z hz, step_eq]
    --> ⊢ inner ℂ (∑ i, (M.pre (P.lax z 1 i)) (M.psi z (↑P.m) (1 + dl i))) ((M.pre p) b) = …
    simp only [sum_inner, M.inner_pre]
  rw [rest, inner_sub_right, e, inner_smul_right, inner_VV, ← kV_eq, ← V_eq, kV]
  --> ⊢ inner ℂ ((M.V 1) (M.psi z (↑P.m) 1)) ((∑ a, M.V a ∘ₗ M.pre ((ad (P.hr a)) (hl 1))) (M.psi z (↑P.m) 1)) - P.kap * (starRingEnd ℂ) (tt z) * (inner ℂ (M.psi z (↑P.m) 1) (M.psi z (↑P.m) 1) / 2) = 0
  simp only [LinearMap.sum_apply, LinearMap.comp_apply, inner_sum, M.inner_V, e']
  --> ⊢ ∑ x, ip (hl 1) (hl x) * ∑ i, ip (P.lax z 1 i) ((ad (P.hr x)) (hl 1)) * inner ℂ (M.psi z (↑P.m) (1 + dl i)) (M.psi z (↑P.m) 1) - … = 0
  have := P.q0
  --> this : P.q ≠ 0
  simp [Fin.sum_univ_three, ip_eq, hl, Par.hr, Par.lax, mv, dl, ad_eq, sp, sm, sz, Par.mu, P.conj_q,
    Par.kap, map_ofNat]
  --> ⊢ 2⁻¹ * ((-((1 + ((P.q ^ 2)⁻¹ - 1) / 2 + ((P.q ^ 2)⁻¹ - 1) * (starRingEnd ℂ) (tt z)) * (P.q / 2)) + (1 + ((P.q ^ 2)⁻¹ - 1) / 2 + -(((P.q ^ 2)⁻¹ - 1) * (starRingEnd ℂ) (tt z))) * (P.q / 2)) / 2 * ↑‖M.psi z (↑P.m) 1‖ ^ 2) - (P.q - P.q⁻¹) / 2 * (starRingEnd ℂ) (tt z) * (↑‖M.psi z (↑P.m) 1‖ ^ 2 / 2) = 0
  field_simp; /-> ⊢ ↑‖M.psi z (↑P.m) 1‖ ^ 2 * (-(2 * P.q ^ 2 + (1 - P.q ^ 2) + 2 * (1 - P.q ^ 2) * (starRingEnd ℂ) (tt z)) + (2 * P.q ^ 2 + (1 - P.q ^ 2) + -(2 * (1 - P.q ^ 2) * (starRingEnd ℂ) (tt z))) - 2 ^ 2 * (starRingEnd ℂ) (tt z) * (P.q ^ 2 - 1)) = 2 ^ 4 * P.q * 0 -/ ring
lemma rest_norm (hz : z ∈ P.strip) (c : ℂ) :
    ‖M.Pr (M.KL 1 (M.psi z P.m 1) + c • M.VL 1 (M.psi z P.m 1))‖ ^ 2 =
      ‖c + P.kap * conj (tt z)‖ ^ 2 * (‖M.psi z P.m 1‖ ^ 2 / 2) + ‖M.rest z‖ ^ 2 := by
  have e (a) : ‖a‖ ^ 2 / 2 = ‖M.VL 1 a‖ ^ 2 := by simpa using (congrArg norm (M.inner_VV a)).symm
  rw [e, ← mul_pow, ← norm_smul, sq, sq, sq, ← norm_add_sq_eq_norm_sq_add_norm_sq_of_inner_eq_zero (𝕜 := ℂ) _ _
    (by rw [inner_smul_left, M.rest_perp hz, mul_zero]), ← sq, ← sq, map_add, map_smul, M.cons_one hz, rest]
  --> ⊢ ‖M.Pr ((M.KL 1) (M.psi z (↑P.m) 1)) + c • (M.VL 1) (M.psi z (↑P.m) 1)‖ ^ 2 = ‖(c + P.kap * (starRingEnd ℂ) (tt z)) • (M.VL 1) (M.psi z (↑P.m) 1) + (M.Pr ((M.KL 1) (M.psi z (↑P.m) 1)) - (P.kap * (starRingEnd ℂ) (tt z)) • (M.VL 1) (M.psi z (↑P.m) 1))‖ ^ 2
  congr 2; /-> ⊢ M.Pr ((M.KL 1) (M.psi z (↑P.m) 1)) + c • (M.VL 1) (M.psi z (↑P.m) 1) = (c + P.kap * (starRingEnd ℂ) (tt z)) • (M.VL 1) (M.psi z (↑P.m) 1) + (M.Pr ((M.KL 1) (M.psi z (↑P.m) 1)) - (P.kap * (starRingEnd ℂ) (tt z)) • (M.VL 1) (M.psi z (↑P.m) 1)) -/ module

end Model
end XXZ
end
/-! ## At the edge of the strip, the conserved part of a charge's current is parallel to the charge -/
noncomputable section
namespace XXZ
open Filter Topology ComplexConjugate Finset Asymptotics
open Complex (I)
variable {P : Par}

abbrev lim0 : Filter ℝ := 𝓝[>] 0
/-- `f δ = O(δ ^ n)` as `δ` decreases to `0`. -/
def Od {E : Type*} [Norm E] (n : ℕ) (f : ℝ → E) : Prop := f =O[lim0] fun δ : ℝ => δ ^ n
lemma pos0 : ∀ᶠ δ in lim0, 0 < δ := self_mem_nhdsWithin
lemma lt0 {c : ℝ} (h : 0 < c) : ∀ᶠ δ in lim0, δ < c := nhdsWithin_le_nhds (eventually_lt_nhds h)

section
variable {E F : Type*} [NormedAddCommGroup E] [NormedAddCommGroup F] {n k : ℕ} {f g : ℝ → E}
lemma od_of (c : ℝ) (h : ∀ᶠ δ in lim0, ‖f δ‖ ≤ c * δ ^ n) : Od n f := .of_bound c (by
  --> ⊢ ∀ᶠ (x : ℝ) in lim0, ‖f x‖ ≤ c * ‖x ^ n‖
  filter_upwards [h, pos0] with δ h h0; /-> δ : ℝ;  h : ‖f δ‖ ≤ c * δ ^ n;  h0 : 0 < δ  ⊢ ‖f δ‖ ≤ c * ‖δ ^ n‖ -/ rwa [Real.norm_of_nonneg (by positivity)])
lemma Od.bound (h : Od n f) : ∃ c, 0 < c ∧ ∀ᶠ δ in lim0, ‖f δ‖ ≤ c * δ ^ n := by
  obtain ⟨c, c0, h⟩ := IsBigO.exists_pos h
  --> c : ℝ;  c0 : c > 0;  h : IsBigOWith c lim0 f fun δ => δ ^ n
  refine ⟨c, c0, ?_⟩
  --> ⊢ ∀ᶠ (δ : ℝ) in lim0, ‖f δ‖ ≤ c * δ ^ n
  filter_upwards [h.bound, pos0] with δ h h0; /-> δ : ℝ;  h : ‖f δ‖ ≤ c * ‖δ ^ n‖;  h0 : 0 < δ -/ rwa [Real.norm_of_nonneg (by positivity)] at h
lemma Od.le (h : Od n f) (e : k ≤ n) : Od k f := IsBigO.trans h (od_of 1 (by
  --> ⊢ ∀ᶠ (δ : ℝ) in lim0, ‖δ ^ n‖ ≤ 1 * δ ^ k
  filter_upwards [pos0, lt0 one_pos] with δ h0 h1
  --> δ : ℝ;  h0 : 0 < δ;  h1 : δ < 1
  simpa [abs_of_pos h0] using pow_le_pow_of_le_one h0.le h1.le e))
lemma Od.add (h : Od n f) (h' : Od n g) : Od n fun δ => f δ + g δ := IsBigO.add h h'
lemma Od.sub (h : Od n f) (h' : Od n g) : Od n fun δ => f δ - g δ := IsBigO.sub h h'
lemma Od.sum {ι : Type*} (s : Finset ι) {f : ι → ℝ → E} (h : ∀ i, Od n (f i)) :
    Od n fun δ => ∑ i ∈ s, f i δ := IsBigO.fun_sum fun i _ => h i
lemma Od.congr (h : Od n f) (e : ∀ᶠ δ in lim0, g δ = f δ) : Od n g := EventuallyEq.trans_isBigO e h
lemma od_zero : Od n fun _ => (0 : E) := isBigO_zero _ _
lemma od_lim {a} (h : Tendsto f lim0 (𝓝 a)) : Od 0 f := by simpa [Od] using h.isBigO_one ℝ
lemma od_const (a : E) : Od 0 fun _ => a := od_lim tendsto_const_nhds
lemma od_cont (h : ContinuousAt f 0) : Od 0 f := od_lim (h.mono_left nhdsWithin_le_nhds)
lemma Od.lim (h : Od 1 f) : Tendsto f lim0 (𝓝 0) :=
  IsBigO.trans_tendsto h (by simp only [pow_one]; /-> ⊢ Tendsto (fun δ => δ) lim0 (𝓝 0) -/ exact tendsto_id'.2 nhdsWithin_le_nhds)
lemma od_pow (n) : Od n fun δ : ℝ => (δ : ℂ) ^ n := isBigO_of_le _ (by simp)
lemma Od.smul [NormedSpace ℂ E] {c : ℝ → ℂ} (h : Od k c) (h' : Od n f) : Od (k + n) fun δ => c δ • f δ := by
  simpa [Od, pow_add] using IsBigO.smul h h'
lemma Od.mul {c d : ℝ → ℂ} (h : Od k c) (h' : Od n d) : Od (k + n) fun δ => c δ * d δ := h.smul h'
lemma Od.div [NormedSpace ℂ E] (h : Od (n + 1) f) : Od n fun δ => (δ : ℂ)⁻¹ • f δ := by
  obtain ⟨c, -, h⟩ := h.bound
  --> c : ℝ;  h : ∀ᶠ (δ : ℝ) in lim0, ‖f δ‖ ≤ c * δ ^ (n + 1)
  refine od_of c ?_
  --> ⊢ ∀ᶠ (δ : ℝ) in lim0, ‖(↑δ)⁻¹ • f δ‖ ≤ c * δ ^ n
  filter_upwards [h, pos0] with δ h h0
  --> δ : ℝ;  h : ‖f δ‖ ≤ c * δ ^ (n + 1);  h0 : 0 < δ
  rw [norm_smul, norm_inv, Complex.norm_of_nonneg h0.le, inv_mul_le_iff₀ h0]
  --> ⊢ ‖f δ‖ ≤ δ * (c * δ ^ n)
  exact h.trans_eq (by ring)
lemma Od.inner [InnerProductSpace ℂ E] (h : Od k f) (h' : Od n g) : Od (k + n) fun δ => inner ℂ (f δ) (g δ) := by
  simp only [Od, pow_add]
  --> ⊢ (fun δ => Inner.inner ℂ (f δ) (g δ)) =O[lim0] fun δ => δ ^ k * δ ^ n
  exact (isBigO_of_le _ fun δ => by simpa using norm_inner_le_norm _ _).trans
    ((IsBigO.norm_left h).mul (IsBigO.norm_left h'))
lemma Od.map [NormedSpace ℂ E] [NormedSpace ℂ F] (h : Od n f) (T : E →L[ℂ] F) : Od n fun δ => T (f δ) :=
  (T.isBigO_comp _ _).trans h
lemma slope_lim {f : ℂ → ℂ} {d} (h : HasDerivAt f d 0) (h0 : f 0 = 0) :
    Tendsto (fun δ : ℝ => (δ : ℂ)⁻¹ * f δ) lim0 (𝓝 d) := by
  simpa [h0] using (HasDerivAt.comp_ofReal (z := 0) h).tendsto_slope_zero_right
end

lemma od_rec {n : ℕ} {N : ℤ → ℝ → ℂ} {c : ℝ → ℂ} {m : ℤ} (hc : Od 0 c) (h0 : Od n (N 0)) (h1 : Od n (N 1))
    (h : ∀ k, 0 < k → k < m → Od n fun δ => N (k + 1) δ + N (k - 1) δ - c δ * N k δ) (k) (k0 : 0 ≤ k)
    (k1 : k ≤ m) : Od n (N k) := by
  lift k to ℕ using k0
  --> k : ℕ;  k1 : ↑k ≤ m  ⊢ Od n (N ↑k)
  induction k using Nat.twoStepInduction with
  --> k1 : ↑0 ≤ m  ⊢ Od n (N ↑0)
  | zero => exact h0
  --> k1 : ↑1 ≤ m  ⊢ Od n (N ↑1)
  | one => exact h1
  | more k a b =>
    --> a : ↑k ≤ m → Od n (N ↑k);  b : ↑(k + 1) ≤ m → Od n (N ↑(k + 1));  k1 : ↑(k + 2) ≤ m
    --> ⊢ Od n (N ↑(k + 2))
    refine (((h (k + 1) (by omega) (by omega)).sub (a (by omega))).add ((b (by omega)).mul hc)).congr
      (.of_forall fun δ => ?_)
    --> δ : ℝ
    --> ⊢ N (↑(k + 2)) δ = N (↑k + 1 + 1) δ + N (↑k + 1 - 1) δ - c δ * N (↑k + 1) δ - N (↑k) δ + N (↑(k + 1)) δ * c δ
    push_cast; /-> ⊢ N (↑k + 2) δ = N (↑k + 1 + 1) δ + N (↑k + 1 - 1) δ - c δ * N (↑k + 1) δ - N (↑k) δ + N (↑k + 1) δ * c δ -/ ring_nf

def Par.edge (P : Par) (x : ℝ) : ℂ := x + (Real.pi / P.m / 2 : ℝ) * I
def Par.near (P : Par) (x ε : ℝ) : ℂ := P.edge x - ε * I
lemma near_im (x ε : ℝ) : 2 * (P.near x ε).im = Real.pi / P.m - 2 * ε := by
  simp [Par.near, Par.edge]; /-> ⊢ 2 * (Real.pi / ↑P.m / 2 - ε) = Real.pi / ↑P.m - 2 * ε -/ ring
lemma edge_cosh (x : ℝ) : Complex.cosh (P.edge x) ≠ 0 :=
  cosh_ne (by convert P.cos_nonneg using 2; simp [Par.edge]; /-> ⊢ 2 * (Real.pi / ↑P.m / 2) = Real.pi / ↑P.m -/ ring)
lemma Par.sin_pos (P : Par) : 0 < Real.sin (Real.pi / P.m) :=
  Real.sin_pos_of_pos_of_lt_pi P.al_pos (by linarith [P.al_le, Real.pi_pos])
lemma near_strip (x : ℝ) : ∀ᶠ ε in lim0, P.near x ε ∈ P.strip := by
  filter_upwards [pos0, lt0 P.al_pos] with ε h0 h1
  --> ε : ℝ;  h0 : 0 < ε;  h1 : ε < Real.pi / ↑P.m
  rw [Par.strip, Set.mem_setOf_eq, near_im, abs_lt]; /-> ⊢ -(Real.pi / ↑P.m) < Real.pi / ↑P.m - 2 * ε ∧ Real.pi / ↑P.m - 2 * ε < Real.pi / ↑P.m -/ constructor <;> linarith
lemma near_cos (x : ℝ) : ∀ᶠ ε in lim0,
    ε * Real.sin (Real.pi / P.m) ≤ Real.cos (2 * (P.near x ε).im) - Real.cos (Real.pi / P.m) := by
  have := ((((hasDerivAt_id' (0 : ℝ)).const_mul 2).const_sub (Real.pi / P.m)).cos).tendsto_slope_zero_right
  --> this : Tendsto (fun t => t⁻¹ • (Real.cos (Real.pi / ↑P.m - 2 * (0 + t)) - Real.cos (Real.pi / ↑P.m - 2 * 0))) (𝓝[>] 0) (𝓝 (-Real.sin (Real.pi / ↑P.m - 2 * 0) * -(2 * 1)))
  filter_upwards [pos0, this.eventually_const_le (u := Real.sin (Real.pi / P.m)) (by simp [P.sin_pos])] with ε h0 h
  --> ε : ℝ;  h0 : 0 < ε
  --> h : Real.sin (Real.pi / ↑P.m) ≤ ε⁻¹ • (Real.cos (Real.pi / ↑P.m - 2 * (0 + ε)) - Real.cos (Real.pi / ↑P.m - 2 * 0))
  rw [near_im, ← le_inv_mul_iff₀ h0]; /-> ⊢ Real.sin (Real.pi / ↑P.m) ≤ ε⁻¹ * (Real.cos (Real.pi / ↑P.m - 2 * ε) - Real.cos (Real.pi / ↑P.m)) -/ simpa using h
lemma near_sin (x ε : ℝ) : Real.sin (P.m * (2 * (P.near x ε).im)) = Real.sin (2 * P.m * ε) := by
  have := P.m2
  --> this : 2 ≤ ↑P.m
  rw [near_im, ← Real.sin_pi_sub]; congr 1; field_simp; /-> ⊢ Real.pi - (Real.pi - ↑P.m * 2 * ε) = ↑P.m * 2 * ε -/ ring
lemma pow4 : Tendsto (fun δ : ℝ => δ ^ 4) lim0 lim0 := tendsto_nhdsWithin_iff.2
  ⟨((continuous_pow 4).tendsto' 0 0 (by simp)).mono_left nhdsWithin_le_nhds, pos0.mono fun _ h => pow_pos h 4⟩
lemma diff_tt {z : ℂ} (h : Complex.cosh z ≠ 0) : DifferentiableAt ℂ tt z := by
  unfold tt; /-> ⊢ DifferentiableAt ℂ (fun z => Complex.sinh z / (2 * Complex.cosh z)) z -/ fun_prop (disch := simpa)
lemma diff_bb {z : ℂ} (h : Complex.cosh z ≠ 0) : DifferentiableAt ℂ bb z := by
  unfold bb; /-> ⊢ DifferentiableAt ℂ (fun z => 1 / (2 * Complex.cosh z)) z -/ fun_prop (disch := simpa)
lemma near_lim (x : ℝ) : Tendsto (P.near x) lim0 (𝓝 (P.edge x)) :=
  (Continuous.tendsto' (by unfold Par.near; fun_prop) 0 _ (by simp [Par.near])).mono_left nhdsWithin_le_nhds

/-- `p` changes the spin by `g`. -/
def Gr (g : ℤ) (p : M2) : Prop := ∀ a b : Fin 2, (b : ℤ) - a ≠ g → p a b = 0
lemma Gr.mul {g g' p p'} (h : Gr g p) (h' : Gr g' p') : Gr (g + g') (p * p') := fun a b e => by
  --> ⊢ (p * p') a b = 0
  rw [Matrix.mul_apply]
  --> ⊢ ∑ j, p a j * p' j b = 0
  refine sum_eq_zero fun c _ => ?_
  --> c : Fin 2;  x✝ : c ∈ univ  ⊢ p a c * p' c b = 0
  by_cases hc : (c : ℤ) - a = g
  --> hc : ↑↑c - ↑↑a = g
  · rw [h' c b (by omega), mul_zero]
  --> hc : ¬↑↑c - ↑↑a = g
  · rw [h a c hc, zero_mul]
lemma gr_mv (c a b i) : Gr (dl i) (mv c a b i) := by
  fin_cases i <;> simp [Gr, Fin.forall_fin_two, mv, dl, sp, sm, sz]
lemma gr_hl (i) : Gr (dl i) (hl i) := by fin_cases i <;> simp [Gr, Fin.forall_fin_two, hl, dl, sp, sm, sz]
lemma gr_hr (i) : Gr (-dl i) (P.hr i) := by
  fin_cases i <;> simp [Gr, Fin.forall_fin_two, Par.hr, dl, sp, sm, sz]
def Adm (e : ℤ) (A : ℝ → Moves) : Prop :=
  ∀ k i, (∀ δ, Gr (dl i + e) (A δ k i)) ∧ ∀ a b, Od 0 fun δ => A δ k i a b
lemma Adm.mul {A g p} (h : Adm 0 A) (hp : Gr g p) :
    Adm g (fun δ k i => p * A δ k i) ∧ Adm g (fun δ k i => A δ k i * p) := by
  refine ⟨fun k i => ⟨fun δ => by simpa [add_comm] using hp.mul ((h k i).1 δ), fun a b => ?_⟩,
    fun k i => ⟨fun δ => by simpa using ((h k i).1 δ).mul hp, fun a b => ?_⟩⟩ <;> simp only [Matrix.mul_apply]
  --> k : ℤ;  i : Fin 3;  a b : Fin 2  ⊢ Od 0 fun δ => ∑ j, p a j * A δ k i j b
  · exact .sum _ fun c => (od_const _).mul ((h k i).2 c b)
  --> k : ℤ;  i : Fin 3;  a b : Fin 2  ⊢ Od 0 fun δ => ∑ j, A δ k i a j * p j b
  · exact .sum _ fun c => ((h k i).2 a c).mul (od_const _)
lemma adm_mv (x : ℝ) (c a b : ℤ → ℂ → ℂ) (h : ∀ k, DifferentiableAt ℂ (c k) (P.edge x) ∧
    DifferentiableAt ℂ (a k) (P.edge x) ∧ DifferentiableAt ℂ (b k) (P.edge x)) (A : ℂ → Moves)
    (hA : ∀ z k, A z k = mv (c k z) (a k z) (b k z)) : Adm 0 (fun δ => A (P.near x δ)) ∧
    Adm 0 fun δ => (δ : ℂ)⁻¹ • (A (P.near x (δ ^ 4)) - A (P.near x δ)) := by
  have g (z k i) : Gr (dl i + 0) (A z k i) := by simpa [hA] using gr_mv _ _ _ i
  have d (k i u v) : DifferentiableAt ℂ (fun z => A z k i u v) (P.edge x) := by
    obtain ⟨_, _, _⟩ := h k
    --> left✝¹ : DifferentiableAt ℂ (c k) (P.edge x);  left✝ : DifferentiableAt ℂ (a k) (P.edge x)
    --> right✝ : DifferentiableAt ℂ (b k) (P.edge x)
    fin_cases i <;> simp only [hA, mv, Fin.reduceFinMk, Matrix.cons_val, Matrix.add_apply, Matrix.smul_apply] <;>
      fun_prop
  refine ⟨fun k i => ⟨fun _ => g _ _ _, fun u v => od_lim ((d k i u v).continuousAt.tendsto.comp (near_lim x))⟩,
    fun k i => ⟨fun δ u v e => by simp [g _ k i u v e], fun u v => ?_⟩⟩
  --> k : ℤ;  i : Fin 3;  u v : Fin 2
  --> ⊢ Od 0 fun δ => (fun δ => (↑δ)⁻¹ • (A (P.near x (δ ^ 4)) - A (P.near x δ))) δ k i u v
  have d' (n : ℕ) (hn : n ≠ 0) : DifferentiableAt ℂ (fun δ => A (P.edge x - δ ^ n * I) k i u v) 0 :=
    DifferentiableAt.fun_comp' (g := fun z => A z k i u v) 0 (by simpa [hn] using d k i u v) (by fun_prop)
  simpa [Par.near] using od_lim (slope_lim ((d' 4 (by simp)).fun_sub (d' 1 (by simp))).hasDerivAt (by simp))

namespace Model
variable (M : Model P) (x : ℝ)

lemma near_psi : ∃ c : ℝ, 0 < c ∧ ∀ᶠ ε in lim0, ∀ k, ε * ‖M.psi (P.near x ε) P.m k‖ ^ 2 ≤ c ^ 2 := by
  have := P.sin_pos
  --> this : 0 < Real.sin (Real.pi / ↑P.m)
  have := P.gap_pos
  --> this : 0 < P.gap
  refine ⟨√(1 + (P.gap * Real.sin (Real.pi / P.m))⁻¹), by positivity, ?_⟩
  --> ⊢ ∀ᶠ (ε : ℝ) in lim0, ∀ (k : ℤ), … ≤ √(1 + (P.gap * Real.sin (Real.pi / ↑P.m))⁻¹) ^ 2
  filter_upwards [pos0, lt0 one_pos, near_strip (P := P) x, near_cos (P := P) x] with ε h0 h1 h2 h3 k
  --> ε : ℝ;  h0 : 0 < ε;  h1 : ε < 1;  h2 : P.near x ε ∈ P.strip
  --> h3 : ε * Real.sin (Real.pi / ↑P.m) ≤ Real.cos (2 * (P.near x ε).im) - Real.cos (Real.pi / ↑P.m)
  --> k : ℤ
  grw [M.psi_le h2, Par.size, ← h3]
  --> ⊢ ε * (1 + (P.gap * (ε * Real.sin (Real.pi / ↑P.m)))⁻¹) ≤ √(1 + (P.gap * Real.sin (Real.pi / ↑P.m))⁻¹) ^ 2
  rw [Real.sq_sqrt (by positivity), mul_add]
  --> ⊢ ε * 1 + ε * (P.gap * (ε * Real.sin (Real.pi / ↑P.m)))⁻¹ ≤ 1 + (P.gap * Real.sin (Real.pi / ↑P.m))⁻¹
  exact add_le_add (by linarith) (le_of_eq (by field_simp))

/-- `X` is bounded, and almost orthogonal to `S` at the height `k`. -/
def Good (S : ℝ → ℤ → M.K.X) (k : ℤ) (X : ℝ → M.K.X) : Prop :=
  Od 0 X ∧ (0 ≤ k → k ≤ P.m → Od 1 fun δ => inner ℂ (S δ k) (X δ))
section
variable {M} {S : ℝ → ℤ → M.K.X} {k : ℤ} {X Y : ℝ → M.K.X}
lemma Good.add (h : M.Good S k X) (h' : M.Good S k Y) : M.Good S k fun δ => X δ + Y δ :=
  ⟨h.1.add h'.1, fun a b => by simpa only [inner_add_right] using (h.2 a b).add (h'.2 a b)⟩
lemma Good.sub (h : M.Good S k X) (h' : M.Good S k Y) : M.Good S k fun δ => X δ - Y δ :=
  ⟨h.1.sub h'.1, fun a b => by simpa only [inner_sub_right] using (h.2 a b).sub (h'.2 a b)⟩
lemma Good.smul (h : M.Good S k X) {c : ℝ → ℂ} (hc : Od 0 c) : M.Good S k fun δ => c δ • X δ :=
  ⟨hc.smul h.1, fun a b => by simpa only [inner_smul_right] using hc.mul (h.2 a b)⟩
end
lemma od_pre {p : ℝ → M2} {X : ℝ → M.K.X} (hp : ∀ a b, Od 0 fun δ => p δ a b) (h : Od 0 X) :
    Od 0 fun δ => M.pre (p δ) (X δ) := by
  refine (Od.sum univ fun a => Od.sum univ fun b => (hp a b).smul (h.map (M.preL (.single a b 1)))).congr
    (.of_forall fun δ => ?_)
  --> δ : ℝ  ⊢ (M.pre (p δ)) (X δ) = ∑ i, ∑ i_1, p δ i i_1 • (M.preL (Matrix.single i i_1 1)) (X δ)
  conv_lhs => rw [show p δ = ∑ a, ∑ b, p δ a b • Matrix.single a b 1 by mat2]
  --> ⊢ (M.pre (∑ a, ∑ b, p δ a b • Matrix.single a b 1)) (X δ) = …
  simp only [map_sum, map_smul, LinearMap.sum_apply]; /-> ⊢ ∑ x, ∑ d, (p δ x d • M.pre (Matrix.single x d 1)) (X δ) = … -/ rfl

/-- `S` vanishes at the walls and is almost fixed by the Lax operator. -/
structure Almost (S : ℝ → ℤ → M.K.X) : Prop where
  wall : ∀ᶠ δ in lim0, S δ 0 = 0 ∧ S δ P.m = 0
  fix : ∀ k : ℤ, 0 < k → k < P.m → Od 1 fun δ => S δ k - M.L (P.near x δ) (S δ) k

def quot (P : Par) (x : ℝ) (A : ℂ → Moves) (δ : ℝ) : Moves := (δ : ℂ)⁻¹ • (A (P.near x (δ ^ 4)) - A (P.near x δ))
lemma adm_lax (P : Par) : Adm 0 (fun δ => P.lax (P.near x δ)) ∧ Adm 0 (quot P x P.lax) :=
  have := diff_tt (edge_cosh (P := P) x)
  have := diff_bb (edge_cosh (P := P) x)
  adm_mv x (fun k _ => 1 + P.mu k / 2) (fun k z => P.mu k * tt z) (fun k z => P.mu k * bb z)
    (fun k => by refine ⟨?_, ?_, ?_⟩ <;> fun_prop) _ fun _ _ => rfl
lemma adm_lax' (P : Par) : Adm 0 (fun δ => P.lax' (P.near x δ)) ∧ Adm 0 (quot P x P.lax') :=
  have := diff_tt (edge_cosh (P := P) x)
  have := diff_bb (edge_cosh (P := P) x)
  adm_mv x (fun _ _ => 0) (fun k z => P.mu k * (P.kap * bb z ^ 2)) (fun k z => P.mu k * -(P.kap * tt z * bb z))
    (fun k => by refine ⟨?_, ?_, ?_⟩ <;> fun_prop) _ fun _ _ => rfl

variable {M x} {S Ψ : ℝ → ℤ → M.K.X}
lemma Almost.good_step (h : M.Almost x S) {c e : ℤ} {A} (hA : Adm e A)
    (hΨ : ∀ k, M.Good S (k + c) (Ψ · k)) (k k') (hk : k' + e = k + c) :
    M.Good S k' fun δ => step M.pre (A δ) (Ψ δ) k := by
  have key (i) : M.Good S k' fun δ => M.pre (A δ k i) (Ψ δ (k + dl i)) := by
    have b := M.od_pre (hA k i).2 (hΨ (k + dl i)).1
    --> b : Od 0 fun δ => (M.pre (A δ k i)) (Ψ δ (k + dl i))
    refine ⟨b, fun k0 k1 => ?_⟩
    --> k0 : 0 ≤ k';  k1 : k' ≤ ↑P.m
    --> ⊢ Od 1 fun δ => inner ℂ (S δ k') ((fun δ => (M.pre (A δ k i)) (Ψ δ (k + dl i))) δ)
    rcases k0.eq_or_lt with rfl | k0
    --> hk : 0 + e = k + c;  k0 : 0 ≤ 0;  k1 : 0 ≤ ↑P.m
    --> ⊢ Od 1 fun δ => inner ℂ (S δ 0) ((fun δ => (M.pre (A δ k i)) (Ψ δ (k + dl i))) δ)
    · exact od_zero.congr (h.wall.mono fun δ h => by simp [h.1])
    --> k0 : 0 < k'
    rcases k1.eq_or_lt with rfl | k1
    --> hk : ↑P.m + e = k + c;  k0✝ : 0 ≤ ↑P.m;  k1 : ↑P.m ≤ ↑P.m;  k0 : 0 < ↑P.m
    --> ⊢ Od 1 fun δ => inner ℂ (S δ ↑P.m) ((fun δ => (M.pre (A δ k i)) (Ψ δ (k + dl i))) δ)
    · exact od_zero.congr (h.wall.mono fun δ h => by simp [h.2])
    --> k1 : k' < ↑P.m
    have t (j) : Od 1 fun δ => ip (P.lax (P.near x δ) k' j) (A δ k i) *
        inner ℂ (S δ (k' + dl j)) (Ψ δ (k + dl i)) := by
      obtain ⟨g1, g2⟩ := (adm_lax x P).1 k' j
      --> g1 : ∀ (δ : ℝ), Gr (dl j + 0) ((fun δ => P.lax (P.near x δ)) δ k' j)
      --> g2 : ∀ (a b : Fin 2), Od 0 fun δ => (fun δ => P.lax (P.near x δ)) δ k' j a b
      by_cases hj : dl j = dl i + e
      --> hj : dl j = dl i + e
      · have u (a b) : Od 0 fun δ => conj (P.lax (P.near x δ) k' j a b) * A δ k i a b :=
          Od.mul (k := 0) ((isBigO_of_le _ (by simp)).trans (g2 a b)) ((hA k i).2 a b)
        have : -1 ≤ dl j ∧ dl j ≤ 1 := by fin_cases j <;> simp [dl]
        simp only [ip_eq, div_eq_mul_inv, show k' + dl j = k + dl i + c by omega]
        --> ⊢ Od 1 fun δ => ((starRingEnd ℂ) (P.lax (P.near x δ) k' j 0 0) * A δ k i 0 0 + (starRingEnd ℂ) (P.lax (P.near x δ) k' j 0 1) * A δ k i 0 1 + (starRingEnd ℂ) (P.lax (P.near x δ) k' j 1 0) * A δ k i 1 0 + (starRingEnd ℂ) (P.lax (P.near x δ) k' j 1 1) * A δ k i 1 1) * 2⁻¹ * inner ℂ (S δ (k + dl i + c)) (Ψ δ (k + dl i))
        exact (((((u 0 0).add (u 0 1)).add (u 1 0)).add (u 1 1)).mul (od_const _)).mul
          ((hΨ _).2 (by omega) (by omega))
      --> hj : ¬dl j = dl i + e
      · have u (δ) (a b : Fin 2) : conj (P.lax (P.near x δ) k' j a b) * A δ k i a b = 0 := by
          by_cases hab : (b : ℤ) - a = dl j + 0
          --> hab : ↑↑b - ↑↑a = dl j + 0
          · rw [(hA k i).1 δ a b (by omega), mul_zero]
          --> hab : ¬↑↑b - ↑↑a = dl j + 0
          · exact mul_eq_zero_of_left (by simpa using g1 δ a b hab) _
        exact od_zero.congr (.of_forall fun δ => by simp only [ip_eq, u]; /-> δ : ℝ  ⊢ (0 + 0 + 0 + 0) / 2 * inner ℂ (S δ (k' + dl j)) (Ψ δ (k + dl i)) = 0 -/ simp)
    refine (((h.fix k' k0 k1).inner b).add (.sum univ t)).congr (.of_forall fun δ => ?_)
    --> δ : ℝ
    --> ⊢ … = inner ℂ (S δ k' - (M.L (P.near x δ)) (S δ) k') ((M.pre (A δ k i)) (Ψ δ (k + dl i))) + ∑ i_1, ip (P.lax (P.near x δ) k' i_1) (A δ k i) * inner ℂ (S δ (k' + dl i_1)) (Ψ δ (k + dl i))
    simp only [inner_sub_left, step_eq, sum_inner, M.inner_pre, sub_add_cancel]
  simp only [step_eq, Fin.sum_univ_three]
  --> ⊢ M.Good S k' fun δ => (M.pre (A δ k 0)) (Ψ δ (k + dl 0)) + (M.pre (A δ k 1)) (Ψ δ (k + dl 1)) + (M.pre (A δ k 2)) (Ψ δ (k + dl 2))
  exact ((key 0).add (key 1)).add (key 2)
lemma Almost.good_junction (h : M.Almost x S) (hΨ : ∀ k, M.Good S (k + 0) (Ψ · k)) (k) :
    M.Good S k fun δ => junction P M.pre (P.near x δ) (quot P x P.lax δ) (quot P x P.lax' δ) (Ψ δ) k := by
  have t {e e' A B} (hA : Adm e A) (hB : Adm e' B) (he : e + e' = 0) :
      M.Good S k fun δ => step M.pre (A δ) (step M.pre (B δ) (Ψ δ)) k :=
    h.good_step (c := e) hA (fun k => h.good_step hB hΨ k _ (by omega)) k k rfl
  obtain ⟨a, b⟩ := adm_lax x P
  --> a : Adm 0 fun δ => P.lax (P.near x δ);  b : Adm 0 (quot P x P.lax)
  obtain ⟨a', b'⟩ := adm_lax' x P
  --> a' : Adm 0 fun δ => P.lax' (P.near x δ);  b' : Adm 0 (quot P x P.lax')
  have u (i) := (t (a.mul (gr_hl i)).1 (b.mul (gr_hr (P := P) i)).1 (by simp)).sub
    (t (a.mul (gr_hl i)).2 (b.mul (gr_hr (P := P) i)).2 (by simp))
  --> u : ∀ (i : Fin 3), M.Good S k fun δ => (step M.pre fun k i_1 => hl i * P.lax (P.near x δ) k i_1) ((step M.pre fun k i_1 => P.hr i * quot P x P.lax δ k i_1) (Ψ δ)) k - (step M.pre fun k i_1 => P.lax (P.near x δ) k i_1 * hl i) ((step M.pre fun k i_1 => quot P x P.lax δ k i_1 * P.hr i) (Ψ δ)) k
  simp only [junction, hcs, Fin.sum_univ_three, Pi.add_apply, Pi.sub_apply]
  exact ((((u 0).add (u 1)).add (u 2)).sub (t a b' rfl)).add (t a' b rfl)

lemma step_quot (A B : Moves) (c : ℂ) (Φ k) :
    step M.pre (c • (A - B)) Φ k = c • (step M.pre A Φ k - step M.pre B Φ k) := by
  simp only [step_eq, Fin.sum_univ_three, Pi.smul_apply, Pi.sub_apply, map_smul, map_sub,
    LinearMap.smul_apply, LinearMap.sub_apply]; module
lemma junction_quot (z) (A B A' B' : Moves) (c : ℂ) (Φ k) :
    junction P M.pre z (c • (A - B)) (c • (A' - B')) Φ k =
      c • (junction P M.pre z A A' Φ k - junction P M.pre z B B' Φ k) := by
  have e (A B : Moves) : step M.pre (c • (A - B)) Φ = c • (step M.pre A Φ - step M.pre B Φ) :=
    funext (step_quot A B c Φ)
  have e1 (p : M2) : (fun k i => p * (c • (A - B)) k i) = c • ((fun k i => p * A k i) - fun k i => p * B k i) := by
    funext k i; /-> i : Fin 3  ⊢ p * (c • (A - B)) k i = (c • ((fun k i => p * A k i) - fun k i => p * B k i)) k i -/ simp [mul_sub]
  have e2 (p : M2) : (fun k i => (c • (A - B)) k i * p) = c • ((fun k i => A k i * p) - fun k i => B k i * p) := by
    funext k i; /-> i : Fin 3  ⊢ (c • (A - B)) k i * p = (c • ((fun k i => A k i * p) - fun k i => B k i * p)) k i -/ simp [sub_mul]
  simp only [junction, hcs, e1, e2, e, map_smul, map_sub]
  simp only [Fin.sum_univ_three, Pi.smul_apply, Pi.sub_apply, Pi.add_apply]; module

/-- A law of large numbers along the string. -/
lemma large_numbers {v : ℝ → ℂ} (hv : Od 0 v) (hΨ : ∀ k, Od 0 (Ψ · k))
    (fix : ∀ᶠ δ in lim0, M.L (P.near x (δ ^ 4)) (Ψ δ) = Ψ δ)
    (hS : ∀ k : ℤ, 0 < k → k < P.m → Od 0 (S · k)) (wall : ∀ᶠ δ in lim0, S δ 0 = 0 ∧ S δ P.m = 0)
    (orth : Od 1 fun δ => inner ℂ (S δ 1) (Ψ δ 1))
    (eq : ∀ k : ℤ, 0 < k → k < P.m → Od 2 fun δ => S δ k - M.L (P.near x δ) (S δ) k - (δ : ℂ) ^ 1 •
      (junction P M.pre (P.near x δ) (quot P x P.lax δ) (quot P x P.lax' δ) (Ψ δ) k -
        v δ • step M.pre (quot P x P.lax δ) (Ψ δ) k)) : Tendsto (S · 1) lim0 (𝓝 0) := by
  have gX {S} (h : M.Almost x S) (g : ∀ k, M.Good S (k + 0) (Ψ · k)) (k) :=
    (h.good_junction g k).sub ((h.good_step (adm_lax x P).2 g k k rfl).smul hv)
  --> gX : ∀ {S : ℝ → ℤ → M.K.X}, M.Almost x S → (∀ (k : ℤ), M.Good S (k + 0) fun x => Ψ x k) → ∀ (k : ℤ), M.Good S k fun δ => junction P M.pre (P.near x δ) (quot P x P.lax δ) (quot P x P.lax' δ) (Ψ δ) k - v δ • (step M.pre (quot P x P.lax δ)) (Ψ δ) k
  have bX (k) := (gX (S := 0) ⟨by simp, fun _ _ _ => by simpa using od_zero⟩
    (fun k => ⟨hΨ k, fun _ _ => by simpa using od_zero⟩) k).1
  --> bX : ∀ (k : ℤ), Od 0 fun δ => junction P M.pre (P.near x δ) (quot P x P.lax δ) (quot P x P.lax' δ) (Ψ δ) k - v δ • (step M.pre (quot P x P.lax δ)) (Ψ δ) k
  have al : M.Almost x S := ⟨wall, fun k a b => by
    --> k : ℤ;  a : 0 < k;  b : k < ↑P.m  ⊢ Od 1 fun δ => S δ k - (M.L (P.near x δ)) (S δ) k
    simpa only [sub_add_cancel] using ((eq k a b).le one_le_two).add ((od_pow 1).smul (bX k))⟩
  have l1 := near_lim (P := P) x
  --> l1 : Tendsto (P.near x) lim0 (𝓝 (P.edge x))
  have s1 := near_strip (P := P) x
  --> s1 : ∀ᶠ (ε : ℝ) in lim0, P.near x ε ∈ P.strip
  have res {w : ℝ → ℂ} (lw : Tendsto w lim0 (𝓝 (P.edge x))) (sw : ∀ᶠ δ in lim0, w δ ∈ P.strip) {n}
      (Φ : ℝ → ℤ → M.K.X) {k : ℤ} (k0 : 0 < k) (k1 : k < P.m)
      (h : Od n fun δ => inner ℂ (S δ k) (Φ δ k) - inner ℂ (M.L (P.near x δ) (S δ) k) (M.L (w δ) (Φ δ) k)) :
      Od n fun δ => inner ℂ (S δ (k + 1)) (Φ δ (k + 1)) + inner ℂ (S δ (k - 1)) (Φ δ (k - 1)) -
        2 * Complex.cosh (w δ - conj (P.near x δ)) * inner ℂ (S δ k) (Φ δ k) := by
    have m0 : P.mu k ≠ 0 := mt P.mu_zero.1 (by simpa using not_wall 0 k0 k1)
    have cb := (diff_bb (edge_cosh (P := P) x)).continuousAt.tendsto
    --> cb : Tendsto bb (𝓝 (P.edge x)) (𝓝 (bb (P.edge x)))
    have := ((((cb.comp l1).const_mul (P.mu k)).star.mul ((cb.comp lw).const_mul (P.mu k))).div_const 2).inv₀
      (by simp [m0, bb, edge_cosh])
    --> this : Tendsto (fun x_1 => (star (P.mu k * (bb ∘ P.near x) x_1) * (P.mu k * (bb ∘ w) x_1) / 2)⁻¹) lim0 (𝓝 (star (P.mu k * bb (P.edge x)) * (P.mu k * bb (P.edge x)) / 2)⁻¹)
    refine (h.mul (od_lim this.neg)).congr ?_
    --> ⊢ ∀ᶠ (δ : ℝ) in lim0, … = (inner ℂ (S δ k) (Φ δ k) - inner ℂ ((M.L (P.near x δ)) (S δ) k) ((M.L (w δ)) (Φ δ) k)) * -(star (P.mu k * (bb ∘ P.near x) δ) * (P.mu k * (bb ∘ w) δ) / 2)⁻¹
    filter_upwards [s1, sw] with δ a b
    --> δ : ℝ;  a : P.near x δ ∈ P.strip;  b : w δ ∈ P.strip
    rw [M.inner_L a b, sub_add_cancel_left, neg_mul_neg, mul_comm (_ / 2)]
    --> ⊢ … = (inner ℂ (S δ (k + 1)) (Φ δ (k + 1)) + inner ℂ (S δ (k - 1)) (Φ δ (k - 1)) - 2 * Complex.cosh (w δ - (starRingEnd ℂ) (P.near x δ)) * inner ℂ (S δ k) (Φ δ k)) * ((starRingEnd ℂ) (P.mu k * bb (P.near x δ)) * (P.mu k * bb (w δ)) / 2) * …
    exact (mul_inv_cancel_right₀ (by simp [m0, bb_ne a, bb_ne b]) _).symm
  have oc {w : ℝ → ℂ} (lw : Tendsto w lim0 (𝓝 (P.edge x))) (f : ℂ → ℂ) (hf : Continuous f) :
      Od 0 fun δ => f (w δ - conj (P.near x δ)) := od_lim ((hf.tendsto _).comp (lw.sub l1.star))
  have g (k) : M.Good S (k + 0) (Ψ · k) := by
    rw [add_zero]
    --> ⊢ M.Good S k fun x => Ψ x k
    refine ⟨hΨ k, od_rec (N := fun k δ => inner ℂ (S δ k) (Ψ δ k))
      (oc (l1.comp pow4) (2 * Complex.cosh ·) (by fun_prop)) (od_zero.congr (wall.mono fun δ h => by simp [h.1])) orth
      (fun k a b => res (l1.comp pow4) (pow4.eventually s1) Ψ a b ?_) k⟩
    --> a : 0 < k;  b : k < ↑P.m
    --> ⊢ Od 1 fun δ => inner ℂ (S δ k) (Ψ δ k) - inner ℂ ((M.L (P.near x δ)) (S δ) k) ((M.L ((P.near x ∘ fun δ => δ ^ 4) δ)) (Ψ δ) k)
    exact ((al.fix k a b).inner (hΨ k)).congr (fix.mono fun δ h => by simp only [Function.comp, h, inner_sub_left])
  have r2 (k : ℤ) (a : 0 < k) (b : k < P.m) := res l1 s1 (n := 2) S a b (by
    --> k : ℤ;  a : 0 < k;  b : k < ↑P.m
    --> ⊢ Od 2 fun δ => inner ℂ (S δ k) (S δ k) - inner ℂ ((M.L (P.near x δ)) (S δ) k) ((M.L (P.near x δ)) (S δ) k)
    have h1 : Od 2 fun δ => inner ℂ (S δ k) (S δ k - M.L (P.near x δ) (S δ) k) := by
      simpa only [← inner_smul_right, ← inner_add_right, sub_add_cancel] using
        ((hS k a b).inner (eq k a b)).add ((od_pow 1).mul ((gX al g k).2 a.le b.le))
    have h2 : Od 2 fun δ => inner ℂ (S δ k - M.L (P.near x δ) (S δ) k) (S δ k) :=
      (isBigO_of_le _ fun δ => (norm_inner_symm _ _).le).trans h1
    refine ((h1.add h2).sub ((al.fix k a b).inner (al.fix k a b))).congr (.of_forall fun δ => ?_)
    --> δ : ℝ
    --> ⊢ … = inner ℂ (S δ k) (S δ k - (M.L (P.near x δ)) (S δ) k) + inner ℂ (S δ k - (M.L (P.near x δ)) (S δ) k) (S δ k) - inner ℂ (S δ k - (M.L (P.near x δ)) (S δ) k) (S δ k - (M.L (P.near x δ)) (S δ) k)
    simp only [inner_sub_left, inner_sub_right]; /-> ⊢ … = inner ℂ (S δ k) (S δ k) - inner ℂ (S δ k) ((M.L (P.near x δ)) (S δ) k) + (inner ℂ (S δ k) (S δ k) - inner ℂ ((M.L (P.near x δ)) (S δ) k) (S δ k)) - (inner ℂ (S δ k) (S δ k) - inner ℂ ((M.L (P.near x δ)) (S δ) k) (S δ k) - (inner ℂ (S δ k) ((M.L (P.near x δ)) (S δ) k) - inner ℂ ((M.L (P.near x δ)) (S δ) k) ((M.L (P.near x δ)) (S δ) k))) -/ ring)
  --> r2 : ∀ (k : ℤ), 0 < k → k < ↑P.m → Od 2 fun δ => inner ℂ (S δ (k + 1)) (S δ (k + 1)) + inner ℂ (S δ (k - 1)) (S δ (k - 1)) - 2 * Complex.cosh (P.near x δ - (starRingEnd ℂ) (P.near x δ)) * inner ℂ (S δ k) (S δ k)
  have key := od_rec (n := 2) (m := P.m) (N := fun k δ => inner ℂ (S δ 1) (S δ 1) *
      Complex.sinh (k * (P.near x δ - conj (P.near x δ))) -
      inner ℂ (S δ k) (S δ k) * Complex.sinh (P.near x δ - conj (P.near x δ)))
    (oc l1 (2 * Complex.cosh ·) (by fun_prop)) (od_zero.congr (wall.mono fun δ h => by simp [h.1]))
    (od_zero.congr (by simp)) (fun k a b => ((r2 k a b).mul (oc l1 (-Complex.sinh ·) (by fun_prop))).congr
      (.of_forall fun δ => by
        --> k : ℤ;  a : 0 < k;  b : k < ↑P.m;  δ : ℝ  ⊢ (long)
        generalize P.near x δ - conj (P.near x δ) = u
        --> u : ℂ  ⊢ (long)
        push_cast; simp only [add_mul, sub_mul, one_mul, Complex.sinh_add, Complex.sinh_sub]; ring))
    P.m (by omega) le_rfl
  --> key : Od 2 fun δ => inner ℂ (S δ 1) (S δ 1) * Complex.sinh (↑↑P.m * (P.near x δ - (starRingEnd ℂ) (P.near x δ))) - inner ℂ (S δ ↑P.m) (S δ ↑P.m) * Complex.sinh (P.near x δ - (starRingEnd ℂ) (P.near x δ))
  have sl := slope_lim (((hasDerivAt_id' (0 : ℂ)).const_mul (2 * P.m : ℂ)).csin.mul_const I) (by simp)
  --> sl : Tendsto (fun δ => (↑δ)⁻¹ * (Complex.sin (2 * ↑P.m * ↑δ) * I)) lim0 (𝓝 (Complex.cos (2 * ↑P.m * 0) * (2 * ↑P.m * 1) * I))
  have ne : Complex.cos (2 * P.m * 0) * (2 * P.m * 1) * I ≠ 0 := by simp [NeZero.ne]
  have fin : Od 1 fun δ => inner ℂ (S δ 1) (S δ 1) := by
    refine (key.div.mul (od_lim (sl.inv₀ ne))).congr ?_
    --> ⊢ ∀ᶠ (δ : ℝ) in lim0, inner ℂ (S δ 1) (S δ 1) = (↑δ)⁻¹ • (inner ℂ (S δ 1) (S δ 1) * Complex.sinh (↑↑P.m * (P.near x δ - (starRingEnd ℂ) (P.near x δ))) - inner ℂ (S δ ↑P.m) (S δ ↑P.m) * Complex.sinh (P.near x δ - (starRingEnd ℂ) (P.near x δ))) * ((↑δ)⁻¹ * (Complex.sin (2 * ↑P.m * ↑δ) * I))⁻¹
    filter_upwards [wall, sl.eventually_ne ne] with δ h h'
    --> δ : ℝ;  h : S δ 0 = 0 ∧ S δ ↑P.m = 0;  h' : (↑δ)⁻¹ * (Complex.sin (2 * ↑P.m * ↑δ) * I) ≠ 0
    have e : Complex.sinh ((P.m : ℤ) * (P.near x δ - conj (P.near x δ))) = Complex.sin (2 * P.m * δ) * I := by
      rw [Complex.sub_conj, ← mul_assoc, Complex.sinh_mul_I]; congr 1
      --> ⊢ Complex.sin (↑↑P.m * ↑(2 * (P.near x δ).im)) = Complex.sin (2 * ↑P.m * ↑δ)
      exact_mod_cast near_sin (P := P) x δ
    rw [eq_mul_inv_iff_mul_eq₀ h', e, h.2, inner_zero_left, smul_eq_mul]; /-> ⊢ inner ℂ (S δ 1) (S δ 1) * … = (↑δ)⁻¹ * (inner ℂ (S δ 1) (S δ 1) * (Complex.sin (2 * ↑P.m * ↑δ) * I) - 0 * Complex.sinh (P.near x δ - (starRingEnd ℂ) (P.near x δ))) -/ ring
  exact tendsto_zero_iff_norm_tendsto_zero.2 (by simpa using fin.lim.norm.sqrt)

lemma step_neg {A : Moves} (hA : A 0 1 = 0) {Φ : ℤ → M.K.X} (h : ∀ k ≤ 0, Φ k = 0) :
    ∀ k ≤ 0, step M.pre A Φ k = 0 := fun k hk => by
  --> ⊢ (step M.pre A) Φ k = 0
  rcases hk.eq_or_lt with rfl | h1
  --> hk : 0 ≤ 0  ⊢ (step M.pre A) Φ 0 = 0
  · simp [step_eq, Fin.sum_univ_three, dl, h, hA]
  --> h1 : k < 0
  · simp (disch := omega) [step_eq, Fin.sum_univ_three, dl, h]
lemma pow_neg (z) {Φ : ℤ → M.K.X} (h : ∀ k ≤ 0, Φ k = 0) (n : ℕ) : ∀ k ≤ 0, (M.L z ^ n) Φ k = 0 := by
  induction n with
  --> ⊢ ∀ k ≤ 0, (M.L z ^ 0) Φ k = 0
  | zero => exact h
  --> ih : ∀ k ≤ 0, (M.L z ^ n) Φ k = 0  ⊢ ∀ k ≤ 0, (M.L z ^ (n + 1)) Φ k = 0
  | succ n ih => rw [pow_succ']; /-> ⊢ ∀ k ≤ 0, (M.L z * M.L z ^ n) Φ k = 0 -/ exact step_neg (by simp [Par.lax, mv, Par.mu]) ih
lemma pow_wall (z) {Φ : ℤ → M.K.X} {k : ℤ} (hk : (P.m : ℤ) ∣ k) (h : Φ k = 0) (n : ℕ) : (M.L z ^ n) Φ k = 0 := by
  induction n with
  --> ⊢ (M.L z ^ 0) Φ k = 0
  | zero => exact h
  --> ih : (M.L z ^ n) Φ k = 0  ⊢ (M.L z ^ (n + 1)) Φ k = 0
  | succ n ih => rw [pow_succ', Module.End.mul_apply, step_wall _ _ _ _ hk, ih, map_zero]
variable (M x)
def theta (z w : ℂ) := junction P M.pre z (P.lax w) (P.lax' w) (M.psi w P.m)
lemma theta_wall (z w) {k : ℤ} (hk : (P.m : ℤ) ∣ k) : M.theta z w k = 0 := by
  simp [theta, junction, hcs, step_eq, Fin.sum_univ_three, Par.lax, Par.lax', mv, dl, P.mu_zero.2 hk]
lemma telescope {z w} (hz : z ∈ P.strip) (hw : w ∈ P.strip) (n : ℕ) :
    M.Pr ((M.KL 1 + (P.kap * tt z) • M.VL 1) (M.psi w P.m 1 - (M.L z ^ n) (M.psi w P.m) 1)) =
      M.Pr (M.VL 1 (∑ i ∈ range n, (M.L z ^ i) (M.theta z w) 1)) := by
  have h1 := M.psi_neg hw
  --> h1 : ∀ k ≤ 0, M.psi w (↑P.m) k = 0
  have h2 : ∀ k ≤ 0, M.theta z w k = 0 := fun k hk => by
    --> k : ℤ;  hk : k ≤ 0  ⊢ M.theta z w k = 0
    have t (A B : Moves) (a : A 0 1 = 0) (b : B 0 1 = 0) := step_neg a (step_neg b h1) k hk
    --> t : ∀ (A B : Moves), A 0 1 = 0 → B 0 1 = 0 → (step M.pre A) ((step M.pre B) (M.psi w ↑P.m)) k = 0
    simp (disch := simp [Par.lax, Par.lax', mv, Par.mu]) [theta, junction, hcs, t]
  induction n with
  --> ⊢ M.Pr ((M.KL 1 + (P.kap * tt z) • M.VL 1) (M.psi w (↑P.m) 1 - (M.L z ^ 0) (M.psi w ↑P.m) 1)) = M.Pr ((M.VL 1) (∑ i ∈ range 0, (M.L z ^ i) (M.theta z w) 1))
  | zero => simp
  | succ n ih =>
    --> ih : M.Pr ((M.KL 1 + (P.kap * tt z) • M.VL 1) (M.psi w (↑P.m) 1 - (M.L z ^ n) (M.psi w ↑P.m) 1)) = M.Pr ((M.VL 1) (∑ i ∈ range n, (M.L z ^ i) (M.theta z w) 1))
    --> ⊢ M.Pr ((M.KL 1 + (P.kap * tt z) • M.VL 1) (M.psi w (↑P.m) 1 - (M.L z ^ (n + 1)) (M.psi w ↑P.m) 1)) = M.Pr ((M.VL 1) (∑ i ∈ range (n + 1), (M.L z ^ i) (M.theta z w) 1))
    have e := M.junc z hz w hw P.m n
    --> e : M.Pr (juncV P M.pre M.V z w n (M.psi w ↑P.m) (M.psi w ↑P.m)) = 0
    rw [juncV, ← theta, M.cur_neg (pow_neg z h1 _), M.cur_neg (pow_neg z h1 _), M.hd_neg (pow_neg z h2 _),
      ← smul_sub, ← smul_add, map_smul, smul_eq_zero_iff_right (bb_ne hz)] at e
    --> e : M.Pr ((M.KL 1) ((M.L z ^ (n + 1)) (M.psi w ↑P.m) 1) + (P.kap * tt z) • (M.VL 1) ((M.L z ^ (n + 1)) (M.psi w ↑P.m) 1) - ((M.KL 1) ((M.L z ^ n) (M.psi w ↑P.m) 1) + (P.kap * tt z) • (M.VL 1) ((M.L z ^ n) (M.psi w ↑P.m) 1)) + (M.VL 1) ((M.L z ^ n) (M.theta z w) 1)) = 0
    simp only [sum_range_succ, map_add, map_sub, map_smul, ContinuousLinearMap.add_apply,
      ContinuousLinearMap.smul_apply] at ih e ⊢
    --> ih : M.Pr ((M.KL 1) (M.psi w (↑P.m) 1)) + (P.kap * tt z) • M.Pr ((M.VL 1) (M.psi w (↑P.m) 1)) - (M.Pr ((M.KL 1) ((M.L z ^ n) (M.psi w ↑P.m) 1)) + (P.kap * tt z) • M.Pr ((M.VL 1) ((M.L z ^ n) (M.psi w ↑P.m) 1))) = …
    --> e : M.Pr ((M.KL 1) …) + (P.kap * tt z) • M.Pr ((M.VL 1) …) - (M.Pr ((M.KL 1) ((M.L z ^ n) (M.psi w ↑P.m) 1)) + (P.kap * tt z) • M.Pr ((M.VL 1) ((M.L z ^ n) (M.psi w ↑P.m) 1))) + M.Pr ((M.VL 1) ((M.L z ^ n) (M.theta z w) 1)) = 0
    --> ⊢ M.Pr ((M.KL 1) (M.psi w (↑P.m) 1)) + (P.kap * tt z) • M.Pr ((M.VL 1) (M.psi w (↑P.m) 1)) - (M.Pr ((M.KL 1) ((M.L z ^ (n + 1)) (M.psi w ↑P.m) 1)) + (P.kap * tt z) • M.Pr ((M.VL 1) ((M.L z ^ (n + 1)) (M.psi w ↑P.m) 1))) = M.Pr ((M.VL 1) (∑ i ∈ range n, (M.L z ^ i) (M.theta z w) 1)) + M.Pr ((M.VL 1) ((M.L z ^ n) (M.theta z w) 1))
    linear_combination (norm := module) ih - e

lemma near_rate (P : Par) : ∃ c : ℝ, 0 < c ∧ ∀ᶠ δ in lim0, c * δ ≤ 1 - P.rate (P.near x δ) := by
  have := P.sin_pos
  --> this : 0 < Real.sin (Real.pi / ↑P.m)
  have := P.gap_pos
  --> this : 0 < P.gap
  obtain ⟨b, b0, b1⟩ := exists_between (by simpa [bb] using edge_cosh (P := P) x : 0 < ‖bb (P.edge x)‖)
  --> b : ℝ;  b0 : 0 < b;  b1 : b < ‖bb (P.edge x)‖
  have cb := ((diff_bb (edge_cosh (P := P) x)).continuousAt.tendsto.comp (near_lim x)).norm
  --> cb : Tendsto (fun x_1 => ‖(bb ∘ P.near x) x_1‖) lim0 (𝓝 ‖bb (P.edge x)‖)
  have c0 : 0 < P.gap * b ^ 2 * Real.sin (Real.pi / P.m) / 2 := by positivity
  refine ⟨_, c0, ?_⟩
  --> ⊢ ∀ᶠ (δ : ℝ) in lim0, P.gap * b ^ 2 * Real.sin (Real.pi / ↑P.m) / 2 * δ ≤ 1 - P.rate (P.near x δ)
  filter_upwards [pos0, lt0 (div_pos one_half_pos c0), near_cos (P := P) x, cb.eventually_const_le b1]
    with δ h0 h1 h2 (h3 : b ≤ ‖bb (P.near x δ)‖)
  --> δ : ℝ;  h0 : 0 < δ;  h1 : δ < 1 / 2 / (P.gap * b ^ 2 * Real.sin (Real.pi / ↑P.m) / 2)
  --> h2 : δ * Real.sin (Real.pi / ↑P.m) ≤ Real.cos (2 * (P.near x δ).im) - Real.cos (Real.pi / ↑P.m)
  --> h3 : b ≤ ‖bb (P.near x δ)‖
  rw [Par.rate, sub_sub_cancel]
  --> ⊢ … ≤ min (1 / 2) (P.gap * ‖bb (P.near x δ)‖ ^ 2 * (Real.cos (2 * (P.near x δ).im) - Real.cos (Real.pi / ↑P.m)) / 2)
  refine le_min ((lt_div_iff₀' c0).1 h1).le ?_
  --> ⊢ P.gap * b ^ 2 * Real.sin (Real.pi / ↑P.m) / 2 * δ ≤ P.gap * ‖bb (P.near x δ)‖ ^ 2 * (Real.cos (2 * (P.near x δ).im) - Real.cos (Real.pi / ↑P.m)) / 2
  grw [← h2, ← h3]; apply le_of_eq; /-> ⊢ P.gap * b ^ 2 * Real.sin (Real.pi / ↑P.m) / 2 * δ = P.gap * b ^ 2 * (δ * Real.sin (Real.pi / ↑P.m)) / 2 -/ ring

lemma rest_small : Tendsto (fun δ : ℝ => δ ^ 4 * ‖M.rest (P.near x (δ ^ 4))‖ ^ 2) lim0 (𝓝 0) := by
  have s1 := near_strip (P := P) x
  --> s1 : ∀ᶠ (ε : ℝ) in lim0, P.near x ε ∈ P.strip
  have s4 := pow4.eventually s1
  --> s4 : ∀ᶠ (x_1 : ℝ) in lim0, P.near x (x_1 ^ 4) ∈ P.strip
  have m2 := P.two
  --> m2 : 2 ≤ P.m
  have g0 := P.gap_pos
  --> g0 : 0 < P.gap
  obtain ⟨c, c0, hc⟩ := M.near_psi x
  --> c : ℝ;  c0 : 0 < c;  hc : ∀ᶠ (ε : ℝ) in lim0, ∀ (k : ℤ), ε * ‖M.psi (P.near x ε) (↑P.m) k‖ ^ 2 ≤ c ^ 2
  let Ψ (δ : ℝ) := (δ : ℂ) ^ 2 • M.psi (P.near x (δ ^ 4)) P.m
  let Ψ' (δ : ℝ) := (δ : ℂ) ^ 2 • M.psi (P.near x δ) P.m
  let Θ (δ : ℝ) := (δ : ℂ) ^ 2 • M.theta (P.near x δ) (P.near x (δ ^ 4))
  have nn (δ : ℝ) (a : M.K.X) : ‖(δ : ℂ) ^ 2 • a‖ ^ 2 = δ ^ 4 * ‖a‖ ^ 2 := by simp [norm_smul]; /-> ⊢ (δ ^ 2 * ‖a‖) ^ 2 = δ ^ 4 * ‖a‖ ^ 2 -/ ring
  have bΨ (k) : Od 0 (Ψ · k) := od_of c ((pow4.eventually hc).mono fun δ h =>
    le_of_sq_le_sq (by simpa [Ψ, nn] using h k) (by positivity))
  have bΨ' (k) : Od 1 (Ψ' · k) := od_of c (by
    --> k : ℤ  ⊢ ∀ᶠ (δ : ℝ) in lim0, ‖Ψ' δ k‖ ≤ c * δ ^ 1
    filter_upwards [hc, pos0, lt0 one_pos] with δ h h0 h1
    --> δ : ℝ;  h : ∀ (k : ℤ), δ * ‖M.psi (P.near x δ) (↑P.m) k‖ ^ 2 ≤ c ^ 2;  h0 : 0 < δ;  h1 : δ < 1
    refine le_of_sq_le_sq ?_ (by positivity)
    --> ⊢ ‖Ψ' δ k‖ ^ 2 ≤ (c * δ ^ 1) ^ 2
    calc _ = δ * (δ * ‖M.psi (P.near x δ) P.m k‖ ^ 2) * δ ^ 2 := by simp only [Ψ', Pi.smul_apply, nn]; /-> ⊢ δ ^ 4 * ‖M.psi (P.near x δ) (↑P.m) k‖ ^ 2 = δ * (δ * ‖M.psi (P.near x δ) (↑P.m) k‖ ^ 2) * δ ^ 2 -/ ring
      _ ≤ 1 * c ^ 2 * δ ^ 2 := by gcongr; /-> ⊢ δ * ‖M.psi (P.near x δ) (↑P.m) k‖ ^ 2 ≤ c ^ 2 -/ exact h k
      _ = _ := by ring)
  have eΘ : ∀ᶠ δ in lim0, ∀ k, Θ δ k = (δ : ℂ) ^ 1 •
      junction P M.pre (P.near x δ) (quot P x P.lax δ) (quot P x P.lax' δ) (Ψ δ) k := by
    filter_upwards [pos0, s1] with δ h0 hz k
    --> δ : ℝ;  h0 : 0 < δ;  hz : P.near x δ ∈ P.strip;  k : ℤ
    rw [quot, quot, junction_quot, sutherland _ _ (strip_cosh hz), pow_one,
      smul_inv_smul₀ (by exact_mod_cast h0.ne')]
    --> ⊢ Θ δ k = junction P M.pre (P.near x δ) (P.lax (P.near x (δ ^ 4))) (P.lax' (P.near x (δ ^ 4))) (Ψ δ) k - 0 k
    simp only [Θ, Ψ, theta, junction, hcs, map_smul, Fin.sum_univ_three, Pi.smul_apply, Pi.add_apply,
      Pi.sub_apply, Pi.zero_apply]; module
  have bΘ (k) : Od 1 (Θ · k) := ((od_pow 1).smul (Almost.good_junction (x := x) (S := 0)
    ⟨by simp, fun _ _ _ => by simpa using od_zero⟩
    (fun k => ⟨bΨ k, fun _ _ => by simpa using od_zero⟩) k).1).congr (eΘ.mono fun δ h => h k)
  have wΘ (δ) (k : ℤ) (hk : (P.m : ℤ) ∣ k) : Θ δ k = 0 := by simp [Θ, M.theta_wall _ _ hk]
  have wΦ : ∀ᶠ δ in lim0, ∀ k : ℤ, (P.m : ℤ) ∣ k → (Ψ δ - Ψ' δ) k = 0 := by
    filter_upwards [s1, s4] with δ a b k hk; /-> δ : ℝ;  a : P.near x δ ∈ P.strip;  b : P.near x (δ ^ 4) ∈ P.strip;  k : ℤ;  hk : ↑P.m ∣ k -/ simp [Ψ, Ψ', M.wall _ a _ _ hk, M.wall _ b _ _ hk]
  obtain ⟨n, hn⟩ : ∃ n : ℝ → ℕ, ∀ᶠ δ in lim0, P.rate (P.near x δ) ^ n δ < δ ^ 2 :=
    Eventually.choice (by filter_upwards [pos0, s1] with δ h0 hz using exists_pow_lt_of_lt_one (pow_pos h0 2) (rate_lt hz))
  have dec {Φ : ℝ → ℤ → M.K.X} {d} (h : ∀ k, Od d (Φ · k)) (hw : ∀ᶠ δ in lim0, ∀ k : ℤ, (P.m : ℤ) ∣ k → Φ δ k = 0)
      {k : ℤ} (a : 0 < k) (b : k < P.m) : ∃ c, 0 < c ∧ ∀ᶠ δ in lim0, ∀ i : ℕ,
        ‖(M.L (P.near x δ) ^ i) (Φ δ) k‖ ≤ c * δ ^ d * P.rate (P.near x δ) ^ i := by
    obtain ⟨c, c0, hc⟩ := (Od.sum (Icc 0 (P.m : ℤ)) fun k => IsBigO.norm_left (h k)).bound
    --> c0✝ : 0 < c✝;  hc✝ : ∀ᶠ (ε : ℝ) in lim0, ∀ (k : ℤ), ε * ‖M.psi (P.near x ε) (↑P.m) k‖ ^ 2 ≤ c✝ ^ 2
    --> hc : ∀ᶠ (δ : ℝ) in lim0, ‖∑ i ∈ Icc 0 ↑P.m, ‖Φ δ i‖‖ ≤ c * δ ^ d
    refine ⟨c / √P.gap, by positivity, ?_⟩
    --> ⊢ ∀ᶠ (δ : ℝ) in lim0, ∀ (i : ℕ), ‖(M.L (P.near x δ) ^ i) (Φ δ) k‖ ≤ c / √P.gap * δ ^ d * P.rate (P.near x δ) ^ i
    filter_upwards [hc, hw, s1] with δ h1 h2 hz i
    --> δ : ℝ;  h1 : ‖∑ i ∈ Icc 0 ↑P.m, ‖Φ δ i‖‖ ≤ c * δ ^ d;  h2 : ∀ (k : ℤ), ↑P.m ∣ k → Φ δ k = 0
    --> hz : P.near x δ ∈ P.strip;  i : ℕ
    have := P.rate_pos (P.near x δ)
    --> this : 0 < P.rate (P.near x δ)
    grw [M.decay_window hz h2 i (mem_Icc.2 ⟨a.le, b.le⟩), (Real.le_norm_self _).trans h1]
    --> ⊢ c * δ ^ d / √P.gap * P.rate (P.near x δ) ^ i ≤ c / √P.gap * δ ^ d * P.rate (P.near x δ) ^ i
    apply le_of_eq; /-> ⊢ c * δ ^ d / √P.gap * P.rate (P.near x δ) ^ i = c / √P.gap * δ ^ d * P.rate (P.near x δ) ^ i -/ ring
  have tail {Φ : ℝ → ℤ → M.K.X} (h : ∀ k, Od 0 (Φ · k)) (hw : ∀ᶠ δ in lim0, ∀ k : ℤ, (P.m : ℤ) ∣ k → Φ δ k = 0)
      {k : ℤ} (a : 0 < k) (b : k < P.m) : Od 2 fun δ => (M.L (P.near x δ) ^ n δ) (Φ δ) k := by
    obtain ⟨c, c0, hc⟩ := dec h hw a b
    --> c0✝ : 0 < c✝;  hc✝ : ∀ᶠ (ε : ℝ) in lim0, ∀ (k : ℤ), ε * ‖M.psi (P.near x ε) (↑P.m) k‖ ^ 2 ≤ c✝ ^ 2
    --> hc : ∀ᶠ (δ : ℝ) in lim0, ∀ (i : ℕ), ‖(M.L (P.near x δ) ^ i) (Φ δ) k‖ ≤ c * δ ^ 0 * P.rate (P.near x δ) ^ i
    exact od_of c (by filter_upwards [hc, hn] with δ h1 h2; grw [h1, h2.le]; /-> δ : ℝ;  h1 : ∀ (i : ℕ), ‖(M.L (P.near x δ) ^ i) (Φ δ) k‖ ≤ c * δ ^ 0 * P.rate (P.near x δ) ^ i;  h2 : P.rate (P.near x δ) ^ n δ < δ ^ 2  ⊢ c * δ ^ 0 * δ ^ 2 ≤ c * δ ^ 2 -/ simp)
  let R (δ : ℝ) := ∑ i ∈ range (n δ), (M.L (P.near x δ) ^ i) (Θ δ)
  have bR {k : ℤ} (a : 0 < k) (b : k < P.m) : Od 0 (R · k) := by
    obtain ⟨c, c0, hc⟩ := dec bΘ (.of_forall wΘ) a b
    --> c0✝ : 0 < c✝;  hc✝ : ∀ᶠ (ε : ℝ) in lim0, ∀ (k : ℤ), ε * ‖M.psi (P.near x ε) (↑P.m) k‖ ^ 2 ≤ c✝ ^ 2
    --> hc : ∀ᶠ (δ : ℝ) in lim0, ∀ (i : ℕ), ‖(M.L (P.near x δ) ^ i) (Θ δ) k‖ ≤ c * δ ^ 1 * P.rate (P.near x δ) ^ i
    obtain ⟨e, e0, he⟩ := near_rate x P
    --> e : ℝ;  e0 : 0 < e;  he : ∀ᶠ (δ : ℝ) in lim0, e * δ ≤ 1 - P.rate (P.near x δ)
    refine od_of (c / e) ?_
    --> ⊢ ∀ᶠ (δ : ℝ) in lim0, ‖R δ k‖ ≤ c / e * δ ^ 0
    filter_upwards [hc, he, s1, pos0] with δ h1 h2 hz h0
    --> δ : ℝ;  h1 : ∀ (i : ℕ), ‖(M.L (P.near x δ) ^ i) (Θ δ) k‖ ≤ c * δ ^ 1 * P.rate (P.near x δ) ^ i
    --> h2 : e * δ ≤ 1 - P.rate (P.near x δ);  hz : P.near x δ ∈ P.strip;  h0 : 0 < δ
    simp only [R, Finset.sum_apply]
    --> ⊢ ‖∑ c ∈ range (n δ), (M.L (P.near x δ) ^ c) (Θ δ) k‖ ≤ c / e * δ ^ 0
    grw [norm_sum_le_of_le _ fun i _ => h1 i, ← mul_sum, range_eq_Ico,
      geom_sum_Ico_le_of_lt_one (P.rate_pos _).le (rate_lt hz), pow_zero, ← h2]
    --> ⊢ c * δ ^ 1 * (1 / (e * δ)) ≤ c / e * δ ^ 0
    apply le_of_eq; /-> ⊢ c * δ ^ 1 * (1 / (e * δ)) = c / e * δ ^ 0 -/ field_simp
  have low : ∀ᶠ δ in lim0, Real.sin (Real.pi / P.m) / 2 / (2 * P.m) ≤ ‖Ψ δ 1‖ ^ 2 := by
    have := P.m2
    --> this : 2 ≤ ↑P.m
    have l : Tendsto (fun ε => Real.sin (Real.pi / P.m - 2 * ε)) lim0 (𝓝 (Real.sin (Real.pi / P.m))) :=
      (Continuous.tendsto' (by fun_prop) 0 _ (by simp)).mono_left nhdsWithin_le_nhds
    filter_upwards [s4, pow4.eventually (l.eventually_const_le (half_lt_self P.sin_pos))] with δ hw h
    --> δ : ℝ;  hw : P.near x (δ ^ 4) ∈ P.strip
    --> h : Real.sin (Real.pi / ↑P.m) / 2 ≤ Real.sin (Real.pi / ↑P.m - 2 * δ ^ 4)
    rw [← near_im x, ← M.psi_one hw, near_sin] at h
    --> h : Real.sin (Real.pi / ↑P.m) / 2 ≤ Real.sin (2 * ↑P.m * δ ^ 4) * ‖M.psi (P.near x (δ ^ 4)) (↑P.m) 1‖ ^ 2
    rw [div_le_iff₀ (by positivity)]
    --> ⊢ Real.sin (Real.pi / ↑P.m) / 2 ≤ ‖Ψ δ 1‖ ^ 2 * (2 * ↑P.m)
    grw [h, Real.sin_le (by positivity)]
    --> ⊢ 2 * ↑P.m * δ ^ 4 * ‖M.psi (P.near x (δ ^ 4)) (↑P.m) 1‖ ^ 2 ≤ ‖Ψ δ 1‖ ^ 2 * (2 * ↑P.m)
    simp only [Ψ, Pi.smul_apply, nn]; apply le_of_eq; /-> ⊢ … = δ ^ 4 * ‖M.psi (P.near x (δ ^ 4)) (↑P.m) 1‖ ^ 2 * (2 * ↑P.m) -/ ring
  have low0 : 0 < Real.sin (Real.pi / P.m) / 2 / (2 * P.m) := by have := P.m2; have := P.sin_pos; /-> this✝ : 2 ≤ ↑P.m;  this : 0 < Real.sin (Real.pi / ↑P.m) -/ positivity
  let v (δ : ℝ) : ℂ := inner ℂ (Ψ δ 1) (R δ 1) * (inner ℂ (Ψ δ 1) (Ψ δ 1))⁻¹
  have bv : Od 0 v := ((bΨ 1).inner (bR one_pos (by omega))).mul (n := 0)
    (od_of (Real.sin (Real.pi / P.m) / 2 / (2 * P.m))⁻¹ (low.mono fun δ h => by simpa using inv_anti₀ low0 h))
  have fix : ∀ᶠ δ in lim0, M.L (P.near x (δ ^ 4)) (Ψ δ) = Ψ δ := s4.mono fun δ h => by simp only [Ψ, map_smul, M.fix _ h]
  have key := large_numbers (x := x) (S := fun δ => R δ - v δ • (Ψ δ - Ψ' δ)) bv bΨ fix
    (fun k a b => (bR a b).sub (bv.smul ((bΨ k).sub ((bΨ' k).le zero_le_one)))) (wΦ.mono fun δ h => by
      --> δ : ℝ;  h : ∀ (k : ℤ), ↑P.m ∣ k → (Ψ δ - Ψ' δ) k = 0
      --> ⊢ (R δ - v δ • (Ψ δ - Ψ' δ)) 0 = 0 ∧ (R δ - v δ • (Ψ δ - Ψ' δ)) ↑P.m = 0
      simp only [Pi.sub_apply (R δ), Pi.smul_apply (v δ), h 0 (dvd_zero _), h _ dvd_rfl]
      --> ⊢ R δ 0 - v δ • 0 = 0 ∧ R δ ↑P.m - v δ • 0 = 0
      simp [R, pow_wall _ (dvd_zero _) (wΘ δ 0 (dvd_zero _)), pow_wall _ dvd_rfl (wΘ δ _ dvd_rfl)])
    (((bv.smul (bΨ' 1)).inner (bΨ 1)).congr (low.mono fun δ h => by
      --> δ : ℝ;  h : Real.sin (Real.pi / ↑P.m) / 2 / (2 * ↑P.m) ≤ ‖Ψ δ 1‖ ^ 2
      --> ⊢ inner ℂ ((R δ - v δ • (Ψ δ - Ψ' δ)) 1) (Ψ δ 1) = inner ℂ (v δ • Ψ' δ 1) (Ψ δ 1)
      have : inner ℂ (Ψ δ 1) (Ψ δ 1) ≠ 0 := inner_self_ne_zero.2 fun e => by simpa [e] using low0.trans_le h
      simp only [Pi.sub_apply, Pi.smul_apply (v δ)]
      --> ⊢ inner ℂ (R δ 1 - v δ • (Ψ δ 1 - Ψ' δ 1)) (Ψ δ 1) = inner ℂ (v δ • Ψ' δ 1) (Ψ δ 1)
      simp only [inner_sub_left, inner_smul_left, v, map_mul, map_inv₀, inner_conj_symm]
      --> ⊢ inner ℂ (R δ 1) (Ψ δ 1) - inner ℂ (R δ 1) (Ψ δ 1) * (inner ℂ (Ψ δ 1) (Ψ δ 1))⁻¹ * (inner ℂ (Ψ δ 1) (Ψ δ 1) - inner ℂ (Ψ' δ 1) (Ψ δ 1)) = inner ℂ (R δ 1) (Ψ δ 1) * (inner ℂ (Ψ δ 1) (Ψ δ 1))⁻¹ * inner ℂ (Ψ' δ 1) (Ψ δ 1)
      field_simp; /-> ⊢ inner ℂ (R δ 1) (Ψ δ 1) * (inner ℂ (Ψ δ 1) (Ψ δ 1) - …) = inner ℂ (R δ 1) (Ψ δ 1) * inner ℂ (Ψ' δ 1) (Ψ δ 1) -/ ring))
    (fun k a b => (od_zero.sub (tail (fun k => (bΘ k).le zero_le_one) (.of_forall wΘ) a b)).congr (by
      --> k : ℤ;  a : 0 < k;  b : k < ↑P.m
      --> ⊢ ∀ᶠ (δ : ℝ) in lim0, (R δ - v δ • (Ψ δ - Ψ' δ)) k - (M.L (P.near x δ)) (R δ - v δ • (Ψ δ - Ψ' δ)) k - ↑δ ^ 1 • (junction P M.pre (P.near x δ) (quot P x P.lax δ) (quot P x P.lax' δ) (Ψ δ) k - v δ • (step M.pre (quot P x P.lax δ)) (Ψ δ) k) = 0 - (M.L (P.near x δ) ^ n δ) (Θ δ) k
      filter_upwards [eΘ, fix, s1, pos0] with δ h1 h2 hz h0
      --> δ : ℝ
      --> h1 : ∀ (k : ℤ), Θ δ k = ↑δ ^ 1 • junction P M.pre (P.near x δ) (quot P x P.lax δ) (quot P x P.lax' δ) (Ψ δ) k
      --> h2 : (M.L (P.near x (δ ^ 4))) (Ψ δ) = Ψ δ;  hz : P.near x δ ∈ P.strip;  h0 : 0 < δ
      have h3 : M.L (P.near x δ) (Ψ' δ) = Ψ' δ := by simp only [Ψ', map_smul, M.fix _ hz]
      have h4 := congrFun (sum_range_sub (fun i => (M.L (P.near x δ) ^ i) (Θ δ)) (n δ)) k
      --> h4 : (∑ i ∈ range (n δ), ((M.L (P.near x δ) ^ (i + 1)) (Θ δ) - (M.L (P.near x δ) ^ i) (Θ δ))) k = ((M.L (P.near x δ) ^ n δ) (Θ δ) - (M.L (P.near x δ) ^ 0) (Θ δ)) k
      simp only [sum_sub_distrib, pow_succ', Module.End.mul_apply, ← map_sum, pow_zero, Module.End.one_apply,
        Pi.sub_apply] at h4
      --> h4 : (M.L (P.near x δ)) (∑ x_1 ∈ range (n δ), (M.L (P.near x δ) ^ x_1) (Θ δ)) k - (∑ x_1 ∈ range (n δ), (M.L (P.near x δ) ^ x_1) (Θ δ)) k = (M.L (P.near x δ) ^ n δ) (Θ δ) k - Θ δ k
      rw [smul_sub ((δ : ℂ) ^ 1), ← h1, quot, step_quot, pow_one, smul_comm (δ : ℂ),
        smul_inv_smul₀ (by exact_mod_cast h0.ne')]
      --> ⊢ … - (Θ δ k - v δ • ((step M.pre (P.lax (P.near x (δ ^ 4)))) (Ψ δ) k - (step M.pre (P.lax (P.near x δ))) (Ψ δ) k)) = …
      simp only [map_sub, map_smul _ (v δ), h2, h3, Pi.sub_apply, Pi.smul_apply (v δ), R]
      --> ⊢ (∑ i ∈ range (n δ), (M.L (P.near x δ) ^ i) (Θ δ)) k - v δ • (Ψ δ k - Ψ' δ k) - ((M.L (P.near x δ)) (∑ i ∈ range (n δ), (M.L (P.near x δ) ^ i) (Θ δ)) k - v δ • ((M.L (P.near x δ)) (Ψ δ) k - Ψ' δ k)) - (Θ δ k - v δ • (Ψ δ k - …)) = …
      linear_combination (norm := module) -h4))
  --> key : Tendsto (fun x => (R x - v x • (Ψ x - Ψ' x)) 1) lim0 (𝓝 0)
  have t1 := (((tail (Φ := fun δ => Ψ δ - Ψ' δ) (fun k => (bΨ k).sub ((bΨ' k).le zero_le_one)) wΦ one_pos
    (by omega)).le one_le_two).add (bΨ' 1))
  --> t1 : Od 1 fun δ => (M.L (P.near x δ) ^ n δ) (Ψ δ - Ψ' δ) 1 + Ψ' δ 1
  have bt : Od 0 fun δ => P.kap * tt (P.near x δ) :=
    od_lim (((diff_tt (edge_cosh (P := P) x)).continuousAt.tendsto.comp (near_lim x)).const_mul _)
  have t2 := ((((t1.map (M.KL 1)).add (bt.smul (t1.map (M.VL 1)))).sub (bv.smul ((bΨ' 1).map (M.VL 1)))).map M.Pr).lim
  --> t2 : Tendsto (fun δ => M.Pr ((M.KL 1) ((M.L (P.near x δ) ^ n δ) (Ψ δ - Ψ' δ) 1 + Ψ' δ 1) + (P.kap * tt (P.near x δ)) • (M.VL 1) ((M.L (P.near x δ) ^ n δ) (Ψ δ - Ψ' δ) 1 + Ψ' δ 1) - v δ • (M.VL 1) (Ψ' δ 1))) lim0 (𝓝 0)
  have t3 := ((t2.add (((M.Pr ∘L M.VL 1).continuous.tendsto' 0 0 (map_zero _)).comp key)).norm).pow 2
  --> t3 : Tendsto (fun x_1 => ‖M.Pr ((M.KL 1) ((M.L (P.near x x_1) ^ n x_1) (Ψ x_1 - Ψ' x_1) 1 + Ψ' x_1 1) + (P.kap * tt (P.near x x_1)) • (M.VL 1) ((M.L (P.near x x_1) ^ n x_1) (Ψ x_1 - Ψ' x_1) 1 + Ψ' x_1 1) - v x_1 • (M.VL 1) (Ψ' x_1 1)) + (⇑(M.Pr ∘SL M.VL 1) ∘ fun x => (R x - v x • (Ψ x - Ψ' x)) 1) x_1‖ ^ 2) lim0 (𝓝 (‖0 + 0‖ ^ 2))
  rw [add_zero, norm_zero, zero_pow two_ne_zero] at t3
  --> t3 : Tendsto … lim0 (𝓝 0)
  refine squeeze_zero' (.of_forall fun δ => by positivity) ?_ t3
  --> ⊢ ∀ᶠ (t : ℝ) in lim0, t ^ 4 * ‖M.rest (P.near x (t ^ 4))‖ ^ 2 ≤ ‖M.Pr ((M.KL 1) ((M.L (P.near x t) ^ n t) (Ψ t - Ψ' t) 1 + Ψ' t 1) + (P.kap * tt (P.near x t)) • (M.VL 1) ((M.L (P.near x t) ^ n t) (Ψ t - Ψ' t) 1 + Ψ' t 1) - v t • (M.VL 1) (Ψ' t 1)) + (⇑(M.Pr ∘SL M.VL 1) ∘ fun x => (R x - v x • (Ψ x - Ψ' x)) 1) t‖ ^ 2
  filter_upwards [s1, s4] with δ hz hw
  --> δ : ℝ;  hz : P.near x δ ∈ P.strip;  hw : P.near x (δ ^ 4) ∈ P.strip
  --> ⊢ δ ^ 4 * ‖M.rest (P.near x (δ ^ 4))‖ ^ 2 ≤ ‖M.Pr ((M.KL 1) ((M.L (P.near x δ) ^ n δ) (Ψ δ - Ψ' δ) 1 + Ψ' δ 1) + (P.kap * tt (P.near x δ)) • (M.VL 1) ((M.L (P.near x δ) ^ n δ) (Ψ δ - Ψ' δ) 1 + Ψ' δ 1) - v δ • (M.VL 1) (Ψ' δ 1)) + … δ‖ ^ 2
  calc _ ≤ δ ^ 4 * ‖M.Pr (M.KL 1 (M.psi (P.near x (δ ^ 4)) P.m 1) +
        (P.kap * tt (P.near x δ) - v δ) • M.VL 1 (M.psi (P.near x (δ ^ 4)) P.m 1))‖ ^ 2 := by
        rw [M.rest_norm hw]; /-> ⊢ … ≤ δ ^ 4 * (‖P.kap * tt (P.near x δ) - v δ + P.kap * (starRingEnd ℂ) (tt (P.near x (δ ^ 4)))‖ ^ 2 * (‖M.psi (P.near x (δ ^ 4)) (↑P.m) 1‖ ^ 2 / 2) + ‖M.rest (P.near x (δ ^ 4))‖ ^ 2) -/ exact mul_le_mul_of_nonneg_left (le_add_of_nonneg_left (by positivity)) (by positivity)
    _ = _ := by
      rw [show ∀ a : M.H.X, δ ^ 4 * ‖a‖ ^ 2 = ‖(δ : ℂ) ^ 2 • a‖ ^ 2 from fun a => by simp [norm_smul]; /-> a : M.H.X  ⊢ δ ^ 4 * ‖a‖ ^ 2 = (δ ^ 2 * ‖a‖) ^ 2 -/ ring]
      --> ⊢ ‖↑δ ^ 2 • …‖ ^ 2 = …
      congr 2
      --> ⊢ ↑δ ^ 2 • M.Pr ((M.KL 1) (M.psi (P.near x (δ ^ 4)) (↑P.m) 1) + (P.kap * tt (P.near x δ) - v δ) • (M.VL 1) (M.psi (P.near x (δ ^ 4)) (↑P.m) 1)) = M.Pr ((M.KL 1) ((M.L (P.near x δ) ^ n δ) (Ψ δ - Ψ' δ) 1 + Ψ' δ 1) + (P.kap * tt (P.near x δ)) • (M.VL 1) ((M.L (P.near x δ) ^ n δ) (Ψ δ - Ψ' δ) 1 + Ψ' δ 1) - v δ • (M.VL 1) (Ψ' δ 1)) + (⇑(M.Pr ∘SL M.VL 1) ∘ fun x => (R x - v x • (Ψ x - Ψ' x)) 1) δ
      have e := M.telescope hz hw (n δ)
      --> e : M.Pr ((M.KL 1 + (P.kap * tt (P.near x δ)) • M.VL 1) (M.psi (P.near x (δ ^ 4)) (↑P.m) 1 - (M.L (P.near x δ) ^ n δ) (M.psi (P.near x (δ ^ 4)) ↑P.m) 1)) = M.Pr ((M.VL 1) (∑ i ∈ range (n δ), (M.L (P.near x δ) ^ i) (M.theta (P.near x δ) (P.near x (δ ^ 4))) 1))
      simp only [Function.comp, ContinuousLinearMap.comp_apply, R, Θ, Ψ, Ψ', map_add, map_sub, map_smul,
        Pi.sub_apply, Pi.smul_apply, Finset.sum_apply, ← smul_sum, M.fix_pow hz, ContinuousLinearMap.add_apply,
        ContinuousLinearMap.smul_apply] at e ⊢
      --> e : M.Pr ((M.KL 1) (M.psi (P.near x (δ ^ 4)) (↑P.m) 1)) + (P.kap * tt (P.near x δ)) • M.Pr ((M.VL 1) (M.psi (P.near x (δ ^ 4)) (↑P.m) 1)) - (M.Pr ((M.KL 1) ((M.L (P.near x δ) ^ n δ) (M.psi (P.near x (δ ^ 4)) ↑P.m) 1)) + (P.kap * tt (P.near x δ)) • M.Pr ((M.VL 1) ((M.L (P.near x δ) ^ n δ) (M.psi (P.near x (δ ^ 4)) ↑P.m) 1))) = …
      --> ⊢ (long)
      linear_combination (norm := module) (δ : ℂ) ^ 2 • e

end Model
end XXZ
end
/-! ## The value of the Drude weight, by a contour integral around the strip -/
noncomputable section
namespace XXZ
open Filter Topology ComplexConjugate Finset MeasureTheory
open Complex (I)
variable {P : Par} {z : ℂ}

lemma the_integral {a : ℝ} (a0 : 0 < a) (a1 : a ≤ Real.pi / 2)
    (hi : Integrable fun x => Real.sinh (2 * x) ^ 2 / (Real.cosh (2 * x) + Real.cos a) ^ 3) :
    ∫ x, Real.sinh (2 * x) ^ 2 / (Real.cosh (2 * x) + Real.cos a) ^ 3 =
      (a / Real.sin a - Real.cos a) / (2 * Real.sin a ^ 2) := by
  have s0 : 0 < Real.sin a := Real.sin_pos_of_pos_of_lt_pi a0 (by linarith)
  have c0 : 0 ≤ Real.cos a := Real.cos_nonneg_of_mem_Icc ⟨by linarith, a1⟩
  have at0 : Real.arctan (Real.cos a / Real.sin a) = Real.pi / 2 - a := by
    rw [← Real.sin_pi_div_two_sub, ← Real.cos_pi_div_two_sub a, ← Real.tan_eq_sin_div_cos, Real.arctan_tan] <;> linarith
  have sc := Real.sin_sq a
  --> sc : Real.sin a ^ 2 = 1 - Real.cos a ^ 2
  generalize Real.sin a = s at *
  --> s : ℝ;  s0 : 0 < s;  at0 : Real.arctan (Real.cos a / s) = Real.pi / 2 - a
  --> sc : s ^ 2 = 1 - Real.cos a ^ 2
  --> ⊢ ∫ (x : ℝ), Real.sinh (2 * x) ^ 2 / (Real.cosh (2 * x) + Real.cos a) ^ 3 = (a / s - Real.cos a) / (2 * s ^ 2)
  generalize Real.cos a = c at *
  --> c : ℝ;  hi : Integrable (fun x => Real.sinh (2 * x) ^ 2 / (Real.cosh (2 * x) + c) ^ 3) volume
  --> c0 : 0 ≤ c;  at0 : Real.arctan (c / s) = Real.pi / 2 - a;  sc : s ^ 2 = 1 - c ^ 2
  --> ⊢ ∫ (x : ℝ), Real.sinh (2 * x) ^ 2 / (Real.cosh (2 * x) + c) ^ 3 = (a / s - c) / (2 * s ^ 2)
  let F (u : ℝ) := -(u * (u ^ 2 - 1)) / (2 * (u ^ 2 + 2 * c * u + 1) ^ 2) - c / (4 * s ^ 2) * ((u ^ 2 - 1) / (u ^ 2 + 2 * c * u + 1))
  let G (u : ℝ) := Real.arctan ((u + c) / s) / (2 * s ^ 3)
  have d (u : ℝ) (u0 : 0 < u) : HasDerivAt (fun u => F u + G u) ((u ^ 2 - 1) ^ 2 / (u ^ 2 + 2 * c * u + 1) ^ 3) u := by
    have i := hasDerivAt_id' u
    --> i : HasDerivAt (fun x => x) 1 u
    have n := (i.fun_pow 2).sub_const 1
    --> n : HasDerivAt (fun x => x ^ 2 - 1) (↑2 * u ^ (2 - 1) * 1) u
    have q := ((i.fun_pow 2).fun_add (i.const_mul (2 * c))).add_const 1
    --> q : HasDerivAt (fun x => x ^ 2 + 2 * c * x + 1) (↑2 * u ^ (2 - 1) * 1 + 2 * c * 1) u
    refine ((((i.fun_mul n).fun_neg.fun_div ((q.fun_pow 2).const_mul 2) (by positivity)).fun_sub
      ((n.fun_div q (by positivity)).const_mul _)).fun_add (((i.add_const c).div_const s).arctan.div_const _)).congr_deriv ?_
    rw [show 1 + ((u + c) / s) ^ 2 = (u ^ 2 + 2 * c * u + 1) / s ^ 2 by field_simp; /-> ⊢ s ^ 2 + (u + c) ^ 2 = u * (u + c * 2) + 1 -/ linear_combination sc]
    simp only [Nat.add_one_sub_one, pow_one, Nat.cast_ofNat]
    field_simp
    --> ⊢ (-((u ^ 2 - 1 + u ^ 2 * 2) * (u * (u + 2 * c) + 1)) - -(u * (u ^ 2 - 1) * 2 ^ 2 * (u + c))) * 4 * s ^ 2 - 2 ^ 2 * c * (u * (u + 2 * c) + 1) * (u * (u * (u + 2 * c) + 1) - (u ^ 2 - 1) * (u + c)) + (u * (u + 2 * c) + 1) ^ 2 * 4 = (u ^ 2 - 1) ^ 2 * 2 * 4 * s ^ 2
    rw [sc]; /-> ⊢ … * (1 - c ^ 2) - … + (u * (u + 2 * c) + 1) ^ 2 * 4 = (u ^ 2 - 1) ^ 2 * 2 * 4 * (1 - c ^ 2) -/ ring
  have cF : ContinuousAt F 0 := by unfold F; /-> ⊢ ContinuousAt (fun u => -(u * (u ^ 2 - 1)) / (2 * (u ^ 2 + 2 * c * u + 1) ^ 2) - c / (4 * s ^ 2) * ((u ^ 2 - 1) / (u ^ 2 + 2 * c * u + 1))) 0 -/ fun_prop (disch := simp)
  have cG : ContinuousAt G 0 := by unfold G; /-> ⊢ ContinuousAt (fun u => Real.arctan ((u + c) / s) / (2 * s ^ 3)) 0 -/ fun_prop
  have e1 : Tendsto (fun x : ℝ => Real.exp (2 * x)) atTop atTop := Real.tendsto_exp_atTop.comp (tendsto_id.const_mul_atTop two_pos)
  have e2 : Tendsto (fun x : ℝ => Real.exp (2 * x)) atBot (𝓝 0) := Real.tendsto_exp_atBot.comp (tendsto_id.const_mul_atBot two_pos)
  have t1 : Tendsto (fun x => F (Real.exp (2 * x))) atTop (𝓝 (-F 0)) := (cF.tendsto.comp e1.inv_tendsto_atTop).neg.congr fun x => by
    --> x : ℝ  ⊢ -(F ∘ (fun x => Real.exp (2 * x))⁻¹) x = F (Real.exp (2 * x))
    have := Real.exp_pos (2 * x)
    --> this : 0 < Real.exp (2 * x)
    simp only [Function.comp, Pi.inv_apply, F]; generalize Real.exp (2 * x) = u at *; field_simp; /-> u : ℝ;  this : 0 < u  ⊢ -((1 - u ^ 2) * (-(u * 4 * s ^ 2) - 2 * c * (1 + u * 2 * c + u ^ 2)) * (u * (u + 2 * c) + 1) ^ 2) = (1 + u * 2 * c + u ^ 2) ^ 2 * (u ^ 2 - 1) * (-(u * 4 * s ^ 2) - 2 * c * (u * (u + 2 * c) + 1)) -/ ring
  have t2 : Tendsto (fun x => G (Real.exp (2 * x))) atTop (𝓝 (Real.pi / 2 / (2 * s ^ 3))) :=
    ((Real.tendsto_arctan_atTop.mono_right nhdsWithin_le_nhds).comp
      ((tendsto_atTop_add_const_right _ c e1).atTop_div_const s0)).div_const _
  rw [integral_of_hasDerivAt_of_tendsto (f := fun x => F (Real.exp (2 * x)) + G (Real.exp (2 * x))) (fun x => ?_) hi
    ((cF.tendsto.add cG.tendsto).comp e2) (t1.add t2)]
  --> ⊢ -F 0 + Real.pi / 2 / (2 * s ^ 3) - (F 0 + G 0) = (a / s - c) / (2 * s ^ 2)
  · simp [F, G, at0]; field_simp; /-> ⊢ -(c * s * 2 ^ 2) + 4 * Real.pi - (c * s * 2 ^ 2 + 4 * (Real.pi - 2 * a)) = 4 * 2 * (a - c * s) -/ ring
  --> x : ℝ
  --> ⊢ HasDerivAt (fun x => F (Real.exp (2 * x)) + G (Real.exp (2 * x))) (Real.sinh (2 * x) ^ 2 / (Real.cosh (2 * x) + c) ^ 3) x
  have := Real.exp_pos (2 * x)
  --> this : 0 < Real.exp (2 * x)
  refine ((d _ this).comp x ((hasDerivAt_id' x).const_mul 2).exp).congr_deriv ?_
  --> ⊢ (Real.exp (2 * x) ^ 2 - 1) ^ 2 / (Real.exp (2 * x) ^ 2 + 2 * c * Real.exp (2 * x) + 1) ^ 3 * (Real.exp (2 * x) * (2 * 1)) = Real.sinh (2 * x) ^ 2 / (Real.cosh (2 * x) + c) ^ 3
  rw [Real.sinh_eq, Real.cosh_eq, Real.exp_neg]
  --> ⊢ … = ((Real.exp (2 * x) - (Real.exp (2 * x))⁻¹) / 2) ^ 2 / ((Real.exp (2 * x) + (Real.exp (2 * x))⁻¹) / 2 + c) ^ 3
  generalize Real.exp (2 * x) = u at *
  --> u : ℝ;  this : 0 < u
  --> ⊢ (u ^ 2 - 1) ^ 2 / (u ^ 2 + 2 * c * u + 1) ^ 3 * (u * (2 * 1)) = ((u - u⁻¹) / 2) ^ 2 / ((u + u⁻¹) / 2 + c) ^ 3
  field_simp; /-> ⊢ (u ^ 2 - 1) ^ 2 * (u ^ 2 + 1 + u * 2 * c) ^ 3 = (u ^ 2 - 1) ^ 2 * (u * (u + 2 * c) + 1) ^ 3 -/ ring

lemma norm_bb (z : ℂ) : ‖bb z‖ ^ 2 = (2 * (Real.cosh (2 * z.re) + Real.cos (2 * z.im)))⁻¹ := by
  rw [bb, one_div, norm_inv, inv_pow, norm_mul, mul_pow, norm_cosh]; congr 1; simp; /-> ⊢ 2 ^ 2 * ((Real.cosh (2 * z.re) + Real.cos (2 * z.im)) / 2) = 2 * (Real.cosh (2 * z.re) + Real.cos (2 * z.im)) -/ ring
lemma bb_le (hz : z ∈ P.strip) : ‖bb z‖ ^ 2 ≤ (1 + z.re ^ 2)⁻¹ := by
  rw [norm_bb]
  --> ⊢ (2 * (Real.cosh (2 * z.re) + Real.cos (2 * z.im)))⁻¹ ≤ (1 + z.re ^ 2)⁻¹
  refine inv_anti₀ (by positivity) ?_
  --> ⊢ 1 + z.re ^ 2 ≤ 2 * (Real.cosh (2 * z.re) + Real.cos (2 * z.im))
  have := Real.quadratic_le_exp_of_nonneg (abs_nonneg (2 * z.re))
  --> this : 1 + |2 * z.re| + |2 * z.re| ^ 2 / 2 ≤ Real.exp |2 * z.re|
  rw [sq_abs] at this
  --> this : 1 + |2 * z.re| + (2 * z.re) ^ 2 / 2 ≤ Real.exp |2 * z.re|
  rw [← Real.cosh_abs, Real.cosh_eq]
  --> ⊢ 1 + z.re ^ 2 ≤ 2 * ((Real.exp |2 * z.re| + Real.exp (-|2 * z.re|)) / 2 + Real.cos (2 * z.im))
  nlinarith [P.cos_nonneg, strip_cos hz, Real.exp_pos (-|2 * z.re|), abs_nonneg (2 * z.re)]
lemma tt_near (hz : z ∈ P.strip) {s : ℝ} (hs : s = 1 ∨ s = -1) (h : 0 ≤ s * z.re) : ‖tt z - s / 2‖ ≤ ‖bb z‖ := by
  have := strip_cosh hz
  --> this : Complex.cosh z ≠ 0
  have e : tt z - s / 2 = -s * Complex.exp (-s * z) * bb z := by
    rw [← Complex.cosh_add_sinh]; /-> ⊢ tt z - ↑s / 2 = -↑s * (Complex.cosh (-↑s * z) + Complex.sinh (-↑s * z)) * bb z -/ rcases hs with rfl | rfl <;> simp [tt, bb, -Complex.cosh_add_sinh] <;> field_simp <;> ring
  rw [e, norm_mul]
  --> ⊢ ‖-↑s * Complex.exp (-↑s * z)‖ * ‖bb z‖ ≤ ‖bb z‖
  exact mul_le_of_le_one_left (norm_nonneg _) (by rcases hs with rfl | rfl <;> simpa [Complex.norm_exp] using h)
lemma strip_open : IsOpen P.strip := isOpen_lt (by fun_prop) continuous_const

namespace Model
variable (M : Model P)
/-- The conserved part of the spin current. -/
def PJ : M.H.X := M.Pr (kV P M.pre M.V 0 M.one)
def dd (z : ℂ) : ℂ := inner ℂ M.PJ (curV P M.pre M.V z (M.psi z 0))

lemma diff_psi (f : M.K.X →L[ℂ] ℂ) (hz : z ∈ P.strip) (k) : DifferentiableAt ℂ (fun z => f (M.psi z 0 k)) z := by
  have g0 := P.gap_pos
  --> g0 : 0 < P.gap
  have cb := (diff_bb (strip_cosh hz)).continuousAt
  --> cb : ContinuousAt bb z
  obtain ⟨θ, t0, t1⟩ := exists_between (rate_lt hz)
  --> θ : ℝ;  t0 : P.rate z < θ;  t1 : θ < 1
  have c1 : ContinuousAt P.rate z := by unfold Par.rate; /-> ⊢ ContinuousAt (fun z => 1 - min (1 / 2) (P.gap * ‖bb z‖ ^ 2 * (Real.cos (2 * z.im) - Real.cos (Real.pi / ↑P.m)) / 2)) z -/ fun_prop
  have c2 : ContinuousAt (fun z : ℂ => P.size z.im) z := by
    have := (mul_pos g0 (sub_pos.2 (strip_cos hz))).ne'
    --> this : P.gap * (Real.cos (2 * z.im) - Real.cos (Real.pi / ↑P.m)) ≠ 0
    unfold Par.size; /-> ⊢ ContinuousAt (fun z => 1 + (P.gap * (Real.cos (2 * z.im) - Real.cos (Real.pi / ↑P.m)))⁻¹) z -/ fun_prop (disch := assumption)
  obtain ⟨U, hU, oU, zU⟩ := eventually_nhds_iff.1 ((strip_open.eventually_mem hz).and
    ((c1.tendsto.eventually_le_const t0).and (c2.tendsto.eventually_le_const (lt_add_one _))))
  --> U : Set ℂ;  hU : ∀ y ∈ U, y ∈ P.strip ∧ P.rate y ≤ θ ∧ P.size y.im ≤ P.size z.im + 1;  oU : IsOpen U
  --> zU : z ∈ U
  have d (n : ℕ) {w} (hw : w ∈ P.strip) : ∀ k, DifferentiableAt ℂ (fun w => (M.L w ^ n) (M.psi z 0) k) w := by
    have a := diff_tt (strip_cosh hw)
    --> a : DifferentiableAt ℂ tt w
    have b := diff_bb (strip_cosh hw)
    --> b : DifferentiableAt ℂ bb w
    induction n with
    --> ⊢ ∀ (k : ℤ), DifferentiableAt ℂ (fun w => (M.L w ^ 0) (M.psi z 0) k) w
    | zero => simp
    | succ n ih =>
      --> ih : ∀ (k : ℤ), DifferentiableAt ℂ (fun w => (M.L w ^ n) (M.psi z 0) k) w
      --> ⊢ ∀ (k : ℤ), DifferentiableAt ℂ (fun w => (M.L w ^ (n + 1)) (M.psi z 0) k) w
      intro k
      have h (p k) : DifferentiableAt ℂ (fun w => M.pre p ((M.L w ^ n) (M.psi z 0) k)) w :=
        (M.preL p).differentiableAt.comp w (ih k)
      simp only [pow_succ', Module.End.mul_apply, step_eq, Par.lax, sum_mv]
      --> ⊢ DifferentiableAt ℂ (fun w => (1 + P.mu k / 2) • (M.pre 1) ((M.L w ^ n) (M.psi z 0) k) + (P.mu k * tt w) • (M.pre sz) ((M.L w ^ n) (M.psi z 0) k) + (P.mu k * bb w) • (M.pre sp) ((M.L w ^ n) (M.psi z 0) (k + 1)) + (P.mu k * bb w) • (M.pre sm) ((M.L w ^ n) (M.psi z 0) (k - 1))) w
      exact ((((h _ _).fun_const_smul _).fun_add ((a.const_mul _).fun_smul (h _ _))).fun_add
        ((b.const_mul _).fun_smul (h _ _))).fun_add ((b.const_mul _).fun_smul (h _ _))
  refine (TendstoLocallyUniformlyOn.differentiableOn (φ := atTop) (F := fun (n : ℕ) w => f ((M.L w ^ n) (M.psi z 0) k))
    (TendstoUniformlyOn.tendstoLocallyUniformlyOn ?_) (.of_forall fun n w hw =>
      (f.differentiableAt.comp w (d n (hU w hw).1 k)).differentiableWithinAt) oU).differentiableAt (oU.mem_nhds zU)
  --> ⊢ TendstoUniformlyOn (fun n w => f ((M.L w ^ n) (M.psi z 0) k)) (fun z => f (M.psi z 0 k)) atTop U
  refine Metric.tendstoUniformlyOn_iff.2 fun ε hε => ?_
  --> ε : ℝ;  hε : ε > 0
  --> ⊢ ∀ᶠ (n : ℕ) in atTop, ∀ x ∈ U, dist (f (M.psi x 0 k)) (f ((M.L x ^ n) (M.psi z 0) k)) < ε
  have b {w} (hw : w ∈ U) (k) := Real.le_sqrt_of_sq_le ((M.psi_le (hU w hw).1 0 k).trans (hU w hw).2.2)
  --> b : ∀ {w : ℂ}, w ∈ U → ∀ (k : ℤ), ‖M.psi w 0 k‖ ≤ √(P.size z.im + 1)
  filter_upwards [(((tendsto_pow_atTop_nhds_zero_of_lt_one ((P.rate_pos z).trans t0).le t1).const_mul
    ((√(P.size z.im + 1) + √(P.size z.im + 1)) / √P.gap)).const_mul ‖f‖).eventually_lt_const (u := ε) (by simpa)] with n hn w hw
  --> n : ℕ;  hn : ‖f‖ * ((√(P.size z.im + 1) + √(P.size z.im + 1)) / √P.gap * θ ^ n) < ε;  w : ℂ
  --> hw : w ∈ U  ⊢ dist (f (M.psi w 0 k)) (f ((M.L w ^ n) (M.psi z 0) k)) < ε
  have := M.decay (hU w hw).1 (Φ := M.psi w 0 - M.psi z 0) (fun k => norm_sub_le_of_le (b hw k) (b zU k))
    (fun k hk => by simp [M.wall _ hz _ _ hk, M.wall _ (hU w hw).1 _ _ hk]) n k
  --> this : ‖(M.L w ^ n) (M.psi w 0 - M.psi z 0) k‖ ≤ (√(P.size z.im + 1) + √(P.size z.im + 1)) / √P.gap * P.rate w ^ n
  rw [map_sub, M.fix_pow (hU w hw).1, Pi.sub_apply] at this
  --> this : ‖M.psi w 0 k - (M.L w ^ n) (M.psi z 0) k‖ ≤ (√(P.size z.im + 1) + √(P.size z.im + 1)) / √P.gap * P.rate w ^ n
  have r0 := P.rate_pos w
  --> r0 : 0 < P.rate w
  refine lt_of_le_of_lt ?_ hn
  --> ⊢ … ≤ ‖f‖ * ((√(P.size z.im + 1) + √(P.size z.im + 1)) / √P.gap * θ ^ n)
  grw [dist_eq_norm, ← map_sub, f.le_opNorm, this, (hU w hw).2.1]

lemma dd_eq : ∃ (c : ℂ) (f g f' g' : M.K.X →L[ℂ] ℂ), ∀ z ∈ P.strip, M.dd z = tt z * (‖M.PJ‖ : ℂ) ^ 2 + bb z *
    (bb z * c + f (M.psi z 0 1) + g (M.psi z 0 (-1)) + tt z * (f' (M.psi z 0 1) + g' (M.psi z 0 (-1)))) := by
  refine ⟨-P.kap * inner ℂ M.PJ (M.VL 0 M.one), innerSL ℂ M.PJ ∘L M.KL 1, innerSL ℂ M.PJ ∘L M.KL 2,
    P.kap • innerSL ℂ M.PJ ∘L M.VL 1, P.kap • innerSL ℂ M.PJ ∘L M.VL 2, fun z hz => ?_⟩
  --> z : ℂ;  hz : z ∈ P.strip
  --> ⊢ M.dd z = tt z * ↑‖M.PJ‖ ^ 2 + bb z * (bb z * (-P.kap * inner ℂ M.PJ ((M.VL 0) M.one)) + ((innerSL ℂ) M.PJ ∘SL M.KL 1) (M.psi z 0 1) + ((innerSL ℂ) M.PJ ∘SL M.KL 2) (M.psi z 0 (-1)) + tt z * ((P.kap • (innerSL ℂ) M.PJ ∘SL M.VL 1) (M.psi z 0 1) + (P.kap • (innerSL ℂ) M.PJ ∘SL M.VL 2) (M.psi z 0 (-1))))
  have e : inner ℂ M.PJ (M.KL 0 M.one) = (‖M.PJ‖ : ℂ) ^ 2 := by rw [← kV_eq, PJ, ← M.inner_Pr]; /-> ⊢ inner ℂ (M.Pr ((kV P M.pre M.V 0) M.one)) (M.Pr ((kV P M.pre M.V 0) M.one)) = ↑‖M.Pr ((kV P M.pre M.V 0) M.one)‖ ^ 2 -/ simp
  simp [dd, curV, hdV, inner_add_right, inner_sub_right, inner_smul_right, kV_eq, V_eq, M.wall z hz 0 0, e]
  ring
lemma diff_dd (hz : z ∈ P.strip) : DifferentiableAt ℂ M.dd z := by
  obtain ⟨c, f, g, f', g', h⟩ := M.dd_eq
  --> c : ℂ;  f g f' g' : M.K.X →L[ℂ] ℂ
  --> h : ∀ z ∈ P.strip, M.dd z = tt z * ↑‖M.PJ‖ ^ 2 + bb z * (bb z * c + f (M.psi z 0 1) + g (M.psi z 0 (-1)) + tt z * (f' (M.psi z 0 1) + g' (M.psi z 0 (-1))))
  have a := diff_tt (strip_cosh hz)
  --> a : DifferentiableAt ℂ tt z
  have b := diff_bb (strip_cosh hz)
  --> b : DifferentiableAt ℂ bb z
  have d (f) := M.diff_psi f hz
  --> d : ∀ (f : M.K.X →L[ℂ] ℂ) (k : ℤ), DifferentiableAt ℂ (fun z => f (M.psi z 0 k)) z
  exact ((a.mul_const _).fun_add (b.fun_mul ((((b.mul_const c).fun_add (d f _)).fun_add (d g _)).fun_add
    (a.fun_mul ((d f' _).fun_add (d g' _)))))).congr_of_eventuallyEq ((strip_open.eventually_mem hz).mono h)
lemma mem_strip {y : ℝ} (hy : 2 * y < Real.pi / P.m) (h : |z.im| ≤ y) : z ∈ P.strip := by
  simp only [Par.strip, Set.mem_setOf_eq, abs_mul, abs_two]; /-> ⊢ 2 * |z.im| < Real.pi / ↑P.m -/ linarith
lemma dd_far {y : ℝ} (y0 : 0 < y) (hy : 2 * y < Real.pi / P.m) {s : ℝ} (hs : s = 1 ∨ s = -1) :
    Tendsto (fun R : ℝ => ∫ t in -y..y, M.dd ((s * R : ℝ) + t * I)) atTop (𝓝 (y * s * (‖M.PJ‖ : ℂ) ^ 2)) := by
  obtain ⟨c, f, g, f', g', h⟩ := M.dd_eq
  --> c : ℂ;  f g f' g' : M.K.X →L[ℂ] ℂ
  --> h : ∀ z ∈ P.strip, M.dd z = tt z * ↑‖M.PJ‖ ^ 2 + bb z * (bb z * c + f (M.psi z 0 1) + g (M.psi z 0 (-1)) + tt z * (f' (M.psi z 0 1) + g' (M.psi z 0 (-1))))
  obtain ⟨K, hK⟩ : ∃ K : ℝ, ∀ z : ℂ, |z.im| ≤ y → 0 ≤ s * z.re → ‖M.dd z - s / 2 * (‖M.PJ‖ : ℂ) ^ 2‖ ≤ ‖bb z‖ * K := by
    refine ⟨‖(‖M.PJ‖ : ℂ) ^ 2‖ + (1 * ‖c‖ + ‖f‖ * √(P.size y) + ‖g‖ * √(P.size y) +
      (‖(s / 2 : ℂ)‖ + 1) * (‖f'‖ * √(P.size y) + ‖g'‖ * √(P.size y))), fun z h1 h2 => ?_⟩
    --> z : ℂ;  h1 : |z.im| ≤ y;  h2 : 0 ≤ s * z.re
    --> ⊢ ‖M.dd z - ↑s / 2 * ↑‖M.PJ‖ ^ 2‖ ≤ ‖bb z‖ * (‖↑‖M.PJ‖ ^ 2‖ + (1 * ‖c‖ + ‖f‖ * √(P.size y) + ‖g‖ * √(P.size y) + (‖↑s / 2‖ + 1) * (‖f'‖ * √(P.size y) + ‖g'‖ * √(P.size y))))
    have hz := mem_strip hy h1
    --> hz : z ∈ P.strip
    have b1 : ‖bb z‖ ≤ 1 := (sq_le_one_iff₀ (norm_nonneg _)).1 ((bb_le hz).trans (inv_le_one_of_one_le₀ (by nlinarith)))
    have t := tt_near hz hs h2
    --> t : ‖tt z - ↑s / 2‖ ≤ ‖bb z‖
    have b (f : M.K.X →L[ℂ] ℂ) (k) : ‖f (M.psi z 0 k)‖ ≤ ‖f‖ * √(P.size y) :=
      f.le_opNorm_of_le (Real.le_sqrt_of_sq_le ((M.psi_le hz 0 k).trans (by
        --> h : ∀ z ∈ P.strip, M.dd z = tt z * ↑‖M.PJ‖ ^ 2 + bb z * (bb z * c + f✝ (M.psi z 0 1) + g (M.psi z 0 (-1)) + …)
        --> k : ℤ  ⊢ P.size z.im ≤ P.size y
        have := P.gap_pos
        --> this : 0 < P.gap
        have : 0 < Real.cos (2 * y) - Real.cos (Real.pi / P.m) :=
          sub_pos.2 (strip_cos (mem_strip hy (z := ⟨0, y⟩) (abs_of_pos y0).le))
        unfold Par.size; gcongr
        --> ⊢ Real.cos (2 * y) ≤ Real.cos (2 * z.im)
        rw [← Real.cos_abs (2 * z.im)]
        --> ⊢ Real.cos (2 * y) ≤ Real.cos |2 * z.im|
        exact Real.cos_le_cos_of_nonneg_of_le_pi (abs_nonneg _) (by linarith [P.al_le, Real.pi_pos]) (by simpa))))
    rw [h z hz, add_sub_right_comm, ← sub_mul, mul_add ‖bb z‖]
    --> ⊢ ‖(tt z - ↑s / 2) * ↑‖M.PJ‖ ^ 2 + bb z * (bb z * c + f (M.psi z 0 1) + g (M.psi z 0 (-1)) + tt z * (f' (M.psi z 0 1) + g' (M.psi z 0 (-1))))‖ ≤ ‖bb z‖ * ‖↑‖M.PJ‖ ^ 2‖ + ‖bb z‖ * …
    exact norm_add_le_of_le (norm_mul_le_of_le t le_rfl) (norm_mul_le_of_le le_rfl (norm_add_le_of_le
      (norm_add_le_of_le (norm_add_le_of_le (norm_mul_le_of_le b1 le_rfl) (b _ _)) (b _ _))
      (norm_mul_le_of_le (by linarith [norm_sub_norm_le (tt z) (s / 2)]) (norm_add_le_of_le (b _ _) (b _ _)))))
  rw [← tendsto_sub_nhds_zero_iff]
  --> ⊢ Tendsto (fun x => (∫ (t : ℝ) in -y..y, M.dd (↑(s * x) + ↑t * I)) - ↑y * ↑s * ↑‖M.PJ‖ ^ 2) atTop (𝓝 0)
  refine squeeze_zero_norm' (a := fun R => R⁻¹ * |K| * |y - -y|) ?_ (by simpa using (tendsto_inv_atTop_zero.mul_const |K|).mul_const |y - -y|)
  --> ⊢ ∀ᶠ (n : ℝ) in atTop, ‖(∫ (t : ℝ) in -y..y, M.dd (↑(s * n) + ↑t * I)) - ↑y * ↑s * ↑‖M.PJ‖ ^ 2‖ ≤ n⁻¹ * |K| * |y - -y|
  filter_upwards [eventually_gt_atTop 0] with R R0
  --> R : ℝ;  R0 : 0 < R
  --> ⊢ ‖(∫ (t : ℝ) in -y..y, M.dd (↑(s * R) + ↑t * I)) - ↑y * ↑s * ↑‖M.PJ‖ ^ 2‖ ≤ R⁻¹ * |K| * |y - -y|
  have hm {t} (ht : t ∈ Set.uIcc (-y) y) : |(((s * R : ℝ) : ℂ) + t * I).im| ≤ y := by
    rw [Set.uIcc_of_le (by linarith)] at ht; /-> ht : t ∈ Set.Icc (-y) y -/ simpa [abs_le] using ht
  rw [show y * s * (‖M.PJ‖ : ℂ) ^ 2 = ∫ _t in -y..y, s / 2 * (‖M.PJ‖ : ℂ) ^ 2 by simp; /-> ⊢ ↑y * ↑s * ↑‖M.PJ‖ ^ 2 = ↑s / 2 * ((↑y + ↑y) * ↑‖M.PJ‖ ^ 2) -/ ring,
    ← intervalIntegral.integral_sub (ContinuousOn.intervalIntegrable fun t ht =>
      (ContinuousAt.comp' (f := fun t : ℝ => ((s * R : ℝ) : ℂ) + t * I) (M.diff_dd (mem_strip hy (hm ht))).continuousAt (by fun_prop)).continuousWithinAt) (by simp)]
  --> ⊢ ‖∫ (x : ℝ) in -y..y, M.dd (↑(s * R) + ↑x * I) - ↑s / 2 * ↑‖M.PJ‖ ^ 2‖ ≤ R⁻¹ * |K| * |y - -y|
  refine intervalIntegral.norm_integral_le_of_norm_le_const fun t ht => ?_
  --> t : ℝ;  ht : t ∈ Set.uIoc (-y) y  ⊢ ‖M.dd (↑(s * R) + ↑t * I) - ↑s / 2 * ↑‖M.PJ‖ ^ 2‖ ≤ R⁻¹ * |K|
  have hm := hm (Set.uIoc_subset_uIcc ht)
  --> hm : |(↑(s * R) + ↑t * I).im| ≤ y
  refine (hK _ hm (by rcases hs with rfl | rfl <;> simp [R0.le])).trans
    (mul_le_mul_of_nonneg (le_of_sq_le_sq ((bb_le (mem_strip hy hm)).trans ?_) (by positivity))
      (le_abs_self K) (norm_nonneg _) (abs_nonneg _))
  --> ⊢ (1 + (↑(s * R) + ↑t * I).re ^ 2)⁻¹ ≤ R⁻¹ ^ 2
  rw [inv_pow]
  --> ⊢ (1 + (↑(s * R) + ↑t * I).re ^ 2)⁻¹ ≤ (R ^ 2)⁻¹
  exact inv_anti₀ (by positivity) (by rcases hs with rfl | rfl <;> simp)

def GG (y x : ℝ) : ℝ := Real.sin (P.m * (2 * y)) * ‖M.Pr (curV P M.pre M.V (x + y * I) (M.psi (x + y * I) P.m))‖ ^ 2
lemma GG_dd {y : ℝ} (y0 : 0 < y) (hy : 2 * y < Real.pi / P.m) (x : ℝ) :
    (M.GG y x : ℂ) = (M.dd (x + y * I) - M.dd (x + (-y : ℝ) * I)) / (4 * I) := by
  have hz := mem_strip hy (z := x + y * I) (by simp [abs_of_pos y0])
  --> hz : ↑x + ↑y * I ∈ P.strip
  have := P.m2
  --> this : 2 ≤ ↑P.m
  have s0 : (Real.sin (P.m * (2 * y)) : ℂ) ≠ 0 := Complex.ofReal_ne_zero.2
    (Real.sin_pos_of_pos_of_lt_pi (by positivity) ((lt_div_iff₀' (by linarith)).1 hy)).ne'
  have m0 : (P.m : ℂ) ≠ 0 := by simp [NeZero.ne]
  have e := M.kernel _ hz (by simpa)
  rw [show Complex.sinh _ = Real.sin (P.m * (2 * y)) * I by rw [Complex.sub_conj, ← mul_assoc, Complex.sinh_mul_I]; /-> ⊢ Complex.sin (↑P.m * ↑(2 * (↑x + ↑y * I).im)) * I = ↑(Real.sin (↑P.m * (2 * y))) * I -/ simp,
    ← M.inner_Pr, inner_self_eq_norm_sq_to_K, inner_sub_right, ← PJ, ← dd, ← dd,
    show conj (x + y * I : ℂ) = x + (-y : ℝ) * I by simp] at e
  --> e : 2 * ↑P.m * ↑‖M.Pr (curV P M.pre M.V (↑x + ↑y * I) (M.psi (↑x + ↑y * I) ↑P.m))‖ ^ 2 = ↑P.m / (2 * (↑(Real.sin (↑P.m * (2 * y))) * I)) * (M.dd (↑x + ↑y * I) - M.dd (↑x + ↑(-y) * I))
  rw [GG, Complex.ofReal_mul, Complex.ofReal_pow]
  --> ⊢ ↑(Real.sin (↑P.m * (2 * y))) * ↑‖M.Pr (curV P M.pre M.V (↑x + ↑y * I) (M.psi (↑x + ↑y * I) ↑P.m))‖ ^ 2 = …
  generalize M.dd (x + y * I) - M.dd (x + (-y : ℝ) * I) = d at e
  --> d : ℂ
  --> e : 2 * ↑P.m * ↑‖M.Pr (curV P M.pre M.V (↑x + ↑y * I) (M.psi (↑x + ↑y * I) ↑P.m))‖ ^ 2 = ↑P.m / (2 * (↑(Real.sin (↑P.m * (2 * y))) * I)) * d
  --> ⊢ … = d / (4 * I)
  generalize ‖M.Pr _‖ = n at e ⊢
  --> n : ℝ;  e : 2 * ↑P.m * ↑n ^ 2 = ↑P.m / (2 * (↑(Real.sin (↑P.m * (2 * y))) * I)) * d
  --> ⊢ ↑(Real.sin (↑P.m * (2 * y))) * ↑n ^ 2 = d / (4 * I)
  generalize (Real.sin (P.m * (2 * y)) : ℂ) = s at e s0
  --> s : ℂ;  e : 2 * ↑P.m * ↑n ^ 2 = ↑P.m / (2 * (s * I)) * d;  s0 : s ≠ 0  ⊢ s * ↑n ^ 2 = d / (4 * I)
  change 2 * P.m * (n : ℂ) ^ 2 = _ at e
  field_simp at e ⊢; /-> e : 2 ^ 2 * ↑n ^ 2 * s * I = d  ⊢ ↑n ^ 2 * s * I * 4 = d -/ linear_combination e
lemma GG_cont {y : ℝ} (y0 : 0 < y) (hy : 2 * y < Real.pi / P.m) :
    Continuous (M.GG y) ∧ ∀ t : ℝ, |t| ≤ y → Continuous fun x : ℝ => M.dd (x + t * I) := by
  have c (t : ℝ) (ht : |t| ≤ y) : Continuous fun x : ℝ => M.dd (x + t * I) := continuous_iff_continuousAt.2 fun x =>
    ContinuousAt.comp' (M.diff_dd (mem_strip hy (by simpa))).continuousAt (by fun_prop)
  refine ⟨(Complex.continuous_re.comp (((c y (abs_of_pos y0).le).sub (c (-y) (by simp [abs_of_pos y0]))).div_const (4 * I))).congr
    fun x => ?_, c⟩
  --> x : ℝ
  --> ⊢ (Complex.re ∘ fun x => ((fun x => M.dd (↑x + ↑y * I)) - fun x => M.dd (↑x + ↑(-y) * I)) x / (4 * I)) x = M.GG y x
  simp only [Function.comp, Pi.sub_apply, ← M.GG_dd y0 hy, Complex.ofReal_re]
lemma GG_le : ∃ c : ℝ, ∀ y, 0 < y → 2 * y < Real.pi / P.m → ∀ x, ‖M.GG y x‖ ≤ (1 + x ^ 2)⁻¹ * c := by
  refine ⟨(‖M.Pr‖ * (‖M.KL 1‖ + ‖P.kap‖ * 2 * ‖M.VL 1‖)) ^ 2, fun y y0 hy x => ?_⟩
  --> y : ℝ;  y0 : 0 < y;  hy : 2 * y < Real.pi / ↑P.m;  x : ℝ
  --> ⊢ ‖M.GG y x‖ ≤ (1 + x ^ 2)⁻¹ * (‖M.Pr‖ * (‖M.KL 1‖ + ‖P.kap‖ * 2 * ‖M.VL 1‖)) ^ 2
  have hz := mem_strip hy (z := x + y * I) (by simp [abs_of_pos y0])
  --> hz : ↑x + ↑y * I ∈ P.strip
  have := P.m2
  --> this : 2 ≤ ↑P.m
  have s0 := Real.sin_pos_of_pos_of_lt_pi (x := P.m * (2 * y)) (by positivity) ((lt_div_iff₀' (by linarith)).1 hy)
  --> s0 : 0 < Real.sin (↑P.m * (2 * y))
  have h1 : Real.sin (P.m * (2 * y)) * ‖M.psi (x + y * I) P.m 1‖ ^ 2 ≤ 1 := by
    simpa using (M.psi_one hz).trans_le (Real.sin_le_one _)
  have h2 : ‖bb (x + y * I)‖ ^ 2 ≤ (1 + x ^ 2)⁻¹ := by simpa using bb_le hz
  rw [GG, Real.norm_of_nonneg (by positivity)]
  --> ⊢ Real.sin (↑P.m * (2 * y)) * ‖M.Pr (curV P M.pre M.V (↑x + ↑y * I) (M.psi (↑x + ↑y * I) ↑P.m))‖ ^ 2 ≤ …
  generalize x + y * I = z at *
  --> z : ℂ;  hz : z ∈ P.strip;  h1 : Real.sin (↑P.m * (2 * y)) * ‖M.psi z (↑P.m) 1‖ ^ 2 ≤ 1
  --> h2 : ‖bb z‖ ^ 2 ≤ (1 + x ^ 2)⁻¹
  --> ⊢ Real.sin (↑P.m * (2 * y)) * ‖M.Pr (curV P M.pre M.V z (M.psi z ↑P.m))‖ ^ 2 ≤ …
  have h3 : ‖tt z‖ ≤ 2 := by
    have := norm_sub_le (1 / 4 : ℂ) (bb z ^ 2)
    --> this : ‖1 / 4 - bb z ^ 2‖ ≤ ‖1 / 4‖ + ‖bb z ^ 2‖
    rw [← eq_sub_of_add_eq (tb (strip_cosh hz))] at this
    --> this : ‖tt z ^ 2‖ ≤ ‖1 / 4‖ + ‖bb z ^ 2‖
    norm_num at this
    --> this : ‖tt z‖ ^ 2 ≤ 1 / 4 + ‖bb z‖ ^ 2
    nlinarith [inv_le_one_of_one_le₀ (by nlinarith : 1 ≤ 1 + x ^ 2)]
  grw [M.cur_neg (M.psi_neg hz), M.Pr.le_opNorm, norm_smul, norm_add_le, norm_smul, (M.KL 1).le_opNorm,
    (M.VL 1).le_opNorm, norm_mul, h3, ← h2]
  --> ⊢ Real.sin (↑P.m * (2 * y)) * (‖M.Pr‖ * (‖bb z‖ * (‖M.KL 1‖ * ‖M.psi z (↑P.m) 1‖ + ‖P.kap‖ * 2 * (‖M.VL 1‖ * ‖M.psi z (↑P.m) 1‖)))) ^ 2 ≤ ‖bb z‖ ^ 2 * …
  exact le_of_eq_of_le (by ring) (mul_le_of_le_one_left (by positivity) h1)
lemma GG_int {y : ℝ} (y0 : 0 < y) (hy : 2 * y < Real.pi / P.m) : ∫ x, M.GG y x = y * ‖M.PJ‖ ^ 2 / 2 := by
  obtain ⟨c, hc⟩ := M.GG_le
  --> c : ℝ;  hc : ∀ (y : ℝ), 0 < y → 2 * y < Real.pi / ↑P.m → ∀ (x : ℝ), ‖M.GG y x‖ ≤ (1 + x ^ 2)⁻¹ * c
  obtain ⟨c1, c2⟩ := M.GG_cont y0 hy
  --> c1 : Continuous (M.GG y);  c2 : ∀ (t : ℝ), |t| ≤ y → Continuous fun x => M.dd (↑x + ↑t * I)
  have hi : Integrable (M.GG y) := (integrable_inv_one_add_sq.mul_const c).mono' c1.aestronglyMeasurable (.of_forall (hc y y0 hy))
  have t1 := (intervalIntegral_tendsto_integral hi tendsto_neg_atTop_atBot tendsto_id).ofReal
  --> t1 : Tendsto (fun x => ↑(∫ (x : ℝ) in -x..id x, M.GG y x)) atTop (𝓝 ↑(∫ (x : ℝ), M.GG y x ∂volume))
  have t2 := ((M.dd_far y0 hy (.inl rfl)).sub (M.dd_far y0 hy (.inr rfl))).div_const 4
  --> t2 : Tendsto (fun a => ((∫ (t : ℝ) in -y..y, M.dd (↑(1 * a) + ↑t * I)) - ∫ (t : ℝ) in -y..y, M.dd (↑(-1 * a) + ↑t * I)) / 4) atTop (𝓝 ((↑y * ↑1 * ↑‖M.PJ‖ ^ 2 - ↑y * ↑(-1) * ↑‖M.PJ‖ ^ 2) / 4))
  apply Complex.ofReal_injective
  --> ⊢ ↑(∫ (x : ℝ), M.GG y x) = ↑(y * ‖M.PJ‖ ^ 2 / 2)
  refine (tendsto_nhds_unique t1 (t2.congr fun R => ?_)).trans (by push_cast; /-> ⊢ (↑y * 1 * ↑‖M.PJ‖ ^ 2 - ↑y * -1 * ↑‖M.PJ‖ ^ 2) / 4 = ↑y * ↑‖M.PJ‖ ^ 2 / 2 -/ ring)
  --> R : ℝ
  --> ⊢ ((∫ (t : ℝ) in -y..y, M.dd (↑(1 * R) + ↑t * I)) - ∫ (t : ℝ) in -y..y, M.dd (↑(-1 * R) + ↑t * I)) / 4 = ↑(∫ (x : ℝ) in -R..id R, M.GG y x)
  have e := Complex.integral_boundary_rect_eq_zero_of_differentiableOn M.dd ⟨-R, -y⟩ ⟨R, y⟩ fun z hz =>
    (M.diff_dd (mem_strip hy (by
      --> z : ℂ
      --> hz : z ∈ Set.uIcc { re := -R, im := -y }.re { re := R, im := y }.re ×ℂ Set.uIcc { re := -R, im := -y }.im { re := R, im := y }.im
      --> ⊢ |z.im| ≤ y
      have : z.im ∈ Set.uIcc (-y) y := hz.2
      rw [Set.uIcc_of_le (by linarith)] at this; exact abs_le.2 this))).differentiableWithinAt
  simp only [id, ← intervalIntegral.integral_ofReal, M.GG_dd y0 hy, intervalIntegral.integral_div, one_mul, neg_one_mul,
    smul_eq_mul] at e ⊢
  --> e : (((∫ (x : ℝ) in -R..R, M.dd (↑x + ↑(-y) * I)) - ∫ (x : ℝ) in -R..R, M.dd (↑x + ↑y * I)) + I * ∫ (y : ℝ) in -y..y, M.dd (↑R + ↑y * I)) - I * ∫ (y : ℝ) in -y..y, M.dd (↑(-R) + ↑y * I) = 0
  --> ⊢ ((∫ (t : ℝ) in -y..y, M.dd (↑R + ↑t * I)) - ∫ (t : ℝ) in -y..y, M.dd (↑(-R) + ↑t * I)) / 4 = (∫ (x : ℝ) in -R..R, M.dd (↑x + ↑y * I) - M.dd (↑x + ↑(-y) * I)) / (4 * I)
  rw [intervalIntegral.integral_sub ((c2 y (abs_of_pos y0).le).intervalIntegrable _ _)
    ((c2 (-y) (by simp [abs_of_pos y0])).intervalIntegrable _ _), eq_div_iff (by simp)]
  --> ⊢ … * (4 * I) = (∫ (x : ℝ) in -R..R, M.dd (↑x + ↑y * I)) - ∫ (x : ℝ) in -R..R, M.dd (↑x + ↑(-y) * I)
  linear_combination e

/-- The Drude weight of the current `2 J / i`. -/
theorem norm_PJ : ‖M.PJ‖ ^ 2 = ‖P.kap‖ ^ 2 / (2 * Real.sin (Real.pi / P.m) ^ 2) *
    (1 - Real.sin (Real.pi / P.m) * Real.cos (Real.pi / P.m) / (Real.pi / P.m)) := by
  have a0 := P.al_pos
  --> a0 : 0 < Real.pi / ↑P.m
  have s0 := P.sin_pos
  --> s0 : 0 < Real.sin (Real.pi / ↑P.m)
  have c0 := P.cos_nonneg
  --> c0 : 0 ≤ Real.cos (Real.pi / ↑P.m)
  have hy : ∀ᶠ δ : ℝ in lim0, 0 < Real.pi / P.m / 2 - δ ^ 4 ∧ 2 * (Real.pi / P.m / 2 - δ ^ 4) < Real.pi / P.m := by
    filter_upwards [pow4.eventually pos0, pow4.eventually (lt0 (half_pos a0))] with δ a b
    --> δ : ℝ;  a : 0 < δ ^ 4;  b : δ ^ 4 < Real.pi / ↑P.m / 2
    constructor <;> linarith
  have p4 := pow4.mono_right nhdsWithin_le_nhds
  --> p4 : Tendsto (fun δ => δ ^ 4) lim0 (𝓝 0)
  have lim (x : ℝ) : Tendsto (fun δ : ℝ => M.GG (Real.pi / P.m / 2 - δ ^ 4) x) lim0
      (𝓝 (‖P.kap‖ ^ 2 * Real.sin (Real.pi / P.m) / 4 *
        (Real.sinh (2 * x) ^ 2 / (Real.cosh (2 * x) + Real.cos (Real.pi / P.m)) ^ 3))) := by
    have l := (near_lim (P := P) x).comp pow4
    --> l : Tendsto (P.near x ∘ fun δ => δ ^ 4) lim0 (𝓝 (P.edge x))
    have lb := (diff_bb (edge_cosh (P := P) x)).continuousAt.tendsto.comp l
    --> lb : Tendsto (bb ∘ P.near x ∘ fun δ => δ ^ 4) lim0 (𝓝 (bb (P.edge x)))
    have lt := (diff_tt (edge_cosh (P := P) x)).continuousAt.tendsto.comp l
    --> lt : Tendsto (tt ∘ P.near x ∘ fun δ => δ ^ 4) lim0 (𝓝 (tt (P.edge x)))
    have ls := (((hasDerivAt_id' (0 : ℝ)).const_mul (2 * P.m : ℝ)).sin.tendsto_slope_zero_right).comp pow4
    --> ls : Tendsto ((fun t => t⁻¹ • (Real.sin (2 * ↑P.m * (0 + t)) - Real.sin (2 * ↑P.m * 0))) ∘ fun δ => δ ^ 4) lim0 (𝓝 (Real.cos (2 * ↑P.m * 0) * (2 * ↑P.m * 1)))
    have := (lb.norm.pow 2).mul (((((lt.add lt.star).const_mul P.kap).norm.pow 2).mul
      (((Real.continuous_sin.tendsto _).comp ((p4.const_mul 2).const_sub (Real.pi / P.m))).div_const 2)).add (ls.mul (M.rest_small x)))
    refine (this.congr' ?_).trans_eq (congrArg _ ?_)
    · filter_upwards [pow4.eventually (near_strip (P := P) x), pos0] with δ hw h0
      --> δ : ℝ;  hw : P.near x (δ ^ 4) ∈ P.strip;  h0 : 0 < δ
      --> ⊢ ‖(bb ∘ P.near x ∘ fun δ => δ ^ 4) δ‖ ^ 2 * (‖P.kap * ((tt ∘ P.near x ∘ fun δ => δ ^ 4) δ + star ((tt ∘ P.near x ∘ fun δ => δ ^ 4) δ))‖ ^ 2 * ((Real.sin ∘ fun x => Real.pi / ↑P.m - 2 * x ^ 4) δ / 2) + ((fun t => t⁻¹ • (Real.sin (2 * ↑P.m * (0 + t)) - Real.sin (2 * ↑P.m * 0))) ∘ fun δ => δ ^ 4) δ * (δ ^ 4 * ‖M.rest (P.near x (δ ^ 4))‖ ^ 2)) = M.GG (Real.pi / ↑P.m / 2 - δ ^ 4) x
      have e : (x + (Real.pi / P.m / 2 - δ ^ 4 : ℝ) * I : ℂ) = P.near x (δ ^ 4) := by
        simp only [Par.near, Par.edge]; push_cast; /-> ⊢ ↑x + (↑Real.pi / ↑P.m / 2 - ↑δ ^ 4) * I = ↑x + ↑Real.pi / ↑P.m / 2 * I - ↑δ ^ 4 * I -/ ring
      rw [GG, e, M.cur_neg (M.psi_neg hw), map_smul, norm_smul, mul_pow ‖bb _‖, M.rest_norm hw,
        show 2 * (Real.pi / P.m / 2 - δ ^ 4) = 2 * (P.near x (δ ^ 4)).im by rw [near_im]; /-> ⊢ 2 * (Real.pi / ↑P.m / 2 - δ ^ 4) = Real.pi / ↑P.m - 2 * δ ^ 4 -/ ring]
      --> ⊢ … = Real.sin (↑P.m * (2 * (P.near x (δ ^ 4)).im)) * (‖bb (P.near x (δ ^ 4))‖ ^ 2 * (‖P.kap * tt (P.near x (δ ^ 4)) + P.kap * (starRingEnd ℂ) (tt (P.near x (δ ^ 4)))‖ ^ 2 * (‖M.psi (P.near x (δ ^ 4)) (↑P.m) 1‖ ^ 2 / 2) + ‖M.rest (P.near x (δ ^ 4))‖ ^ 2))
      simp only [Function.comp, ← near_im x, ← M.psi_one hw, near_sin, zero_add, mul_zero, Real.sin_zero, sub_zero,
        smul_eq_mul, Complex.star_def, mul_add P.kap]
      --> ⊢ ‖bb (P.near x (δ ^ 4))‖ ^ 2 * (… * (Real.sin (2 * ↑P.m * δ ^ 4) * … / 2) + (δ ^ 4)⁻¹ * Real.sin (2 * ↑P.m * δ ^ 4) * (δ ^ 4 * ‖M.rest (P.near x (δ ^ 4))‖ ^ 2)) = Real.sin (2 * ↑P.m * δ ^ 4) * (‖bb (P.near x (δ ^ 4))‖ ^ 2 * (‖P.kap * tt (P.near x (δ ^ 4)) + P.kap * (starRingEnd ℂ) (tt (P.near x (δ ^ 4)))‖ ^ 2 * (‖M.psi (P.near x (δ ^ 4)) (↑P.m) 1‖ ^ 2 / 2) + ‖M.rest (P.near x (δ ^ 4))‖ ^ 2))
      field_simp
    --> ⊢ ‖bb (P.edge x)‖ ^ 2 * (‖P.kap * (tt (P.edge x) + star (tt (P.edge x)))‖ ^ 2 * (Real.sin (Real.pi / ↑P.m - 2 * 0) / 2) + Real.cos (2 * ↑P.m * 0) * (2 * ↑P.m * 1) * 0) = … * …
    have e (z : ℂ) (h : Complex.cosh z ≠ 0) : tt z + conj (tt z) = (2 * Real.sinh (2 * z.re) * ‖bb z‖ ^ 2 : ℝ) := by
      have : Complex.cosh (conj z) ≠ 0 := by simpa [Complex.cosh_conj] using h
      have h1 := Complex.add_conj z
      --> h1 : z + (starRingEnd ℂ) z = ↑(2 * z.re)
      push_cast at h1 ⊢
      --> h1 : z + (starRingEnd ℂ) z = 2 * ↑z.re
      --> ⊢ tt z + (starRingEnd ℂ) (tt z) = 2 * Complex.sinh (2 * ↑z.re) * ↑‖bb z‖ ^ 2
      rw [← h1, ← Complex.mul_conj', conj_tt, conj_bb, Complex.sinh_add]; unfold tt bb; /-> ⊢ Complex.sinh z / (2 * Complex.cosh z) + Complex.sinh ((starRingEnd ℂ) z) / (2 * Complex.cosh ((starRingEnd ℂ) z)) = 2 * (Complex.sinh z * Complex.cosh ((starRingEnd ℂ) z) + Complex.cosh z * Complex.sinh ((starRingEnd ℂ) z)) * (1 / (2 * Complex.cosh z) * (1 / (2 * Complex.cosh ((starRingEnd ℂ) z)))) -/ field_simp
    rw [Complex.star_def, e _ (edge_cosh x), norm_mul, mul_pow, Complex.norm_real, Real.norm_eq_abs, sq_abs, norm_bb,
      show 2 * (P.edge x).im = Real.pi / P.m by simp [Par.edge]; ring, show (P.edge x).re = x by simp [Par.edge]]
    --> ⊢ (2 * …)⁻¹ * (‖P.kap‖ ^ 2 * (2 * Real.sinh (2 * x) * (2 * (Real.cosh (2 * x) + Real.cos (Real.pi / ↑P.m)))⁻¹) ^ 2 * (Real.sin (Real.pi / ↑P.m - 2 * 0) / 2) + Real.cos (2 * ↑P.m * 0) * (2 * ↑P.m * 1) * 0) = ‖P.kap‖ ^ 2 * Real.sin (Real.pi / ↑P.m) / 4 * (Real.sinh (2 * x) ^ 2 / (Real.cosh (2 * x) + Real.cos (Real.pi / ↑P.m)) ^ 3)
    simp only [mul_zero, sub_zero, add_zero]; field_simp; /-> ⊢ ‖P.kap‖ ^ 2 * Real.sinh (2 * x) ^ 2 * 4 = 2 ^ 2 * ‖P.kap‖ ^ 2 * Real.sinh (2 * x) ^ 2 -/ ring
  obtain ⟨c, hc⟩ := M.GG_le
  --> c : ℝ;  hc : ∀ (y : ℝ), 0 < y → 2 * y < Real.pi / ↑P.m → ∀ (x : ℝ), ‖M.GG y x‖ ≤ (1 + x ^ 2)⁻¹ * c
  have t1 := tendsto_integral_filter_of_dominated_convergence (μ := volume) _
    (hy.mono fun δ h => (M.GG_cont h.1 h.2).1.aestronglyMeasurable) (hy.mono fun δ h => .of_forall (hc _ h.1 h.2))
    (integrable_inv_one_add_sq.mul_const c) (.of_forall lim)
  --> t1 : Tendsto (fun n => ∫ (a : ℝ), M.GG (Real.pi / ↑P.m / 2 - n ^ 4) a) lim0 (𝓝 (∫ (a : ℝ), ‖P.kap‖ ^ 2 * Real.sin (Real.pi / ↑P.m) / 4 * (Real.sinh (2 * a) ^ 2 / (Real.cosh (2 * a) + Real.cos (Real.pi / ↑P.m)) ^ 3)))
  have e := tendsto_nhds_unique (t1.congr' (hy.mono fun δ h => M.GG_int h.1 h.2))
    (((p4.const_sub _).mul_const _).div_const 2)
  --> e : ∫ (a : ℝ), ‖P.kap‖ ^ 2 * Real.sin (Real.pi / ↑P.m) / 4 * (Real.sinh (2 * a) ^ 2 / (Real.cosh (2 * a) + Real.cos (Real.pi / ↑P.m)) ^ 3) = (Real.pi / ↑P.m / 2 - 0) * ‖M.PJ‖ ^ 2 / 2
  rw [integral_const_mul, the_integral a0 P.al_le] at e
  --> e : … * ((Real.pi / ↑P.m / Real.sin (Real.pi / ↑P.m) - Real.cos (Real.pi / ↑P.m)) / (2 * Real.sin (Real.pi / ↑P.m) ^ 2)) = …
  · generalize Real.pi / P.m = a at e a0 s0
    --> a : ℝ
    --> e : ‖P.kap‖ ^ 2 * Real.sin a / 4 * ((a / Real.sin a - Real.cos a) / (2 * Real.sin a ^ 2)) = (a / 2 - 0) * ‖M.PJ‖ ^ 2 / 2
    --> a0 : 0 < a;  s0 : 0 < Real.sin a
    --> ⊢ ‖M.PJ‖ ^ 2 = ‖P.kap‖ ^ 2 / (2 * Real.sin a ^ 2) * (1 - Real.sin a * Real.cos a / a)
    field_simp at e ⊢; /-> e : ‖P.kap‖ ^ 2 * (a - Real.sin a * Real.cos a) * 2 = Real.sin a ^ 2 * 4 * (a - 2 * 0) * ‖M.PJ‖ ^ 2  ⊢ Real.sin a ^ 2 * a * 2 * ‖M.PJ‖ ^ 2 = ‖P.kap‖ ^ 2 * (a - Real.sin a * Real.cos a) -/ linarith
  --> e : … * ∫ (a : ℝ), Real.sinh (2 * a) ^ 2 / … = …
  --> ⊢ Integrable (fun x => Real.sinh (2 * x) ^ 2 / (Real.cosh (2 * x) + Real.cos (Real.pi / ↑P.m)) ^ 3) volume
  refine (integrable_inv_one_add_sq.mul_const 2).mono' (Continuous.aestronglyMeasurable
    (by fun_prop (disch := intro x; positivity))) (.of_forall fun x => ?_)
  --> x : ℝ
  --> ⊢ ‖Real.sinh (2 * x) ^ 2 / (Real.cosh (2 * x) + Real.cos (Real.pi / ↑P.m)) ^ 3‖ ≤ (1 + x ^ 2)⁻¹ * 2
  rw [Real.norm_of_nonneg (by positivity)]
  --> ⊢ Real.sinh (2 * x) ^ 2 / (Real.cosh (2 * x) + Real.cos (Real.pi / ↑P.m)) ^ 3 ≤ (1 + x ^ 2)⁻¹ * 2
  calc _ ≤ Real.cosh (2 * x) ^ 2 / (Real.cosh (2 * x) + 0) ^ 3 := by gcongr ?_ / (_ + ?_) ^ 3; /-> ⊢ Real.sinh (2 * x) ^ 2 ≤ Real.cosh (2 * x) ^ 2 -/ simp [Real.cosh_sq]
    _ ≤ _ := by
      have := Real.quadratic_le_exp_of_nonneg (abs_nonneg (2 * x))
      --> this : 1 + |2 * x| + |2 * x| ^ 2 / 2 ≤ Real.exp |2 * x|
      rw [sq_abs] at this
      --> this : 1 + |2 * x| + (2 * x) ^ 2 / 2 ≤ Real.exp |2 * x|
      rw [add_zero]; field_simp
      --> ⊢ 1 + x ^ 2 ≤ 2 * Real.cosh (2 * x)
      rw [← Real.cosh_abs, Real.cosh_eq]
      --> ⊢ 1 + x ^ 2 ≤ 2 * ((Real.exp |2 * x| + Real.exp (-|2 * x|)) / 2)
      nlinarith [Real.exp_pos (-|2 * x|), abs_nonneg (2 * x)]

end Model
end XXZ
end
/-! ## The limit of large rings, along an ultrafilter -/
noncomputable section
namespace XXZ
open Filter Topology ComplexConjugate Finset
variable (P : Par) {U : Ultrafilter Chain}

lemma exists_space {M : Type 1} [AddCommGroup M] [Module ℂ M] (B : Chain → M → M → ℂ)
    (h1 : ∀ C a b, conj (B C b a) = B C a b) (h2 : ∀ C a, 0 ≤ (B C a a).re)
    (h3 : ∀ C a b c, B C (a + b) c = B C a c + B C b c) (h4 : ∀ C a b (r : ℂ), B C (r • a) b = conj r * B C a b)
    (h5 : ∀ a b, ∃ c, ∀ᶠ C in U, ‖B C a b‖ ≤ c) : ∃ (K : Space) (f : M →ₗ[ℂ] K.X), Function.Surjective f ∧
      ∀ a b, Tendsto (B · a b) U (𝓝 (inner ℂ (f a) (f b))) := by
  have ex (a b) : ∃ v, Tendsto (B · a b) U (𝓝 v) := by
    obtain ⟨c, hc⟩ := h5 a b
    --> c : ℝ;  hc : ∀ᶠ (C : Chain) in ↑U, ‖B C a b‖ ≤ c
    obtain ⟨v, -, h⟩ := (isCompact_closedBall (0 : ℂ) c).ultrafilter_le_nhds' (U.map (B · a b))
      (hc.mono fun C h => by simpa using h)
    --> v : ℂ;  h : ↑(Ultrafilter.map (fun x => B x a b) U) ≤ 𝓝 v
    exact ⟨v, h⟩
  choose v hv using ex
  --> v : M → M → ℂ;  hv : ∀ (a b : M), Tendsto (fun x => B x a b) (↑U) (𝓝 (v a b))
  let c : PreInnerProductSpace.Core ℂ M :=
    { inner := v
      conj_inner_symm a b := tendsto_nhds_unique ((hv b a).star.congr (h1 · a b)) (hv a b)
      re_inner_nonneg a := ge_of_tendsto' ((Complex.continuous_re.tendsto _).comp (hv a a)) (h2 · a)
      add_left a b c := tendsto_nhds_unique ((hv _ _).congr (h3 · a b c)) ((hv _ _).add (hv _ _))
      smul_left a b r := tendsto_nhds_unique ((hv _ _).congr (h4 · a b r)) ((hv _ _).const_mul _) }
  let _ := InnerProductSpace.Core.toSeminormedAddCommGroup (c := c)
  let _ := InnerProductSpace.ofCore c
  exact ⟨⟨SeparationQuotient M⟩, (SeparationQuotient.mkCLM ℂ M).toLinearMap, SeparationQuotient.surjective_mk, hv⟩

def spre : M2 →ₗ[ℂ] SS →ₗ[ℂ] SS :=
  LinearMap.mk₂ ℂ (fun p a => ⟨gpre p a.1, ss_pre p _ a.2⟩) (by intros; ext1; /-> m₁✝ m₂✝ : M2;  n✝ : ↥SS  ⊢ ↑⟨(gpre (m₁✝ + m₂✝)) ↑n✝, ⋯⟩ = ↑(⟨(gpre m₁✝) ↑n✝, ⋯⟩ + ⟨(gpre m₂✝) ↑n✝, ⋯⟩) -/ simp)
    (by intros; ext1; simp) (by intros; ext1; simp) (by intros; ext1; /-> c✝ : ℂ;  m✝ : M2;  n✝ : ↥SS  ⊢ ↑⟨(gpre m✝) ↑(c✝ • n✝), ⋯⟩ = ↑(c✝ • ⟨(gpre m✝) ↑n✝, ⋯⟩) -/ simp)
def Chain.V (C : Chain) (i : Fin 3) : C.Fam →ₗ[ℂ] C.A where
  toFun a := ∑ x, C.pre (hl i) a x
  map_add' := by simp [sum_add_distrib]
  map_smul' := by simp [smul_sum]
def sV (i : Fin 3) : SS →ₗ[ℂ] VV where
  toFun a := ⟨fun C => C.V i (a.1 C), vv_pre a.2 i⟩
  map_add' _ _ := by ext; /-> x✝ : Chain  ⊢ ↑⟨fun C => (C.V i) (↑(x✝² + x✝¹) C), ⋯⟩ x✝ = ↑(⟨fun C => (C.V i) (↑x✝² C), ⋯⟩ + ⟨fun C => (C.V i) (↑x✝¹ C), ⋯⟩) x✝ -/ simp
  map_smul' _ _ := by ext; /-> x✝ : Chain  ⊢ ↑⟨fun C => (C.V i) (↑(x✝² • x✝¹) C), ⋯⟩ x✝ = ↑((RingHom.id ℂ) x✝² • ⟨fun C => (C.V i) (↑x✝¹ C), ⋯⟩) x✝ -/ simp
def evS (C : Chain) : SS →ₗ[ℂ] C.Fam := LinearMap.proj C ∘ₗ SS.subtype
def evV (C : Chain) : VV →ₗ[ℂ] C.A := LinearMap.proj C ∘ₗ VV.subtype

section
variable {M N M' N' : Type*} [AddCommGroup M] [Module ℂ M] [AddCommGroup N] [Module ℂ N]
  [AddCommGroup M'] [Module ℂ M'] [AddCommGroup N'] [Module ℂ N']
lemma transfer {pre pre'} {f : M →ₗ[ℂ] M'} (h : Mor pre pre' f) (g : N →ₗ[ℂ] N') (V : Fin 3 → M →ₗ[ℂ] N)
    (V' : Fin 3 → M' →ₗ[ℂ] N') (e : ∀ i a, g (V i a) = V' i (f a)) :
    (∀ a b Φ, g (hdV V a b Φ) = hdV V' a b fun k => f (Φ k)) ∧
    (∀ i a, g (kV P pre V i a) = kV P pre' V' i (f a)) ∧
    (∀ z Φ, g (curV P pre V z Φ) = curV P pre' V' z fun k => f (Φ k)) ∧
    ∀ z w i Φ Ψ, g (juncV P pre V z w i Φ Ψ) = juncV P pre' V' z w i (fun k => f (Φ k)) fun k => f (Ψ k) := by
  simp only [juncV, curV, hdV, kV, map_add, map_sub, map_smul, map_sum, LinearMap.sum_apply, LinearMap.comp_apply,
    e, h _ _, h.map_pow, h.map_junction, implies_true, and_self]
end

lemma hd_sum (C : Chain) (a b Φ) : hdV C.V a b Φ = ∑ x, step C.pre (fun _ => mv 0 a b) Φ 0 x := by
  rw [step_eq, sum_mv]; /-> ⊢ hdV C.V a b Φ = ∑ x, (0 • (C.pre 1) (Φ 0) + a • (C.pre sz) (Φ 0) + b • (C.pre sp) (Φ (0 + 1)) + b • (C.pre sm) (Φ (0 - 1))) x -/ simp [hdV, Chain.V, hl, sum_add_distrib, smul_sum]
lemma cur_sum (C : Chain) (z Φ) : curV P C.pre C.V z Φ = ∑ x, flux P C.pre z Φ x := by
  simp only [curV, flux, Pi.sub_apply, sum_sub_distrib]
  --> ⊢ hdV (kV P C.pre C.V) (tt z) (bb z) Φ - hdV C.V (P.kap * bb z ^ 2) (-(P.kap * tt z * bb z)) Φ = ∑ x, hcs P C.pre idle (head z) Φ 0 x - ∑ x, (C.pre 1) ((step C.pre (P.head' z)) Φ 0) x
  congr 1
  --> ⊢ hdV (kV P C.pre C.V) (tt z) (bb z) Φ = ∑ x, hcs P C.pre idle (head z) Φ 0 x
  · have e : hcs P C.pre idle (head z) Φ 0 = hdV (kV P C.pre fun i => C.pre (hl i)) (tt z) (bb z) Φ := by
      simp only [hdV, kV, LinearMap.sum_apply, LinearMap.comp_apply, ad_eq]
      --> ⊢ hcs P C.pre idle (head z) Φ 0 = tt z • ∑ x, (C.pre (hl x)) ((C.pre (P.hr x * hl 0 - hl 0 * P.hr x)) (Φ 0)) + bb z • ∑ x, (C.pre (hl x)) ((C.pre (P.hr x * hl 1 - hl 1 * P.hr x)) (Φ 1)) + bb z • ∑ x, (C.pre (hl x)) ((C.pre (P.hr x * hl 2 - hl 2 * P.hr x)) (Φ (-1)))
      lax_simp; module
    simp only [e, hdV, kV, Fin.sum_univ_three, LinearMap.add_apply, LinearMap.comp_apply, Pi.add_apply,
      Pi.smul_apply, sum_add_distrib, ← smul_sum]
    rfl
  --> ⊢ hdV C.V (P.kap * bb z ^ 2) (-(P.kap * tt z * bb z)) Φ = ∑ x, (C.pre 1) ((step C.pre (P.head' z)) Φ 0) x
  · rw [hd_sum, ← Equiv.sum_comp (Equiv.addRight 1)]; simp [pre_eq]; /-> ⊢ ∑ i, (step C.pre fun x => mv 0 (P.kap * bb z ^ 2) (-(P.kap * tt z * bb z))) Φ 0 (i + 1) = ∑ x, (step C.pre (P.head' z)) Φ 0 (x + 1) -/ rfl
lemma junc_sum {C : Chain} {z} (hz : z ∈ P.strip) (w) {r i : ℕ} {Φ : ℤ → C.Fam} (h : ∀ k, Φ k ∈ C.seg r)
    (hr : r + 1 + i + 3 ≤ C.L) : juncV P C.pre C.V z w i Φ (step C.pre (P.lax w) Φ) -
      ad (P.H C) (hdV C.V (tt z) (bb z) ((step C.pre (P.lax z) ^ (i + 1)) (step C.pre (P.lax w) Φ))) =
      -∑ x, step C.pre (head z) ((step C.pre (P.lax z) ^ (i + 1)) (P.defect w Φ)) 0 x := by
  conv_rhs => rw [pow_succ]
  --> ⊢ … = -∑ x, (step C.pre (head z)) ((step C.pre (P.lax z) ^ i * step C.pre (P.lax z)) (P.defect w Φ)) 0 x
  have h1 := step_mem seg_pre (P.lax w) h
  --> h1 : ∀ (k : ℤ), (step C.pre (P.lax w)) Φ k ∈ C.seg (r + 1)
  have e := continuity P hz (seg_pow h1 (P.lax z) i) hr
  --> e : ∀ (x : ZMod C.L), (ad (P.H C)) ((step C.pre (head z)) ((step C.pre (P.lax z)) ((step C.pre (P.lax z) ^ i) ((step C.pre (P.lax w)) Φ))) 0 x) = flux P C.pre z ((step C.pre (P.lax z)) ((step C.pre (P.lax z) ^ i) ((step C.pre (P.lax w)) Φ))) (x - 1) - flux P C.pre z ((step C.pre (P.lax z) ^ i) ((step C.pre (P.lax w)) Φ)) x + (step C.pre (head z)) (P.defect z ((step C.pre (P.lax z) ^ i) ((step C.pre (P.lax w)) Φ))) 0 x
  rw [defect_pow P hz h1 hr, defect_step P h (by omega)] at e
  --> e : ∀ (x : ZMod C.L), … = … + (step C.pre (head z)) ((step C.pre (P.lax z) ^ i) (junction P C.pre z (P.lax w) (P.lax' w) Φ + (step C.pre (P.lax z)) (P.defect w Φ))) 0 x
  have s (u : C.Fam) : ∑ x, u (x - 1) = ∑ x, u x := Equiv.sum_comp (Equiv.subRight 1) u
  have hd (Φ) : hdV C.V (tt z) (bb z) Φ = ∑ x, step C.pre (head z) Φ 0 x := hd_sum C _ _ Φ
  simp only [juncV, cur_sum, hd, map_sum, pow_succ', Module.End.mul_apply, e, map_add, Pi.add_apply,
    sum_add_distrib, sum_sub_distrib, s]
  abel

def avgV {T : ℝ} (hT : 0 < T) (a : VV) : VV := ⟨fun C => avg (P.H C) T (a.1 C),
  let ⟨c, c0, h⟩ := a.2; ⟨c, c0, h.mono fun C h => (n2_avg (P.star_H C) hT _).trans h⟩⟩
/-- Time derivatives of extensive observables. -/
def Par.exact : Submodule ℂ VV where
  carrier := {b | ∃ a : VV, ∀ C, b.1 C = ad (P.H C) (a.1 C)}
  zero_mem' := ⟨0, by simp⟩
  add_mem' := fun ⟨a, h⟩ ⟨b, h'⟩ => ⟨a + b, by simp [h, h']⟩
  smul_mem' := fun c _ ⟨a, h⟩ => ⟨c • a, by simp [h]⟩

/-- The mean ergodic theorem for extensive observables. -/
lemma exists_ergodic (hU : ↑U ≤ big) : ∃ (H : Space) (g : VV →ₗ[ℂ] H.X) (Pr : H.X →L[ℂ] H.X),
    (∀ a b : VV, Tendsto (fun C : Chain => C.tau (star (a.1 C) * b.1 C) / C.L) U (𝓝 (inner ℂ (g a) (g b)))) ∧
    (∀ a : VV, Tendsto (fun C => n2 (a.1 C) / √C.L) U (𝓝 ‖g a‖)) ∧
    (∀ a b, inner ℂ (Pr a) (Pr b) = inner ℂ (Pr a) b) ∧
    (∀ a b : VV, (fun C _ => evV C b - ad (P.H C) (evV C a) : Fam) ∈ S2 → Pr (g b) = 0) ∧
    (∀ a : VV, (fun C _ => ad (P.H C) (evV C a) : Fam) ∈ S2 → Pr (g a) = g a) ∧
    (∀ a T (hT : 0 < T), ‖Pr (g a)‖ ≤ ‖g (avgV P hT a)‖) ∧
    ∀ a, Tendsto (fun T : ℝ => g (avgV P (Real.exp_pos T) a)) atTop (𝓝 (Pr (g a))) := by
  obtain ⟨K, f, -, hf⟩ := exists_space (U := U) (M := VV) (fun C a b => C.tau (star (a.1 C) * b.1 C) / C.L)
    (fun C a b => by simp [← C.tau_star]) (fun C a => by have := C.tau_pos (a.1 C); simp; /-> C : Chain;  a : ↥VV;  this : 0 ≤ (C.tau (star (↑a C) * ↑a C)).re  ⊢ 0 ≤ (C.tau (star (↑a C) * ↑a C)).re / ↑C.L -/ positivity)
    (by simp [add_mul, add_div]) (by simp [mul_div_assoc]) (by
      --> ⊢ ∀ (a b : ↥VV), ∃ c, ∀ᶠ (C : Chain) in ↑U, ‖C.tau (star (↑a C) * ↑b C) / ↑C.L‖ ≤ c
      rintro ⟨a, c, c0, h⟩ ⟨b, d, d0, h'⟩
      --> a : Seq;  c : ℝ;  c0 : 0 ≤ c;  h : ∀ᶠ (C : Chain) in big, n2 (a C) ≤ c * √↑C.L;  b : Seq;  d : ℝ
      --> d0 : 0 ≤ d;  h' : ∀ᶠ (C : Chain) in big, n2 (b C) ≤ d * √↑C.L
      --> ⊢ ∃ c_1, ∀ᶠ (C : Chain) in ↑U, ‖C.tau (star (↑⟨a, ⋯⟩ C) * ↑⟨b, ⋯⟩ C) / ↑C.L‖ ≤ c_1
      refine ⟨c * d, ?_⟩
      --> ⊢ ∀ᶠ (C : Chain) in ↑U, ‖C.tau (star (↑⟨a, ⋯⟩ C) * ↑⟨b, ⋯⟩ C) / ↑C.L‖ ≤ c * d
      filter_upwards [hU h, hU h'] with C h h'
      --> C : Chain;  h : n2 (a C) ≤ c * √↑C.L;  h' : n2 (b C) ≤ d * √↑C.L
      --> ⊢ ‖C.tau (star (a C) * b C) / ↑C.L‖ ≤ c * d
      rw [norm_div, Complex.norm_natCast, div_le_iff₀ C.L0]
      --> ⊢ ‖C.tau (star (a C) * b C)‖ ≤ c * d * ↑C.L
      refine (tau_le _ _).trans ((mul_le_mul (by simpa using h) h' (n2_nonneg _) (by positivity : 0 ≤ c * √C.L)).trans_eq ?_)
      --> ⊢ c * √↑C.L * (d * √↑C.L) = c * d * ↑C.L
      linear_combination c * d * Real.sq_sqrt C.L0.le)
  --> K : Space;  f : ↥VV →ₗ[ℂ] K.X
  --> hf : ∀ (a b : ↥VV), Tendsto (fun x => x.tau (star (↑a x) * ↑b x) / ↑x.L) (↑U) (𝓝 (inner ℂ (f a) (f b)))
  obtain ⟨H, _, g, hg⟩ : ∃ (H : Space) (_ : CompleteSpace H.X) (g : VV →ₗ[ℂ] H.X),
      ∀ a b : VV, Tendsto (fun C : Chain => C.tau (star (a.1 C) * b.1 C) / C.L) U (𝓝 (inner ℂ (g a) (g b))) :=
    ⟨⟨UniformSpace.Completion K.X⟩, inferInstanceAs (CompleteSpace (UniformSpace.Completion K.X)),
      (UniformSpace.Completion.toComplₗᵢ (𝕜 := ℂ)).toLinearMap ∘ₗ f, fun a b =>
      (hf a b).trans_eq (congrArg _ (UniformSpace.Completion.inner_coe _ _).symm)⟩
  --> H : Space;  w✝ : CompleteSpace H.X;  g : ↥VV →ₗ[ℂ] H.X
  --> hg : ∀ (a b : ↥VV), Tendsto (fun C => C.tau (star (↑a C) * ↑b C) / ↑C.L) (↑U) (𝓝 (inner ℂ (g a) (g b)))
  clear hf f K
  have hn (a : VV) : Tendsto (fun C => n2 (a.1 C) / √C.L) U (𝓝 ‖g a‖) := by
    simpa [tau_self, n2_nonneg] using (hg a a).norm.sqrt
  have null (a : VV) (h : (fun C _ => a.1 C : Fam) ∈ S2) : g a = 0 :=
    norm_le_zero_iff.1 (le_of_tendsto_of_tendsto (hn a) (((Real.tendsto_sqrt_atTop.comp
      (tendsto_natCast_atTop_atTop.comp big_L)).const_div_atTop 1).mono_left hU) (hU ((h 0).mono fun C h =>
        div_le_div_of_nonneg_right (by simpa using h 0) (Real.sqrt_nonneg _))))
  have vv {a : Seq} (h : (fun C _ => a C : Fam) ∈ S2) : a ∈ VV :=
    ⟨1, zero_le_one, (h 0).mono fun C h => by linarith [h 0, Real.one_le_sqrt.2 C.L1]⟩
  let N := P.exact.map g
  have kill {b} (h : b ∈ P.exact) : Nᗮ.starProjection (g b) = 0 :=
    (Submodule.starProjection_apply_eq_zero_iff _).2 (N.le_orthogonal_orthogonal ⟨b, h, rfl⟩)
  have adj (a a' b b' : VV) (ha : ∀ C, a'.1 C = ad (P.H C) (a.1 C)) (hb : ∀ C, b'.1 C = ad (P.H C) (b.1 C)) :
      inner ℂ (g a') (g b) = inner ℂ (g a) (g b') := tendsto_nhds_unique (hg a' b) ((hg a b').congr fun C => by
    --> a a' b b' : ↥VV;  ha : ∀ (C : Chain), ↑a' C = (ad (P.H C)) (↑a C)
    --> hb : ∀ (C : Chain), ↑b' C = (ad (P.H C)) (↑b C);  C : Chain
    --> ⊢ C.tau (star (↑a C) * ↑b' C) / ↑C.L = C.tau (star (↑a' C) * ↑b C) / ↑C.L
    rw [ha, hb, tau_ad]; /-> ⊢ C.tau ((ad (star (↑a C))) (P.H C) * ↑b C) / ↑C.L = C.tau (star ((ad (P.H C)) (↑a C)) * ↑b C) / ↑C.L -/ simp [ad_eq, P.star_H])
  have same (a T) (hT : 0 < T) : Nᗮ.starProjection (g (avgV P hT a)) = Nᗮ.starProjection (g a) := by
    choose b b1 b2 using fun C => avg_sub_self (P.star_H C) hT (a.1 C)
    --> b : (C : Chain) → C.A;  b1 : ∀ (C : Chain), (avg (P.H C) T) (↑a C) - ↑a C = (ad (P.H C)) (b C)
    --> b2 : ∀ (C : Chain), n2 (b C) ≤ T * n2 (↑a C)
    obtain ⟨c, c0, h⟩ := a.2
    --> c : ℝ;  c0 : 0 ≤ c;  h : ∀ᶠ (C : Chain) in big, n2 (↑a C) ≤ c * √↑C.L
    rw [← sub_eq_zero, ← map_sub, ← map_sub]
    --> ⊢ Nᗮ.starProjection (g (avgV P hT a - a)) = 0
    exact kill ⟨⟨b, T * c, by positivity, h.mono fun C h => by grw [b2, h, mul_assoc]⟩, b1⟩
  have ip (a b) : inner ℂ (Nᗮ.starProjection a) (Nᗮ.starProjection b) = inner ℂ (Nᗮ.starProjection a) b := by
    rw [← Submodule.inner_starProjection_left_eq_right, Submodule.starProjection_eq_self_iff.2 (Submodule.starProjection_apply_mem _ _)]
  refine ⟨H, g, Nᗮ.starProjection, hg, hn, ip, fun a b h => ?_, fun a h => ?_,
    fun a T hT => same a T hT ▸ Submodule.norm_starProjection_apply_le _ _, fun a => ?_⟩
  --> a b : ↥VV;  h : (fun C x => (evV C) b - (ad (P.H C)) ((evV C) a)) ∈ S2  ⊢ Nᗮ.starProjection (g b) = 0
  · have := kill (b := b - ⟨_, vv h⟩) ⟨a, fun C => sub_sub_cancel (b.1 C) _⟩
    --> this : Nᗮ.starProjection (g (b - ⟨fun C => (evV C) b - (ad (P.H C)) ((evV C) a), ⋯⟩)) = 0
    rwa [map_sub, null ⟨_, vv h⟩ h, sub_zero] at this
  --> a : ↥VV;  h : (fun C x => (ad (P.H C)) ((evV C) a)) ∈ S2  ⊢ Nᗮ.starProjection (g a) = g a
  · rw [Submodule.starProjection_eq_self_iff]
    --> ⊢ g a ∈ Nᗮ
    rintro _ ⟨b', ⟨b, hb⟩, rfl⟩
    --> b' b : ↥VV;  hb : ∀ (C : Chain), ↑b' C = (ad (P.H C)) (↑b C)  ⊢ inner ℂ (g b') (g a) = 0
    rw [adj b b' a ⟨_, vv h⟩ hb fun _ => rfl, null ⟨_, vv h⟩ h, inner_zero_right]
  --> a : ↥VV  ⊢ Tendsto (fun T => g (avgV P ⋯ a)) atTop (𝓝 (Nᗮ.starProjection (g a)))
  refine Metric.tendsto_nhds.2 fun ε hε => ?_
  --> ε : ℝ;  hε : ε > 0  ⊢ ∀ᶠ (x : ℝ) in atTop, dist (g (avgV P ⋯ a)) (Nᗮ.starProjection (g a)) < ε
  have cl : g a - Nᗮ.starProjection (g a) ∈ closure (N : Set H.X) := by
    have := Submodule.sub_starProjection_mem_orthogonal (K := Nᗮ) (g a)
    --> this : g a - Nᗮ.starProjection (g a) ∈ Nᗮᗮ
    rwa [Submodule.orthogonal_orthogonal_eq_closure] at this
  have py (T) (hT : 0 < T) : ‖g (avgV P hT a) - Nᗮ.starProjection (g a)‖ ^ 2 =
      ‖g (avgV P hT a)‖ ^ 2 - ‖Nᗮ.starProjection (g a)‖ ^ 2 := by
    rw [norm_sub_rev, ← same a T hT, @norm_sub_sq ℂ, ← ip, inner_self_eq_norm_sq]; /-> ⊢ ‖Nᗮ.starProjection (g (avgV P hT a))‖ ^ 2 - 2 * ‖Nᗮ.starProjection (g (avgV P hT a))‖ ^ 2 + ‖g (avgV P hT a)‖ ^ 2 = ‖g (avgV P hT a)‖ ^ 2 - ‖Nᗮ.starProjection (g (avgV P hT a))‖ ^ 2 -/ ring
  generalize Nᗮ.starProjection (g a) = p at cl py
  --> p : H.X;  cl : g a - p ∈ closure ↑N
  --> py : ∀ (T : ℝ) (hT : 0 < T), ‖g (avgV P hT a) - p‖ ^ 2 = ‖g (avgV P hT a)‖ ^ 2 - ‖p‖ ^ 2
  --> ⊢ ∀ᶠ (x : ℝ) in atTop, dist (g (avgV P ⋯ a)) p < ε
  obtain ⟨δ, hδ, δ0⟩ : ∃ δ : ℝ, (‖p‖ + δ + δ) ^ 2 - ‖p‖ ^ 2 < ε ^ 2 ∧ 0 < δ :=
    ((((Continuous.tendsto' (f := fun δ : ℝ => (‖p‖ + δ + δ) ^ 2 - ‖p‖ ^ 2) (by fun_prop) 0 0 (by simp)).mono_left
      nhdsWithin_le_nhds).eventually_lt_const (pow_pos hε 2)).and pos0).exists
  obtain ⟨_, ⟨b', ⟨b, hb⟩, rfl⟩, hd⟩ := Metric.mem_closure_iff.1 cl δ δ0
  --> b' b : ↥VV;  hb : ∀ (C : Chain), ↑b' C = (ad (P.H C)) (↑b C);  hd : dist (g a - p) (g b') < δ
  filter_upwards [((Real.tendsto_exp_atTop.const_div_atTop 2).mul_const ‖g b‖).eventually_le_const (u := δ) (by simpa)] with T hT
  --> T : ℝ;  hT : 2 / Real.exp T * ‖g b‖ ≤ δ
  have T0 := Real.exp_pos T
  --> T0 : 0 < Real.exp T
  have h1 : ‖g (avgV P T0 (a - b'))‖ ≤ ‖g (a - b')‖ := le_of_tendsto_of_tendsto' (hn _) (hn _) fun C => by
    --> C : Chain  ⊢ n2 (↑(avgV P T0 (a - b')) C) / √↑C.L ≤ n2 (↑(a - b') C) / √↑C.L
    gcongr; /-> ⊢ n2 (↑(avgV P T0 (a - b')) C) ≤ n2 (↑(a - b') C) -/ exact n2_avg (P.star_H C) T0 _
  have h2 : ‖g (avgV P T0 b')‖ ≤ 2 / Real.exp T * ‖g b‖ := le_of_tendsto_of_tendsto' (hn _) ((hn _).const_mul _) fun C => by
    --> C : Chain  ⊢ n2 (↑(avgV P T0 b') C) / √↑C.L ≤ 2 / Real.exp T * (n2 (↑b C) / √↑C.L)
    rw [← mul_div_assoc]; gcongr
    --> ⊢ n2 (↑(avgV P T0 b') C) ≤ 2 / Real.exp T * n2 (↑b C)
    simpa only [avgV, hb, avg_ad] using n2_ad_avg (P.star_H C) T0 (b.1 C)
  refine lt_of_pow_lt_pow_left₀ 2 hε.le (lt_of_le_of_lt ?_ hδ)
  --> ⊢ dist (g (avgV P ⋯ a)) p ^ 2 ≤ (‖p‖ + δ + δ) ^ 2 - ‖p‖ ^ 2
  rw [dist_eq_norm, py, show avgV P T0 a = avgV P T0 (a - b') + avgV P T0 b' by ext; simp [avgV], map_add]
  --> ⊢ ‖g (avgV P T0 (a - b')) + g (avgV P T0 b')‖ ^ 2 - ‖p‖ ^ 2 ≤ (‖p‖ + δ + δ) ^ 2 - ‖p‖ ^ 2
  gcongr
  --> ⊢ ‖g (avgV P T0 (a - b')) + g (avgV P T0 b')‖ ≤ ‖p‖ + δ + δ
  rw [dist_eq_norm, sub_right_comm, ← map_sub] at hd
  --> hd : ‖g (a - b') - p‖ < δ
  exact norm_add_le_of_le (by linarith [norm_sub_norm_le (g (a - b')) p]) (h2.trans hT)

/-- Four times the Drude weight. -/
def Par.value : ℝ := ‖P.kap‖ ^ 2 / (2 * Real.sin (Real.pi / P.m) ^ 2) *
  (1 - Real.sin (Real.pi / P.m) * Real.cos (Real.pi / P.m) / (Real.pi / P.m))

set_option maxHeartbeats 2000000 in
theorem limit_value (hU : ↑U ≤ big) : ∃ (p : ℝ) (d : ℝ → ℝ), 0 ≤ p ∧ p ^ 2 = P.value ∧ Tendsto d atTop (𝓝 p) ∧
    ∀ T, p ≤ d T ∧ Tendsto (fun C => n2 (avg (P.H C) (Real.exp T) (P.J C)) / √C.L) U (𝓝 (d T)) := by
  obtain ⟨H, g, Pr, hg, hn, hip, kill, cons, low, erg⟩ := exists_ergodic P hU
  --> H : Space;  g : ↥VV →ₗ[ℂ] H.X;  Pr : H.X →L[ℂ] H.X
  --> hg : ∀ (a b : ↥VV), Tendsto (fun C => C.tau (star (↑a C) * ↑b C) / ↑C.L) (↑U) (𝓝 (inner ℂ (g a) (g b)))
  --> hn : ∀ (a : ↥VV), Tendsto (fun C => n2 (↑a C) / √↑C.L) (↑U) (𝓝 ‖g a‖)
  --> hip : ∀ (a b : H.X), inner ℂ (Pr a) (Pr b) = inner ℂ (Pr a) b
  --> kill : ∀ (a b : ↥VV), (fun C x => (evV C) b - (ad (P.H C)) ((evV C) a)) ∈ S2 → Pr (g b) = 0
  --> cons : ∀ (a : ↥VV), (fun C x => (ad (P.H C)) ((evV C) a)) ∈ S2 → Pr (g a) = g a
  --> low : ∀ (a : ↥VV) (T : ℝ) (hT : 0 < T), ‖Pr (g a)‖ ≤ ‖g (avgV P hT a)‖
  --> erg : ∀ (a : ↥VV), Tendsto (fun T => g (avgV P ⋯ a)) atTop (𝓝 (Pr (g a)))
  obtain ⟨K, f, fs, hf⟩ := exists_space (U := U) (M := SS) (fun C a b => (∑ x, C.tau (star (a.1 C x) * b.1 C x)) / C.L)
    (fun C a b => by simp [← C.tau_star])
    (fun C a => by simpa using div_nonneg (sum_nonneg fun x _ => C.tau_pos (a.1 C x)) C.L0.le)
    (by simp [add_mul, add_div, sum_add_distrib]) (by simp [mul_div_assoc, ← mul_sum]) (by
      --> ⊢ ∀ (a b : ↥SS), ∃ c, ∀ᶠ (C : Chain) in ↑U, ‖(∑ x, C.tau (star (↑a C x) * ↑b C x)) / ↑C.L‖ ≤ c
      rintro ⟨a, _, c, h⟩ ⟨b, _, d, h'⟩
      --> a : Fam;  w✝¹ : ℕ;  c : ℝ
      --> h : ∀ᶠ (C : Chain) in big, a C ∈ C.seg (C.L / 4 + w✝¹) ∧ ∀ (x : ZMod C.L), n2 (a C x) ≤ c;  b : Fam
      --> w✝ : ℕ;  d : ℝ
      --> h' : ∀ᶠ (C : Chain) in big, b C ∈ C.seg (C.L / 4 + w✝) ∧ ∀ (x : ZMod C.L), n2 (b C x) ≤ d
      --> ⊢ ∃ c_1, ∀ᶠ (C : Chain) in ↑U, ‖(∑ x, C.tau (star (↑⟨a, ⋯⟩ C x) * ↑⟨b, ⋯⟩ C x)) / ↑C.L‖ ≤ c_1
      refine ⟨c * d, ?_⟩
      --> ⊢ ∀ᶠ (C : Chain) in ↑U, ‖(∑ x, C.tau (star (↑⟨a, ⋯⟩ C x) * ↑⟨b, ⋯⟩ C x)) / ↑C.L‖ ≤ c * d
      filter_upwards [hU h, hU h'] with C h h'
      --> C : Chain;  h : a C ∈ C.seg (C.L / 4 + w✝¹) ∧ ∀ (x : ZMod C.L), n2 (a C x) ≤ c
      --> h' : b C ∈ C.seg (C.L / 4 + w✝) ∧ ∀ (x : ZMod C.L), n2 (b C x) ≤ d
      --> ⊢ ‖(∑ x, C.tau (star (a C x) * b C x)) / ↑C.L‖ ≤ c * d
      rw [norm_div, Complex.norm_natCast, div_le_iff₀' C.L0]
      --> ⊢ ‖∑ x, C.tau (star (a C x) * b C x)‖ ≤ ↑C.L * (c * d)
      exact (norm_sum_le_of_le _ (n := fun _ => c * d) fun x _ => (tau_le _ _).trans
        (mul_le_mul (by simpa using h.2 x) (h'.2 x) (n2_nonneg _) ((n2_nonneg _).trans (h.2 x)))).trans (by simp))
  --> K : Space;  f : ↥SS →ₗ[ℂ] K.X;  fs : Function.Surjective ⇑f
  --> hf : ∀ (a b : ↥SS), Tendsto (fun x => (∑ x_1, x.tau (star (↑a x x_1) * ↑b x x_1)) / ↑x.L) (↑U) (𝓝 (inner ℂ (f a) (f b)))
  have two (a b : SS) : ∀ᶠ C in U, ∃ r, 2 * (r + 1) ≤ C.L ∧ a.1 C ∈ C.seg r ∧ b.1 C ∈ C.seg r := by
    obtain ⟨r, _, h⟩ := a.2
    --> r : ℕ;  w✝ : ℝ
    --> h : ∀ᶠ (C : Chain) in big, ↑a C ∈ C.seg (C.L / 4 + r) ∧ ∀ (x : ZMod C.L), n2 (↑a C x) ≤ w✝
    obtain ⟨s, _, h'⟩ := b.2
    --> h : ∀ᶠ (C : Chain) in big, ↑a C ∈ C.seg (C.L / 4 + r) ∧ ∀ (x : ZMod C.L), n2 (↑a C x) ≤ w✝¹;  s : ℕ
    --> h' : ∀ᶠ (C : Chain) in big, ↑b C ∈ C.seg (C.L / 4 + s) ∧ ∀ (x : ZMod C.L), n2 (↑b C x) ≤ w✝
    refine hU ?_
    --> ⊢ {x | (fun C => ∃ r, 2 * (r + 1) ≤ C.L ∧ ↑a C ∈ C.seg r ∧ ↑b C ∈ C.seg r) x} ∈ big
    filter_upwards [h, h', big_ge (4 * (r + s + 1))] with C h h' e
    --> C : Chain;  h : ↑a C ∈ C.seg (C.L / 4 + r) ∧ ∀ (x : ZMod C.L), n2 (↑a C x) ≤ w✝¹
    --> h' : ↑b C ∈ C.seg (C.L / 4 + s) ∧ ∀ (x : ZMod C.L), n2 (↑b C x) ≤ w✝;  e : 4 * (r + s + 1) ≤ C.L
    --> ⊢ ∃ r, 2 * (r + 1) ≤ C.L ∧ ↑a C ∈ C.seg r ∧ ↑b C ∈ C.seg r
    exact ⟨C.L / 4 + r + s, by omega, seg_mono h.1 (by omega), seg_mono h'.1 (by omega)⟩
  have lim (p p') (a b : SS) : Tendsto (fun C : Chain => (∑ x, C.tau (star (C.pre p (a.1 C) x) * C.pre p' (b.1 C) x)) / C.L) U
      (𝓝 (ip p p' * inner ℂ (f a) (f b))) := ((hf a b).const_mul _).congr' ((two a b).mono fun C ⟨r, e, h, h'⟩ => by
    --> p p' : M2;  a b : ↥SS;  C : Chain;  x✝ : ∃ r, 2 * (r + 1) ≤ C.L ∧ ↑a C ∈ C.seg r ∧ ↑b C ∈ C.seg r
    --> r : ℕ;  e : 2 * (r + 1) ≤ C.L;  h : ↑a C ∈ C.seg r;  h' : ↑b C ∈ C.seg r
    --> ⊢ ip p p' * ((∑ x, C.tau (star (↑a C x) * ↑b C x)) / ↑C.L) = (fun C => (∑ x, C.tau (star ((C.pre p) (↑a C) x) * (C.pre p') (↑b C) x)) / ↑C.L) C
    simp only [tau_pre h h' (by omega), ← mul_sum, mul_div_assoc]
    --> ⊢ … = ip p p' * ((∑ i, C.tau (star (↑a C (i + 1)) * ↑b C (i + 1))) / ↑C.L)
    rw [← Equiv.sum_comp (Equiv.addRight 1)]; /-> ⊢ ip p p' * ((∑ i, C.tau (star (↑a C ((Equiv.addRight 1) i)) * ↑b C ((Equiv.addRight 1) i))) / ↑C.L) = … -/ rfl)
  have i1 (p p' a b) : inner ℂ (f (spre p a)) (f (spre p' b)) = ip p p' * inner ℂ (f a) (f b) :=
    tendsto_nhds_unique (hf _ _) (lim p p' a b)
  have i2 (i j a b) : inner ℂ (g (sV i a)) (g (sV j b)) = ip (hl i) (hl j) * inner ℂ (f a) (f b) :=
    tendsto_nhds_unique ((hg _ _).congr' ((two a b).mono fun C ⟨r, e, h, h'⟩ => congrArg (· / (C.L : ℂ))
      (tau_aligned (seg_pre (hl i) _ h) (seg_pre (hl j) _ h') e (perp_pre h (by omega) (trace_hl i))
        (perp_pre h' (by omega) (trace_hl j))))) (lim _ _ a b)
  obtain ⟨s, hs⟩ := f.exists_rightInverse_of_surjective (LinearMap.range_eq_top.2 fs)
  --> s : K.X →ₗ[ℂ] ↥SS;  hs : f ∘ₗ s = LinearMap.id
  have hs (a) : f (s a) = a := LinearMap.congr_fun hs a
  let pre : M2 →ₗ[ℂ] K.X →ₗ[ℂ] K.X := (spre.compl₂ s).compr₂ f
  let V (i) : K.X →ₗ[ℂ] H.X := g ∘ₗ sV i ∘ₗ s
  have mf : Mor spre pre f := fun p a => by
    --> p : M2;  a : ↥SS  ⊢ f ((spre p) a) = (pre p) (f a)
    change _ = f (spre p (s (f a)))
    --> ⊢ f ((spre p) a) = f ((spre p) (s (f a)))
    rw [← sub_eq_zero, ← map_sub, ← map_sub, ← inner_self_eq_zero (𝕜 := ℂ), i1]; /-> ⊢ ip p p * inner ℂ (f (a - s (f a))) (f (a - s (f a))) = 0 -/ simp [hs]
  obtain ⟨t1, t2, t3, t4⟩ := transfer P mf g sV V fun i a => by
    --> i : Fin 3;  a : ↥SS  ⊢ g ((sV i) a) = (V i) (f a)
    change _ = g (sV i (s (f a)))
    --> ⊢ g ((sV i) a) = g ((sV i) (s (f a)))
    rw [← sub_eq_zero, ← map_sub, ← map_sub, ← inner_self_eq_zero (𝕜 := ℂ), i2]; /-> ⊢ ip (hl i) (hl i) * inner ℂ (f (a - s (f a))) (f (a - s (f a))) = 0 -/ simp [hs]
  --> t1 : ∀ (a b : ℂ) (Φ : ℤ → ↥SS), g (hdV sV a b Φ) = hdV V a b fun k => f (Φ k)
  --> t2 : ∀ (i : Fin 3) (a : ↥SS), g ((kV P spre sV i) a) = (kV P pre V i) (f a)
  --> t3 : ∀ (z : ℂ) (Φ : ℤ → ↥SS), g (curV P spre sV z Φ) = curV P pre V z fun k => f (Φ k)
  --> t4 : ∀ (z w : ℂ) (i : ℕ) (Φ Ψ : ℤ → ↥SS), g (juncV P spre sV z w i Φ Ψ) = juncV P pre V z w i (fun k => f (Φ k)) fun k => f (Ψ k)
  have mC (C : Chain) : Mor spre C.pre (evS C) := fun _ _ => rfl
  have tC (C : Chain) := transfer P (mC C) (evV C) sV C.V fun _ _ => rfl
  let one : SS := ⟨1, 0, 1, .of_forall fun C => ⟨fun _ => one_mem _, by simp⟩⟩
  have ex (z j k) : ∃ a : SS, z ∈ P.strip → a.1 = P.psi z j k := by
    by_cases h : z ∈ P.strip
    --> h : z ∈ P.strip
    exacts [⟨⟨_, psi_ss P h j k⟩, fun _ => rfl⟩, ⟨0, (absurd · h)⟩]
  choose ψ hψ using ex
  --> ψ : ℂ → ℤ → ℤ → ↥SS;  hψ : ∀ (z : ℂ) (j k : ℤ), z ∈ P.strip → ↑(ψ z j k) = P.psi z j k
  have eψ {z} (hz : z ∈ P.strip) (C j k) : evS C (ψ z j k) = P.psi z j k C := congrFun (hψ z j k hz) C
  have eJ (C) : (kV P spre sV 0 one).1 C = P.J C := by
    refine ((tC C).2.1 0 one).trans ?_
    --> ⊢ (kV P C.pre C.V 0) ((evS C) one) = P.J C
    simp only [kV, LinearMap.sum_apply, Par.J, Par.jj, XXZ.two]
    --> ⊢ ∑ d, (C.V d ∘ₗ C.pre ((ad (P.hr d)) (hl 0))) ((evS C) one) = ∑ x, ∑ x_1, (C.site x) (hl x_1) * (C.site (x + 1)) ((ad (P.hr x_1)) sz)
    rw [sum_comm]
    --> ⊢ … = ∑ y, ∑ x, (C.site x) (hl y) * (C.site (x + 1)) ((ad (P.hr y)) sz)
    exact sum_congr rfl fun a _ => sum_congr rfl fun x _ => congrArg (C.site x (hl a) * ·) (mul_one _)
  have eC {z} (hz : z ∈ P.strip) (j C) : (curV P spre sV z (ψ z j)).1 C = ∑ x, P.cur z j C x := by
    refine ((tC C).2.2.1 _ _).trans ?_
    --> ⊢ (curV P C.pre C.V z fun k => (evS C) (ψ z j k)) = ∑ x, P.cur z j C x
    simp only [cur_sum, eψ hz, Par.cur, gflux]
  have fix (z) (hz : z ∈ P.strip) (j k) : f (step spre (P.lax z) (ψ z j) k) = f (ψ z j k) := by
    rw [← sub_eq_zero, ← map_sub, ← inner_self_eq_zero (𝕜 := ℂ)]
    --> ⊢ inner ℂ (f ((step spre (P.lax z)) (ψ z j) k - ψ z j k)) (f ((step spre (P.lax z)) (ψ z j) k - ψ z j k)) = 0
    have h : (step spre (P.lax z) (ψ z j) k - ψ z j k).1 ∈ S2 := by
      have := Mor.map_step (pre := spre) (pre' := gpre) (f := SS.subtype) (fun _ _ => rfl) (P.lax z) (ψ z j) k
      --> this : SS.subtype ((step spre (P.lax z)) (ψ z j) k) = (step gpre (P.lax z)) (fun k => SS.subtype (ψ z j k)) k
      simp only [Submodule.subtype_apply, hψ _ _ _ hz] at this
      --> this : ↑((step spre (P.lax z)) (ψ z j) k) = (step gpre (P.lax z)) (fun k => P.psi z j k) k
      rw [Submodule.coe_sub, this, hψ _ _ _ hz]; /-> ⊢ (step gpre (P.lax z)) (fun k => P.psi z j k) k - P.psi z j k ∈ S2 -/ exact psi_fix P hz j k
    generalize step spre (P.lax z) (ψ z j) k - ψ z j k = a at h
    --> a : ↥SS;  h : ↑a ∈ S2  ⊢ inner ℂ (f a) (f a) = 0
    refine tendsto_nhds_unique (hf a a) ((squeeze_zero_norm' ((h 1).mono fun C h => ?_)
      (by simpa using ((tendsto_natCast_atTop_atTop.comp big_L).const_div_atTop (1 : ℝ)).pow 2 :
        Tendsto (fun C : Chain => (1 / C.L : ℝ) ^ 2) big (𝓝 0))).mono_left hU)
    --> C : Chain;  h : ∀ (x : ZMod C.L), (fun C x => n2 (↑a C x)) C x * ↑C.L ^ 1 ≤ 1
    --> ⊢ ‖(∑ x, C.tau (star (↑a C x) * ↑a C x)) / ↑C.L‖ ≤ (1 / ↑C.L) ^ 2
    rw [norm_div, Complex.norm_natCast, div_le_iff₀' C.L0]
    --> ⊢ ‖∑ x, C.tau (star (↑a C x) * ↑a C x)‖ ≤ ↑C.L * (1 / ↑C.L) ^ 2
    refine (norm_sum_le_of_le _ (n := fun _ => (1 / C.L : ℝ) ^ 2) fun x _ => (tau_le _ _).trans ?_).trans (by simp)
    --> x : ZMod C.L;  x✝ : x ∈ univ  ⊢ n2 (star (↑a C x)) * n2 (↑a C x) ≤ (1 / ↑C.L) ^ 2
    rw [n2_star, ← sq]
    --> ⊢ n2 (↑a C x) ^ 2 ≤ (1 / ↑C.L) ^ 2
    exact pow_le_pow_left₀ (n2_nonneg _) ((le_div_iff₀ C.L0).2 (by simpa using h x)) 2
  let M : Model P :=
    { K, H, pre, V, Pr
      one := f one
      psi := fun z j k => f (ψ z j k)
      inner_pre := fun p p' a b => (i1 p p' (s a) (s b)).trans (by rw [hs, hs])
      inner_V := fun i j a b => (i2 i j (s a) (s b)).trans (by rw [hs, hs])
      inner_Pr := hip
      norm_one := by
        --> ⊢ ‖f one‖ = 1
        have : inner ℂ (f one) (f one) = 1 := tendsto_nhds_unique (hf one one)
          (tendsto_const_nhds.congr fun C => by simp [one, C.tau_one, NeZero.ne])
        rw [norm_eq_sqrt_re_inner (𝕜 := ℂ), this]; /-> ⊢ √(RCLike.re 1) = 1 -/ simp
      fix := fun z hz j => funext fun k => by rw [← mf.map_step, fix z hz]
      wall := fun z hz j k hk => by
        --> z : ℂ;  hz : z ∈ P.strip;  j k : ℤ;  hk : ↑P.m ∣ k  ⊢ f (ψ z j k) = if k = j then f one else 0
        rw [← map_zero f, ← apply_ite f]; congr 1
        --> ⊢ ψ z j k = if k = j then one else 0
        ext C : 2
        --> C : Chain  ⊢ ↑(ψ z j k) C = ↑(if k = j then one else 0) C
        rw [hψ _ _ _ hz, Par.psi, P.str_wall _ hk, start]; /-> ⊢ (if k = j then 1 else 0) = ↑(if k = j then one else 0) C -/ split_ifs <;> rfl
      cons := fun z hz j => by
        --> z : ℂ;  hz : z ∈ P.strip;  j : ℤ
        --> ⊢ Pr (hdV V (tt z) (bb z) fun k => f (ψ z j k)) = hdV V (tt z) (bb z) fun k => f (ψ z j k)
        rw [← t1]
        --> ⊢ Pr (g (hdV sV (tt z) (bb z) (ψ z j))) = g (hdV sV (tt z) (bb z) (ψ z j))
        refine cons _ (mem_congr (conserved_sum P hz j) fun C _ => ?_)
        --> C : Chain;  x✝ : ZMod C.L
        --> ⊢ (ad (P.H C)) ((evV C) (hdV sV (tt z) (bb z) (ψ z j))) = (ad (P.H C)) (∑ x, P.dens z j C x)
        simp only [(tC C).1, hd_sum, eψ hz, Par.dens, gstep]; /-> ⊢ (ad (P.H C)) (∑ x, (step C.pre fun x => mv 0 (tt z) (bb z)) (fun k => P.psi z j k C) 0 x) = (ad (P.H C)) (∑ x, (step C.pre (head z)) (fun k => P.psi z j k C) 0 x) -/ rfl
      junc := fun z hz w hw j i => by
        --> z : ℂ;  hz : z ∈ P.strip;  w : ℂ;  hw : w ∈ P.strip;  j : ℤ;  i : ℕ
        --> ⊢ Pr (juncV P pre V z w i (fun k => f (ψ w j k)) fun k => f (ψ w j k)) = 0
        have e := t4 z w i (ψ w j) (step spre (P.lax w) (ψ w j))
        --> e : g (juncV P spre sV z w i (ψ w j) ((step spre (P.lax w)) (ψ w j))) = juncV P pre V z w i (fun k => f (ψ w j k)) fun k => f ((step spre (P.lax w)) (ψ w j) k)
        simp only [fix w hw] at e
        --> e : … = juncV P pre V z w i (fun k => f (ψ w j k)) fun k => f (ψ w j k)
        rw [← e]
        --> ⊢ Pr (g (juncV P spre sV z w i (ψ w j) ((step spre (P.lax w)) (ψ w j)))) = 0
        have sm (i : ℕ) : ∀ k, (step gpre (P.lax z) ^ i) (fun k C => P.defect w (P.str C w j (C.L / 4)) k) k ∈ S2 := by
          induction i with
          --> e : g (juncV P spre sV z w i (ψ w j) ((step spre (P.lax w)) (ψ w j))) = juncV P pre V z w i (fun k => f (ψ w j k)) fun k => f (ψ w j k)
          --> ⊢ ∀ (k : ℤ), (step gpre (P.lax z) ^ 0) (fun k C => P.defect w (P.str C w j (C.L / 4)) k) k ∈ S2
          | zero => exact defect_small P hw j
          --> ih : ∀ (k : ℤ), (step gpre (P.lax z) ^ i) (fun k C => P.defect w (P.str C w j (C.L / 4)) k) k ∈ S2
          --> ⊢ ∀ (k : ℤ), (step gpre (P.lax z) ^ (i + 1)) (fun k C => P.defect w (P.str C w j (C.L / 4)) k) k ∈ S2
          | succ i ih => rw [pow_succ']; /-> ⊢ ∀ (k : ℤ), (step gpre (P.lax z) * step gpre (P.lax z) ^ i) … k ∈ S2 -/ exact step_mem s2_pre _ ih
        refine kill (hdV sV (tt z) (bb z) ((step spre (P.lax z) ^ (i + 1)) (step spre (P.lax w) (ψ w j)))) _
          (Sm.mono' (S2.neg_mem (s2_sum (step_mem s2_pre (head z) (sm (i + 1)) 0)))
          ((big_ge (2 * i + 8)).mono fun C hC _ => le_of_eq (congrArg n2 ?_)))
        --> C : Chain;  hC : 2 * i + 8 ≤ C.L;  x✝ : ZMod C.L
        --> ⊢ (fun C x => (evV C) … - (ad (P.H C)) ((evV C) (hdV sV (tt z) (bb z) ((step spre (P.lax z) ^ (i + 1)) ((step spre (P.lax w)) (ψ w j)))))) C x✝ = (-fun C x => ∑ x, (step gpre (head z)) ((step gpre (P.lax z) ^ (i + 1)) fun k C => P.defect w (P.str C w j (C.L / 4)) k) 0 C x) C x✝
        have gp (i : ℕ) (Φ k) : (step gpre (P.lax z) ^ i) Φ k C = (step C.pre (P.lax z) ^ i) (fun k => Φ k C) k :=
          (mor_ev C).map_pow _ _ _ _
        simp only [(tC C).1, (tC C).2.2.2, (mC C).map_pow, (mC C).map_step, eψ hw, Pi.neg_apply, gstep, gp]
        --> ⊢ (juncV P C.pre C.V z w i (fun k => P.psi w j k C) fun k => (step C.pre (P.lax w)) (fun k => P.psi w j k C) k) - (ad (P.H C)) (hdV C.V (tt z) (bb z) fun k => (step C.pre (P.lax z) ^ (i + 1)) (fun k => (step C.pre (P.lax w)) (fun k => P.psi w j k C) k) k) = -∑ x, (step C.pre (head z)) (fun k => (step C.pre (P.lax z) ^ (i + 1)) (fun k => …) k) 0 x
        exact junc_sum P hz w (P.str_seg w j (C.L / 4)) (by omega)
      kernel := fun z hz h0 => by
        --> z : ℂ;  hz : z ∈ P.strip;  h0 : 0 < z.im
        --> ⊢ 2 * ↑P.m * inner ℂ (Pr (curV P pre V z fun k => f (ψ z (↑P.m) k))) (curV P pre V z fun k => f (ψ z (↑P.m) k)) = ↑P.m / (2 * Complex.sinh (↑P.m * (z - (starRingEnd ℂ) z))) * inner ℂ (Pr ((kV P pre V 0) (f one))) ((curV P pre V z fun k => f (ψ z 0 k)) - curV P pre V ((starRingEnd ℂ) z) fun k => f (ψ ((starRingEnd ℂ) z) 0 k))
        simp only [← t2, ← t3, ← map_sub g]
        --> ⊢ 2 * ↑P.m * inner ℂ (Pr (g (curV P spre sV z (ψ z ↑P.m)))) (g (curV P spre sV z (ψ z ↑P.m))) = … * inner ℂ (Pr (g ((kV P spre sV 0) one))) (g (curV P spre sV z (ψ z 0) - curV P spre sV ((starRingEnd ℂ) z) (ψ ((starRingEnd ℂ) z) 0)))
        rw [← sub_eq_zero, ← norm_le_zero_iff]
        --> ⊢ ‖2 * ↑P.m * inner ℂ (Pr (g (curV P spre sV z (ψ z ↑P.m)))) (g (curV P spre sV z (ψ z ↑P.m))) - ↑P.m / (2 * Complex.sinh (↑P.m * (z - (starRingEnd ℂ) z))) * inner ℂ (Pr (g ((kV P spre sV 0) one))) (g (curV P spre sV z (ψ z 0) - curV P spre sV ((starRingEnd ℂ) z) (ψ ((starRingEnd ℂ) z) 0)))‖ ≤ 0
        refine le_of_forall_gt_imp_ge_of_dense fun ε hε => le_of_tendsto
          (((((erg _).inner tendsto_const_nhds).const_mul _).sub (((erg _).inner tendsto_const_nhds).const_mul _)).norm) ?_
        --> ε : ℝ;  hε : 0 < ε
        --> ⊢ ∀ᶠ (c : ℝ) in atTop, ‖2 * ↑P.m * inner ℂ (g (avgV P ⋯ (curV P spre sV z (ψ z ↑P.m)))) (g (curV P spre sV z (ψ z ↑P.m))) - … * inner ℂ (g (avgV P ⋯ ((kV P spre sV 0) one))) …‖ ≤ ε
        filter_upwards [Real.tendsto_exp_atTop.eventually (kernel_finite P hz h0
          (by simp only [← eC hz]; exact (curV P spre sV z (ψ z P.m)).2) (ε := ε / 10) (by positivity))] with T hT
        --> T : ℝ
        --> hT : ∀ᶠ (C : Chain) in big, ‖2 * ↑P.m * C.tau (star ((avg (P.H C) (Real.exp T)) (∑ x, P.cur z (↑P.m) C x)) * ∑ x, P.cur z (↑P.m) C x) - P.cc z * C.tau (star ((avg (P.H C) (Real.exp T)) (P.J C)) * (∑ x, P.cur z 0 C x - ∑ x, P.cur ((starRingEnd ℂ) z) 0 C x))‖ ≤ ↑C.L * (10 * (ε / 10))
        refine le_of_tendsto ((((hg _ _).const_mul _).sub ((hg _ _).const_mul _)).norm) (hU (hT.mono fun C h => ?_))
        --> C : Chain
        --> h : ‖2 * ↑P.m * C.tau (star ((avg (P.H C) (Real.exp T)) (∑ x, P.cur z (↑P.m) C x)) * ∑ x, P.cur z (↑P.m) C x) - P.cc z * C.tau (star ((avg (P.H C) (Real.exp T)) (P.J C)) * (∑ x, P.cur z 0 C x - ∑ x, P.cur ((starRingEnd ℂ) z) 0 C x))‖ ≤ ↑C.L * (10 * (ε / 10))
        --> ⊢ ‖2 * ↑P.m * (C.tau (star (↑… C) * ↑(curV P spre sV z (ψ z ↑P.m)) C) / ↑C.L) - … * (C.tau (star (↑(avgV P ⋯ ((kV P spre sV 0) one)) C) * ↑… C) / ↑C.L)‖ ≤ ε
        simp only [Set.mem_setOf_eq, avgV, Submodule.coe_sub, Pi.sub_apply, eJ, eC hz, eC (strip_conj hz)]
        --> ⊢ ‖2 * ↑P.m * (C.tau (star ((avg (P.H C) (Real.exp T)) (∑ x, P.cur z (↑P.m) C x)) * ∑ x, P.cur z (↑P.m) C x) / ↑C.L) - … * (C.tau (star ((avg (P.H C) (Real.exp T)) (P.J C)) * (∑ x, P.cur z 0 C x - ∑ x, P.cur ((starRingEnd ℂ) z) 0 C x)) / ↑C.L)‖ ≤ ε
        rw [← mul_div_assoc, ← mul_div_assoc, ← sub_div, norm_div, Complex.norm_natCast, div_le_iff₀' C.L0]
        --> ⊢ ‖2 * ↑P.m * … - … * …‖ ≤ ↑C.L * ε
        exact h.trans_eq (by ring) }
  refine ⟨‖Pr (g (kV P spre sV 0 one))‖, _, norm_nonneg _, ?_, (erg _).norm, fun T => ⟨low _ _ _, (hn _).congr fun C => ?_⟩⟩
  --> ⊢ ‖Pr (g ((kV P spre sV 0) one))‖ ^ 2 = P.value
  · rw [t2]; /-> ⊢ ‖Pr ((kV P pre V 0) (f one))‖ ^ 2 = P.value -/ exact M.norm_PJ
  --> T : ℝ;  C : Chain
  --> ⊢ n2 (↑(avgV P ⋯ ((kV P spre sV 0) one)) C) / √↑C.L = n2 ((avg (P.H C) (Real.exp T)) (P.J C)) / √↑C.L
  · simp only [avgV, eJ]

end XXZ
end
/-! ## The ring of the problem is a twisted ring, up to a change of one bond -/
noncomputable section
namespace XXZ
open Filter Topology ComplexConjugate Finset
open scoped Matrix.Norms.L2Operator
open Complex (I)
variable (P : Par) {L : ℕ} [NeZero L]

def prodOp (f : ZMod L → M2) : Operator (ZMod L) := .of fun s t => ∏ x, f x (s x) (t x)
lemma prodOp_mul (f g : ZMod L → M2) : prodOp f * prodOp g = prodOp (f * g) := by
  ext s t
  --> s t : ZMod L → Fin 2  ⊢ (prodOp f * prodOp g) s t = prodOp (f * g) s t
  simp only [prodOp, Matrix.mul_apply, Matrix.of_apply, Pi.mul_apply, Fintype.prod_sum, prod_mul_distrib]
def site0 (x : ZMod L) (p : M2) : Operator (ZMod L) :=
  .of fun s t => if ∀ y, y ≠ x → s y = t y then p (s x) (t x) else 0
lemma site0_eq (x : ZMod L) (p) : site0 x p = prodOp (Pi.mulSingle x p) := by
  ext s t
  --> s t : ZMod L → Fin 2  ⊢ site0 x p s t = prodOp (Pi.mulSingle x p) s t
  simp only [site0, prodOp, Matrix.of_apply]
  --> ⊢ (if ∀ (y : ZMod L), y ≠ x → s y = t y then p (s x) (t x) else 0) = ∏ x_1, Pi.mulSingle x p x_1 (s x_1) (t x_1)
  split_ifs with h
  --> h : ∀ (y : ZMod L), y ≠ x → s y = t y  ⊢ p (s x) (t x) = ∏ x_1, Pi.mulSingle x p x_1 (s x_1) (t x_1)
  · rw [prod_eq_single x (fun y _ e => by simp [e, h y e]) (by simp)]; /-> ⊢ p (s x) (t x) = Pi.mulSingle x p x (s x) (t x) -/ simp
  --> h : ¬∀ (y : ZMod L), y ≠ x → s y = t y  ⊢ 0 = ∏ x_1, Pi.mulSingle x p x_1 (s x_1) (t x_1)
  · push Not at h
    --> h : ∃ y, y ≠ x ∧ s y ≠ t y
    obtain ⟨y, h, h'⟩ := h
    --> y : ZMod L;  h : y ≠ x;  h' : s y ≠ t y
    exact (prod_eq_zero (mem_univ y) (by simp [h, h'])).symm
lemma prodOp_one : prodOp (1 : ZMod L → M2) = 1 := by
  ext s t; /-> s t : ZMod L → Fin 2  ⊢ prodOp 1 s t = 1 s t -/ simp [prodOp, Matrix.one_apply, prod_ite_zero, funext_iff]
def site1 (x : ZMod L) : M2 →⋆ₐ[ℂ] Operator (ZMod L) where
  toAlgHom := AlgHom.ofLinearMap
    { toFun := site0 x
      map_add' _ _ := by ext; /-> i✝ j✝ : ZMod L → Fin 2  ⊢ site0 x (x✝¹ + x✝) i✝ j✝ = (site0 x x✝¹ + site0 x x✝) i✝ j✝ -/ simp [site0, ite_add_ite]
      map_smul' _ _ := by ext; simp [site0] }
    (by simp [site0_eq, prodOp_one]) (by simp [site0_eq, prodOp_mul, Pi.mulSingle_mul])
  map_star' p := by
    --> ⊢ (↑↑(AlgHom.ofLinearMap { toFun := site0 x, map_add' := ⋯, map_smul' := ⋯ } ⋯ ⋯).toRingHom).toFun (star p) = star ((↑↑(AlgHom.ofLinearMap { toFun := site0 x, map_add' := ⋯, map_smul' := ⋯ } ⋯ ⋯).toRingHom).toFun p)
    change site0 x _ = star (site0 x p)
    --> ⊢ site0 x (star p) = star (site0 x p)
    ext s t; /-> s t : ZMod L → Fin 2  ⊢ site0 x (star p) s t = star (site0 x p) s t -/ simp [site0, apply_ite conj, eq_comm (a := s _)]
lemma site1_eq (x : ZMod L) (p) : site1 x p = site0 x p := rfl
def rot (u : ℂ) (h : ‖u‖ = 1) : M2 →⋆ₐ[ℂ] M2 where
  toFun p := !![p 0 0, u * p 0 1; u⁻¹ * p 1 0, p 1 1]
  map_one' := by mat2
  map_zero' := by mat2
  map_add' _ _ := by mat2
  map_mul' _ _ := by
    --> ⊢ !![(x✝¹ * x✝) 0 0, u * (x✝¹ * x✝) 0 1; u⁻¹ * (x✝¹ * x✝) 1 0, (x✝¹ * x✝) 1 1] = !![x✝¹ 0 0, u * x✝¹ 0 1; u⁻¹ * x✝¹ 1 0, x✝¹ 1 1] * !![x✝ 0 0, u * x✝ 0 1; u⁻¹ * x✝ 1 0, x✝ 1 1]
    have : u ≠ 0 := fun e => by simp [e] at h
    ext i j; /-> i j : Fin 2  ⊢ … i j = (… * …) i j -/ fin_cases i <;> fin_cases j <;> simp [Matrix.mul_apply] <;> field_simp
  commutes' _ := by simp only [Algebra.algebraMap_eq_smul_one]; /-> ⊢ !![(x✝ • 1) 0 0, u * (x✝ • 1) 0 1; u⁻¹ * (x✝ • 1) 1 0, (x✝ • 1) 1 1] = x✝ • 1 -/ mat2
  map_star' _ := by simp only [Complex.inv_eq_conj h]; /-> ⊢ !![star x✝ 0 0, u * star x✝ 0 1; (starRingEnd ℂ) u * star x✝ 1 0, star x✝ 1 1] = star !![x✝ 0 0, u * x✝ 0 1; (starRingEnd ℂ) u * x✝ 1 0, x✝ 1 1] -/ mat2
lemma rot_eq (u h p) : rot u h p = !![p 0 0, u * p 0 1; u⁻¹ * p 1 0, p 1 1] := rfl

@[reducible] def Par.ring (L : ℕ) [NeZero L] (h : 3 ≤ L) : Chain where
  L := L
  three := h
  A := Operator (ZMod L)
  tau := ((2 : ℂ) ^ L)⁻¹ • LinearMap.toContinuousLinearMap (Matrix.traceLinearMap _ ℂ ℂ)
  tau_one := by simp
  tau_comm a b := by simp [Matrix.trace_mul_comm a]
  tau_star a := by simp [Matrix.star_eq_conjTranspose, map_ofNat]
  tau_pos a := by
    --> ⊢ 0 ≤ (((2 ^ L)⁻¹ • LinearMap.toContinuousLinearMap (Matrix.traceLinearMap (ZMod L → Fin 2) ℂ ℂ)) (star a * a)).re
    open scoped ComplexOrder in
    exact (Complex.nonneg_iff.1 (mul_nonneg (a := ((2 : ℂ) ^ L)⁻¹) (by positivity)
      (Matrix.posSemidef_conjTranspose_mul_self a).trace_nonneg)).1
  site x := (site1 x).comp (rot (P.q ^ x.val) (by simp [P.norm_q]))
  comm x y p p' e := by
    --> ⊢ Commute (((site1 x).comp (rot (P.q ^ x.val) ⋯)) p) (((site1 y).comp (rot (P.q ^ y.val) ⋯)) p')
    simp only [commute_iff_eq, StarAlgHom.comp_apply, site1_eq, site0_eq, prodOp_mul]
    --> ⊢ prodOp (Pi.mulSingle x ((rot (P.q ^ x.val) ⋯) p) * Pi.mulSingle y ((rot (P.q ^ y.val) ⋯) p')) = prodOp (Pi.mulSingle y ((rot (P.q ^ y.val) ⋯) p') * Pi.mulSingle x ((rot (P.q ^ x.val) ⋯) p))
    rw [(Pi.mulSingle_commute (f := fun _ => M2) e _ _).eq]
  center a h := by
    --> ⊢ ∃ c, a = c • 1
    have h1 (x p) : Commute (site0 x p) a := by
      have e : rot (P.q ^ x.val) (by simp [P.norm_q]) !![p 0 0, (P.q ^ x.val)⁻¹ * p 0 1; P.q ^ x.val * p 1 0, p 1 1] = p := by
        simp [rot_eq, P.q0, ← Matrix.eta_fin_two]
      rw [← e]; /-> ⊢ Commute (site0 x ((rot (P.q ^ x.val) ⋯) !![p 0 0, (P.q ^ x.val)⁻¹ * p 0 1; P.q ^ x.val * p 1 0, p 1 1])) a -/ exact h x _
    have h2 (f : ZMod L → M2) : Commute (prodOp f) a := by
      rw [← noncommProd_mulSingle f]
      --> ⊢ Commute (prodOp (univ.noncommProd (fun i => Pi.mulSingle i (f i)) ⋯)) a
      exact noncommProd_induction _ _ _ (fun f => Commute (prodOp f) a)
        (fun f g u v => prodOp_mul f g ▸ u.mul_left v) (by simp [prodOp_one]) fun x _ => site0_eq x _ ▸ h1 x _
    obtain ⟨c, hc⟩ := Matrix.mem_range_scalar_of_commute_single (M := a) fun s t _ => by
      --> s t : ZMod L → Fin 2;  x✝ : s ≠ t  ⊢ (fun i j => Commute (Matrix.single i j 1) a) s t
      convert h2 fun x => Matrix.single (s x) (t x) 1
      --> ⊢ Matrix.single s t 1 = prodOp fun x => Matrix.single (s x) (t x) 1
      ext u v; /-> u v : ZMod L → Fin 2  ⊢ Matrix.single s t 1 u v = prodOp (fun x => Matrix.single (s x) (t x) 1) u v -/ simp [prodOp, Matrix.single_apply, prod_ite_zero, funext_iff, forall_and]
    --> c : ℂ;  hc : (Matrix.scalar (ZMod L → Fin 2)) c = a
    exact ⟨c, by rw [← hc, Matrix.smul_one_eq_diagonal]; /-> ⊢ (Matrix.scalar (ZMod L → Fin 2)) c = Matrix.diagonal fun x => c -/ rfl⟩

/-- The change of a bond and of its current when its phase changes from `q` to `u`. -/
def dH (u : ℂ) : Fin 3 → M2 := ![0, ((u - P.q) / 2) • sm, ((conj u - P.q⁻¹) / 2) • sp]
def dJ (u : ℂ) : Fin 3 → M2 := ![0, (u - P.q) • sm, (P.q⁻¹ - conj u) • sp]
lemma star_dH (C : Chain) (u x) : star (P.H C + two hl (dH P u) x) = P.H C + two hl (dH P u) x := by
  rw [star_add, P.star_H, star_two]
  --> ⊢ P.H C + two (star hl) (star (dH P u)) x = P.H C + two hl (dH P u) x
  simp [two, Fin.sum_univ_three, hl, dH, P.conj_q]; /-> ⊢ (((starRingEnd ℂ) u - P.q⁻¹) / 2) • ((C.site x) sm * (C.site (x + 1)) sp) + ((u - P.q) / 2) • ((C.site x) sp * (C.site (x + 1)) sm) = ((u - P.q) / 2) • ((C.site x) sp * (C.site (x + 1)) sm) + (((starRingEnd ℂ) u - P.q⁻¹) / 2) • ((C.site x) sm * (C.site (x + 1)) sp) -/ module

lemma one_bond {T : ℝ} (hT : 0 < T) : ∃ K, ∀ (C : Chain) u x, ‖u‖ = 1 →
    |n2 (avg (P.H C + two hl (dH P u) x) T (P.J C + two hl (dJ P u) x)) - n2 (avg (P.H C) T (P.J C))| ≤ K := by
  obtain ⟨a, ha⟩ := (isCompact_sphere (0 : ℂ) 1).exists_bound_of_continuousOn
    (f := fun u => sz2 hl (dH P u)) (by simp only [sz2, Fin.sum_univ_three, dH, Matrix.cons_val]; /-> ⊢ ContinuousOn (fun u => ‖hl 0‖ * ‖0‖ + ‖hl 1‖ * ‖((u - P.q) / 2) • sm‖ + ‖hl 2‖ * ‖(((starRingEnd ℂ) u - P.q⁻¹) / 2) • sp‖) (Metric.sphere 0 1) -/ fun_prop)
  --> a : ℝ;  ha : ∀ x ∈ Metric.sphere 0 1, ‖sz2 hl (dH P x)‖ ≤ a
  obtain ⟨b, hb⟩ := (isCompact_sphere (0 : ℂ) 1).exists_bound_of_continuousOn
    (f := fun u => sz2 hl (dJ P u)) (by simp only [sz2, Fin.sum_univ_three, dJ, Matrix.cons_val]; /-> ⊢ ContinuousOn (fun u => ‖hl 0‖ * ‖0‖ + ‖hl 1‖ * ‖(u - P.q) • sm‖ + ‖hl 2‖ * ‖(P.q⁻¹ - (starRingEnd ℂ) u) • sp‖) (Metric.sphere 0 1) -/ fun_prop)
  --> b : ℝ;  hb : ∀ x ∈ Metric.sphere 0 1, ‖sz2 hl (dJ P x)‖ ≤ b
  obtain ⟨B, s, B0, s0, lr⟩ := lieb_robinson P fun a => ad (P.hr a) sz
  --> B s : ℝ;  B0 : 0 ≤ B;  s0 : 0 ≤ s
  --> lr : ∀ (C : Chain) (y : ZMod C.L) (d : ℕ) (p : ZMod C.L), d ≤ ds (p - y) → ∀ (t : ℝ), 0 ≤ t → Near p ((ev (P.H C) t) (two hl (fun a => (ad (P.hr a)) sz) y)) (B * Real.exp (s * t - ↑d))
  obtain ⟨c, c0, hc⟩ : ∃ c : ℝ, 0 ≤ c ∧ ∀ (C : Chain) p, ∀ t ∈ Set.Icc 0 T, Near p (ev (P.H C) t (P.J C)) c := by
    refine ⟨B * Real.exp (s * T) * (2 * ∑' n : ℕ, Real.exp (-n)), by positivity, fun C p t ht => ?_⟩
    --> C : Chain;  p : ZMod C.L;  t : ℝ;  ht : t ∈ Set.Icc 0 T
    --> ⊢ Near p ((ev (P.H C) t) (P.J C)) (B * Real.exp (s * T) * (2 * ∑' (n : ℕ), Real.exp (-↑n)))
    choose b b1 b2 using fun y => lr C y _ p le_rfl t ht.1
    --> hb : ∀ x ∈ Metric.sphere 0 1, ‖sz2 hl (dJ P x)‖ ≤ b✝;  b : ZMod C.L → C.A
    --> b1 : ∀ (y : ZMod C.L), Off p (b y)
    --> b2 : ∀ (y : ZMod C.L), ‖(ev (P.H C) t) (two hl (fun a => (ad (P.hr a)) sz) y) - b y‖ ≤ B * Real.exp (s * t - ↑(ds (p - y)))
    refine ⟨∑ y, b y, fun a => Commute.sum_right _ _ _ fun y _ => b1 y a, ?_⟩
    --> ⊢ ‖(ev (P.H C) t) (P.J C) - ∑ y, b y‖ ≤ B * Real.exp (s * T) * (2 * ∑' (n : ℕ), Real.exp (-↑n))
    grw [← sum_ds (fun n => by positivity) Real.summable_exp_neg_nat p]
    --> ⊢ ‖(ev (P.H C) t) (P.J C) - ∑ y, b y‖ ≤ B * Real.exp (s * T) * ∑ x, Real.exp (-↑(ds (x - p)))
    rw [Par.J, map_sum, ← sum_sub_distrib, mul_sum]
    --> ⊢ ‖∑ x, ((ev (P.H C) t) (P.jj x) - b x)‖ ≤ ∑ i, B * Real.exp (s * T) * Real.exp (-↑(ds (i - p)))
    refine norm_sum_le_of_le _ fun y _ => (b2 y).trans ?_
    --> y : ZMod C.L;  x✝ : y ∈ univ
    --> ⊢ B * Real.exp (s * t - ↑(ds (p - y))) ≤ B * Real.exp (s * T) * Real.exp (-↑(ds (y - p)))
    grw [ht.2, ds_rev, sub_eq_add_neg, Real.exp_add, mul_assoc]
  refine ⟨4 * c * a * T + b, fun C u x hu => ?_⟩
  --> C : Chain;  u : ℂ;  x : ZMod C.L;  hu : ‖u‖ = 1  ⊢ … ≤ 4 * c * a * T + b
  have ha := (Real.le_norm_self _).trans (ha u (by simpa))
  --> ha : sz2 hl (dH P u) ≤ a
  have hb := (Real.le_norm_self _).trans (hb u (by simpa))
  --> hb : sz2 hl (dJ P u) ≤ b
  have a0 := (sz2_nonneg _ _).trans ha
  --> a0 : 0 ≤ a
  have tri (a b : C.A) : |n2 a - n2 b| ≤ n2 (b - a) := by
    have h1 := n2_add (b - a) a
    --> h1 : n2 (b - a + a) ≤ n2 (b - a) + n2 a
    have h2 := n2_sub b (b - a)
    --> h2 : n2 (b - (b - a)) ≤ n2 b + n2 (b - a)
    simp only [sub_add_cancel, sub_sub_cancel] at h1 h2
    --> h1 : n2 b ≤ n2 (b - a) + n2 a;  h2 : n2 a ≤ n2 b + n2 (b - a)
    exact abs_le.2 ⟨by linarith, by linarith⟩
  refine (tri _ _).trans ?_
  --> ⊢ n2 ((avg (P.H C) T) (P.J C) - (avg (P.H C + two hl (dH P u) x) T) (P.J C + two hl (dJ P u) x)) ≤ 4 * c * a * T + b
  rw [avg_eq, avg_eq, ← smul_sub, ← intervalIntegral.integral_sub ((cont_ev _ _).intervalIntegrable _ _)
    ((cont_ev _ _).intervalIntegrable _ _)]
  --> ⊢ n2 ((↑T)⁻¹ • ∫ (x_1 : ℝ) in 0..T, (ev (P.H C) x_1) (P.J C) - (ev (P.H C + two hl (dH P u) x) x_1) (P.J C + two hl (dJ P u) x)) ≤ 4 * c * a * T + b
  refine n2_mean (by fun_prop) hT fun t ht => (n2_le _).trans ?_
  --> t : ℝ;  ht : t ∈ Set.Icc 0 T
  --> ⊢ ‖(ev (P.H C) t) (P.J C) - (ev (P.H C + two hl (dH P u) x) t) (P.J C + two hl (dJ P u) x)‖ ≤ 4 * c * a * T + b
  rw [map_add, ← sub_sub]
  --> ⊢ ‖(ev (P.H C) t) (P.J C) - (ev (P.H C + two hl (dH P u) x) t) (P.J C) - (ev (P.H C + two hl (dH P u) x) t) (two hl (dJ P u) x)‖ ≤ 4 * c * a * T + b
  refine norm_sub_le_of_le ((duhamel (P.star_H C) (star_dH P C u x) _ ht.1 (B := fun t => 4 * c * a * t) (by simp)
    (fun t => (hasDerivAt_id' t).const_mul _) fun r hr => ?_).trans (by grw [ht.2]))
    ((norm_ev (star_dH P C u x) _ _).trans ((norm_two _ _ _).trans hb))
  --> r : ℝ;  hr : r ∈ Set.Ico 0 t
  --> ⊢ ‖(ad (P.H C - (P.H C + two hl (dH P u) x))) ((ev (P.H C) r) (P.J C))‖ ≤ 4 * c * a * 1
  have hr : r ∈ Set.Icc 0 T := ⟨hr.1, hr.2.le.trans ht.2⟩
  simp only [sub_add_cancel_left, map_neg, LinearMap.neg_apply, norm_neg, mul_one]
  --> ⊢ ‖(ad (two hl (dH P u) x)) ((ev (P.H C) r) (P.J C))‖ ≤ 4 * c * a
  grw [near_two (hc C _ r hr) (hc C _ r hr), ha]

lemma double_int {C : Chain} {H J : C.A} (h : star H = H) (hJ : star J = J) {T : ℝ} (hT : 0 < T) :
    ∫ s in 0..T, ∫ t in 0..T, (C.tau (ev H (t - s) J * J)).re = T ^ 2 * n2 (avg H T J) ^ 2 := by
  have e (s t) : C.tau (ev H (t - s) J * J) = C.tau (ev H t J * ev H s J) := by
    rw [← tau_ev H _ s, ev_mul, ev_ev, add_sub_cancel]
  have r (a : C.A) : ∫ t in 0..T, (C.tau (ev H t J * a)).re = (C.tau (a * ∫ t in 0..T, ev H t J)).re := by
    rw [C.tau_comm, tau_int (cont_ev _ _)]
    --> ⊢ ∫ (t : ℝ) in 0..T, (C.tau ((ev H t) J * a)).re = (∫ (t : ℝ) in 0..T, C.tau ((ev H t) J * a)).re
    exact Complex.reCLM.intervalIntegral_comp_comm (Continuous.intervalIntegrable (by fun_prop) _ _)
  simp only [e, r]
  --> ⊢ (C.tau ((∫ (t : ℝ) in 0..T, (ev H t) J) * ∫ (t : ℝ) in 0..T, (ev H t) J)).re = T ^ 2 * n2 ((avg H T) J) ^ 2
  rw [avg_eq, n2_smul, mul_pow, n2_sq, star_int (cont_ev _ _)]
  --> ⊢ … = T ^ 2 * (‖(↑T)⁻¹‖ ^ 2 * (C.tau ((∫ (t : ℝ) in 0..T, star ((ev H t) J)) * ∫ (t : ℝ) in 0..T, (ev H t) J)).re)
  simp [ev_star h, hJ, hT.ne']

lemma untwist (C : Chain) (s : ZMod C.L → M2 →⋆ₐ[ℂ] C.A) (S : Fin 3 → ZMod C.L → C.A)
    (sx : ∀ x, S 0 x = s x ((1 / 2 : ℂ) • (sp + sm))) (sy : ∀ x, S 1 x = s x ((I / 2 : ℂ) • (sm - sp)))
    (s3 : ∀ x, S 2 x = s x ((1 / 2 : ℂ) • sz)) (r1 : ∀ x, C.site x sp = s x (P.q ^ x.val • sp))
    (r2 : ∀ x, C.site x sm = s x ((P.q ^ x.val)⁻¹ • sm)) (r3 : ∀ x, C.site x sz = s x sz) :
    ∃ u : ℂ, ‖u‖ = 1 ∧ ∑ x, (S 0 x * S 0 (x + 1) + S 1 x * S 1 (x + 1) +
      ((P.q + P.q⁻¹) / 2) • (S 2 x * S 2 (x + 1))) = P.H C + two hl (dH P u) (-1) ∧
      ∑ x, (S 0 x * S 1 (x + 1) - S 1 x * S 0 (x + 1)) = (I / 2) • (P.J C + two hl (dJ P u) (-1)) := by
  have q0 := P.q0
  --> q0 : P.q ≠ 0
  have val (x : ZMod C.L) (e : x ≠ -1) : (x + 1).val = x.val + 1 := by
    rw [← ZMod.val_cast_of_lt (n := C.L) (a := x.val + 1) ((Nat.succ_le_of_lt x.val_lt).lt_of_ne fun h => e
      (eq_neg_of_add_eq_zero_left (by simpa using congrArg (Nat.cast (R := ZMod C.L)) h)))]
    --> ⊢ (x + 1).val = (↑(x.val + 1)).val
    simp
  have add (f g : C.Fam) : ∑ x, f x + g (-1) = ∑ x, (f x + if x = -1 then g x else 0) := by
    simp [sum_add_distrib]
  refine ⟨(P.q ^ (-1 : ZMod C.L).val)⁻¹, by simp [P.norm_q], ?_⟩
  --> ⊢ … = P.H C + two hl (dH P (P.q ^ (-1).val)⁻¹) (-1) ∧ … = (I / 2) • (P.J C + two hl (dJ P (P.q ^ (-1).val)⁻¹) (-1))
  rw [Par.H, Par.J, add _ (two _ _), add _ (two _ _), smul_sum]
  --> ⊢ … = ∑ x, (P.bond x + if x = -1 then two hl (dH P (P.q ^ (-1).val)⁻¹) x else 0) ∧ … = ∑ x, (I / 2) • (P.jj x + if x = -1 then two hl (dJ P (P.q ^ (-1).val)⁻¹) x else 0)
  constructor <;>
  · refine sum_congr rfl fun x _ => ?_
    simp only [Par.bond, P.jj_eq, two, Fin.sum_univ_three, hl, Par.hr, dH, dJ, Matrix.cons_val, map_smul, map_zero,
      r1, r2, r3, sx, sy, s3, map_add, map_sub, map_inv₀, map_pow, P.conj_q, inv_pow, inv_inv,
      smul_mul_assoc, mul_smul_comm, smul_smul, mul_add, add_mul, mul_sub, sub_mul, mul_zero]
    split_ifs with e
    · subst e; simp only [neg_add_cancel, ZMod.val_zero]
      match_scalars <;> field_simp <;> (try simp only [Complex.I_sq]) <;> ring
    · rw [val x e, pow_succ]; match_scalars <;> field_simp <;> (try simp only [Complex.I_sq]) <;> ring

def meanSq (L : ℕ) [NeZero L] (T : ℝ) : ℝ := (∫ s in (0 : ℝ)..T, ∫ t in (0 : ℝ)..T, autocorrelation L (t - s)) / T ^ 2

lemma meanSq_eq (hP : (Real.cos (Real.pi * numerator / denominator) : ℂ) = (P.q + P.q⁻¹) / 2) (h : 3 ≤ L)
    {T : ℝ} (hT : 0 < T) : ∃ u : ℂ, ‖u‖ = 1 ∧ meanSq L T = (n2 (avg (P.H (P.ring L h) + two hl (dH P u) (-1)) T
      (P.J (P.ring L h) + two hl (dJ P u) (-1))) / √L) ^ 2 / 4 := by
  have q0 := P.q0
  --> q0 : P.q ≠ 0
  have sx (x : ZMod L) : spin 0 x = site1 x ((1 / 2 : ℂ) • (sp + sm)) := congrArg (site0 x) (by simp only [spinMatrix]; /-> x : ZMod L  ⊢ ![!![0, 1 / 2; 1 / 2, 0], !![0, -I / 2; I / 2, 0], !![1 / 2, 0; 0, -1 / 2]] 0 = (1 / 2) • (sp + sm) -/ mat2)
  have sy (x : ZMod L) : spin 1 x = site1 x ((I / 2 : ℂ) • (sm - sp)) := congrArg (site0 x) (by simp only [spinMatrix]; /-> x : ZMod L  ⊢ ![!![0, 1 / 2; 1 / 2, 0], !![0, -I / 2; I / 2, 0], !![1 / 2, 0; 0, -1 / 2]] 1 = (I / 2) • (sm - sp) -/ mat2)
  have s3 (x : ZMod L) : spin 2 x = site1 x ((1 / 2 : ℂ) • sz) := congrArg (site0 x) (by simp only [spinMatrix]; /-> x : ZMod L  ⊢ ![!![0, 1 / 2; 1 / 2, 0], !![0, -I / 2; I / 2, 0], !![1 / 2, 0; 0, -1 / 2]] 2 = (1 / 2) • sz -/ mat2)
  have r1 (x : ZMod L) : (P.ring L h).site x sp = site1 x (P.q ^ x.val • sp) := congrArg (site1 x) ((rot_eq _ (by simp [P.norm_q]) _).trans (by mat2))
  have r2 (x : ZMod L) : (P.ring L h).site x sm = site1 x ((P.q ^ x.val)⁻¹ • sm) := congrArg (site1 x) ((rot_eq _ (by simp [P.norm_q]) _).trans (by mat2))
  have r3 (x : ZMod L) : (P.ring L h).site x sz = site1 x sz := congrArg (site1 x) ((rot_eq _ (by simp [P.norm_q]) _).trans (by mat2))
  obtain ⟨u, hu, eH, eJ⟩ : ∃ u : ℂ, ‖u‖ = 1 ∧
      hamiltonian L = P.H (P.ring L h) + two (C := P.ring L h) hl (dH P u) (-1) ∧
      current L = (I / 2) • (P.J (P.ring L h) + two (C := P.ring L h) hl (dJ P u) (-1)) := by
    obtain ⟨u, a, b, c⟩ := untwist P (P.ring L h) site1 spin sx sy s3 r1 r2 r3
    --> u : ℂ;  a : ‖u‖ = 1
    --> b : ∑ x, (spin 0 x * spin 0 (x + 1) + spin 1 x * spin 1 (x + 1) + ((P.q + P.q⁻¹) / 2) • (spin 2 x * spin 2 (x + 1))) = P.H (P.ring L h) + two hl (dH P u) (-1)
    --> c : ∑ x, (spin 0 x * spin 1 (x + 1) - spin 1 x * spin 0 (x + 1)) = (I / 2) • (P.J (P.ring L h) + two hl (dJ P u) (-1))
    refine ⟨u, a, Eq.trans (sum_congr rfl fun x _ => ?_) b, c⟩
    --> x : ZMod L;  x✝ : x ∈ univ
    --> ⊢ spin 0 x * spin 0 (x + 1) + spin 1 x * spin 1 (x + 1) + Real.cos (Real.pi * ↑numerator / ↑denominator) • (spin 2 x * spin 2 (x + 1)) = spin 0 x * spin 0 (x + 1) + spin 1 x * spin 1 (x + 1) + ((P.q + P.q⁻¹) / 2) • (spin 2 x * spin 2 (x + 1))
    rw [← Complex.coe_smul, hP]
  have sJ : star ((I / 2) • (P.J (P.ring L h) + two hl (dJ P u) (-1))) = (I / 2) • (P.J (P.ring L h) + two hl (dJ P u) (-1)) := by
    have gen (C : Chain) (x) : star ((I / 2) • (P.J C + two hl (dJ P u) x)) = (I / 2) • (P.J C + two hl (dJ P u) x) := by
      rw [star_smul, star_add, P.star_J, star_two]
      --> ⊢ star (I / 2) • (-P.J C + two (star hl) (star (dJ P u)) x) = (I / 2) • (P.J C + two hl (dJ P u) x)
      simp [two, Fin.sum_univ_three, hl, dJ, P.conj_q]; /-> ⊢ -((-I / 2) • P.J C) + ((-I / 2) • ((starRingEnd ℂ) u - P.q⁻¹) • ((C.site x) sm * (C.site (x + 1)) sp) + (-I / 2) • (P.q - u) • ((C.site x) sp * (C.site (x + 1)) sm)) = (I / 2) • P.J C + ((I / 2) • (u - P.q) • ((C.site x) sp * (C.site (x + 1)) sm) + (I / 2) • (P.q⁻¹ - (starRingEnd ℂ) u) • ((C.site x) sm * (C.site (x + 1)) sp)) -/ module
    exact gen _ _
  refine ⟨u, hu, ?_⟩
  --> ⊢ meanSq L T = (n2 ((avg (P.H (P.ring L h) + two hl (dH P u) (-1)) T) (P.J (P.ring L h) + two hl (dJ P u) (-1))) / √↑L) ^ 2 / 4
  have key := double_int (star_dH P (P.ring L h) u (-1)) sJ hT
  --> key : ∫ (s : ℝ) (t : ℝ) in 0..T, ((P.ring L h).tau ((ev (P.H (P.ring L h) + two hl (dH P u) (-1)) (t - s)) ((I / 2) • (P.J (P.ring L h) + two hl (dJ P u) (-1))) * (I / 2) • (P.J (P.ring L h) + two hl (dJ P u) (-1)))).re = T ^ 2 * n2 ((avg (P.H (P.ring L h) + two hl (dH P u) (-1)) T) ((I / 2) • (P.J (P.ring L h) + two hl (dJ P u) (-1)))) ^ 2
  rw [map_smul, n2_smul] at key
  --> key : … = T ^ 2 * (‖I / 2‖ * n2 (… …)) ^ 2
  have eU (t : ℝ) : evolution L t = uni (C := P.ring L h) (hamiltonian L) (-t) := by
    rw [evolution, uni]; congr 1
    --> ⊢ (-I * ↑t) • hamiltonian L = -t • I • hamiltonian L
    ext i j; simp; /-> i j : ZMod L → Fin 2  ⊢ I * ↑t * hamiltonian L i j = ↑t * (I * hamiltonian L i j) -/ ring
  have eA (t) : autocorrelation L t = ((P.ring L h).tau (ev (C := P.ring L h) (hamiltonian L) t (current L) * current L)).re / L := by
    rw [autocorrelation, eU, eU, neg_neg, ev_eq, mul_comm (L : ℝ), ← div_div]; congr 1
    --> ⊢ (uni (hamiltonian L) t * current L * uni (hamiltonian L) (-t) * current L).trace.re / 2 ^ L = ((P.ring L h).tau (uni (hamiltonian L) t * current L * uni (hamiltonian L) (-t) * current L)).re
    rw [div_eq_inv_mul, ← Complex.re_ofReal_mul]; push_cast; /-> ⊢ ((2 ^ L)⁻¹ * …).re = (((2 ^ L)⁻¹ • ⇑(LinearMap.toContinuousLinearMap (Matrix.traceLinearMap (ZMod L → Fin 2) ℂ ℂ))) …).re -/ rfl
  simp only [meanSq, eA, intervalIntegral.integral_div]
  --> ⊢ (∫ (x : ℝ) (x_1 : ℝ) in 0..T, (((2 ^ L)⁻¹ • LinearMap.toContinuousLinearMap (Matrix.traceLinearMap (ZMod L → Fin 2) ℂ ℂ)) ((ev (hamiltonian L) (x_1 - x)) (current L) * current L)).re) / ↑L / T ^ 2 = …
  rw [eH, eJ, key, div_pow, Real.sq_sqrt (by positivity)]
  --> ⊢ T ^ 2 * (‖I / 2‖ * …) ^ 2 / ↑L / T ^ 2 = n2 ((avg (P.H (P.ring L h) + two hl (dH P u) (-1)) T) (P.J (P.ring L h) + two hl (dJ P u) (-1))) ^ 2 / ↑L / 4
  generalize n2 (C := P.ring L h) _ = n
  --> n : ℝ  ⊢ T ^ 2 * (‖I / 2‖ * n) ^ 2 / ↑L / T ^ 2 = n ^ 2 / ↑L / 4
  simp; field_simp; /-> ⊢ n ^ 2 * 4 = 2 ^ 2 * n ^ 2 -/ ring

end XXZ
end
/-! ## The Drude weight is exactly the value that generalized hydrodynamics predicts -/
noncomputable section
namespace XXZ
open Filter Topology

theorem meanSq_limit (P : Par) (hP : (Real.cos (Real.pi * numerator / denominator) : ℂ) = (P.q + P.q⁻¹) / 2)
    (U : Ultrafilter ℕ) (hU : ↑U ≤ (atTop : Filter ℕ)) : ∃ d : ℝ → ℝ, Tendsto d atTop (𝓝 (P.value / 4)) ∧
    ∀ T, P.value / 4 ≤ d T ∧ Tendsto (fun n : ℕ => meanSq (n + 3) (Real.exp T)) U (𝓝 (d T)) := by
  let R (n : ℕ) := P.ring (n + 3) (by omega)
  have hL := (tendsto_add_atTop_nat 3).mono_left hU
  --> hL : Tendsto (fun a => a + 3) (↑U) atTop
  obtain ⟨p, d, p0, hp, h1, h2⟩ := limit_value P (U := U.map R) (tendsto_comap_iff.2 hL)
  --> p : ℝ;  d : ℝ → ℝ;  p0 : 0 ≤ p;  hp : p ^ 2 = P.value;  h1 : Tendsto d atTop (𝓝 p)
  --> h2 : ∀ (T : ℝ), p ≤ d T ∧ Tendsto (fun C => n2 ((avg (P.H C) (Real.exp T)) (P.J C)) / √↑C.L) (↑(Ultrafilter.map R U)) (𝓝 (d T))
  rw [← hp]
  --> ⊢ ∃ d, Tendsto d atTop (𝓝 (p ^ 2 / 4)) ∧ ∀ (T : ℝ), p ^ 2 / 4 ≤ d T ∧ …
  refine ⟨fun T => d T ^ 2 / 4, (h1.pow 2).div_const 4, fun T => ⟨by grw [(h2 T).1], ?_⟩⟩
  --> T : ℝ  ⊢ Tendsto (fun n => meanSq (n + 3) (Real.exp T)) (↑U) (𝓝 ((fun T => d T ^ 2 / 4) T))
  obtain ⟨K, hK⟩ := one_bond P (Real.exp_pos T)
  --> K : ℝ
  --> hK : ∀ (C : Chain) (u : ℂ) (x : ZMod C.L), ‖u‖ = 1 → |n2 ((avg (P.H C + two hl (dH P u) x) (Real.exp T)) (P.J C + two hl (dJ P u) x)) - n2 ((avg (P.H C) (Real.exp T)) (P.J C))| ≤ K
  choose u u1 u2 using fun n : ℕ => meanSq_eq P (L := n + 3) hP (by omega) (Real.exp_pos T)
  --> u : ℕ → ℂ;  u1 : ∀ (n : ℕ), ‖u n‖ = 1
  --> u2 : ∀ (n : ℕ), meanSq (n + 3) (Real.exp T) = (n2 ((avg (P.H (P.ring (n + 3) ⋯) + two hl (dH P (u n)) (-1)) (Real.exp T)) (P.J (P.ring (n + 3) ⋯) + two hl (dJ P (u n)) (-1))) / √↑(n + 3)) ^ 2 / 4
  simp only [u2]
  --> ⊢ Tendsto (fun n => (n2 ((avg (P.H (P.ring (n + 3) ⋯) + two hl (dH P (u n)) (-1)) (Real.exp T)) (P.J (P.ring (n + 3) ⋯) + two hl (dJ P (u n)) (-1))) / √↑(n + 3)) ^ 2 / 4) (↑U) (𝓝 (d T ^ 2 / 4))
  refine (Tendsto.pow (((h2 T).2.comp (tendsto_map (f := R))).congr_dist (squeeze_zero (fun _ => dist_nonneg) (fun n => ?_)
    ((Real.tendsto_sqrt_atTop.comp (tendsto_natCast_atTop_atTop.comp hL)).const_div_atTop K))) 2).div_const 4
  --> n : ℕ
  --> ⊢ dist (((fun C => n2 ((avg (P.H C) (Real.exp T)) (P.J C)) / √↑C.L) ∘ R) n) … ≤ K / ((fun x => √x) ∘ Nat.cast ∘ fun a => a + 3) n
  have gen (a b c : ℝ) (h : |b - a| ≤ K) : dist (a / √c) (b / √c) ≤ K / √c := by
    rw [dist_comm, Real.dist_eq, ← sub_div, abs_div, abs_of_nonneg (Real.sqrt_nonneg _)]; /-> ⊢ |b - a| / √c ≤ K / √c -/ gcongr
  exact gen _ _ _ (hK (R n) _ _ (u1 n))

/-- The Drude weight at the anisotropy `cos (π l / m)`. -/
def drude (l m : ℕ) : ℝ := (1 - Real.cos (l * (2 * Real.pi / m))) / (8 * (1 - Real.cos (2 * Real.pi / m))) *
  (1 - m * Real.sin (2 * Real.pi / m) / (2 * Real.pi))

theorem exact_value (l m : ℕ) (h2 : 2 ≤ m) (hc : l.Coprime m) (h0 : denominator ≠ 0) (h : numerator * m = l * denominator) :
    (∀ b < drude l m, Claim b) ∧ ∀ b, drude l m < b → ¬Claim b := by
  have m0 : (m : ℝ) ≠ 0 := by positivity
  let P : Par := ⟨m, Complex.exp ((Real.pi * l / m : ℝ) * Complex.I), h2, by
    --> ⊢ IsPrimitiveRoot (Complex.exp (↑(Real.pi * ↑l / ↑m) * Complex.I) ^ 2) m
    convert Complex.isPrimitiveRoot_exp_of_coprime l m (by omega) hc using 1
    --> ⊢ Complex.exp (↑(Real.pi * ↑l / ↑m) * Complex.I) ^ 2 = Complex.exp (2 * ↑Real.pi * Complex.I * (↑l / ↑m))
    rw [← Complex.exp_nat_mul]; congr 1; push_cast; /-> ⊢ 2 * (↑Real.pi * ↑l / ↑m * Complex.I) = 2 * ↑Real.pi * Complex.I * (↑l / ↑m) -/ ring⟩
  have hP : (Real.cos (Real.pi * numerator / denominator) : ℂ) = (P.q + P.q⁻¹) / 2 := by
    rw [mul_div_assoc, (div_eq_div_iff (Nat.cast_ne_zero.2 h0) m0).2 (by exact_mod_cast h : (numerator * m : ℝ) = l * denominator),
      ← mul_div_assoc, Complex.ofReal_cos, Complex.cos, neg_mul, Complex.exp_neg]
  have hv : drude l m = P.value / 4 := by
    have : P.kap = Real.sin (Real.pi * l / m) * Complex.I := by
      rw [Complex.ofReal_sin, ← Complex.sinh_mul_I, Complex.sinh, Complex.exp_neg]; /-> ⊢ P.kap = (Complex.exp (↑(Real.pi * ↑l / ↑m) * Complex.I) - (Complex.exp (↑(Real.pi * ↑l / ↑m) * Complex.I))⁻¹) / 2 -/ rfl
    have s0 : 0 < Real.sin (Real.pi / m) := P.sin_pos
    have e (x) : 1 - Real.cos (2 * x) = 2 * Real.sin x ^ 2 := by rw [Real.cos_two_mul, Real.cos_sq']; /-> ⊢ 1 - (2 * (1 - Real.sin x ^ 2) - 1) = 2 * Real.sin x ^ 2 -/ ring
    rw [Par.value, this, norm_mul, Complex.norm_I, mul_one, Complex.norm_real, Real.norm_eq_abs, sq_abs, drude,
      show l * (2 * Real.pi / m) = 2 * (Real.pi * l / m) by ring, mul_div_assoc 2, e, e, Real.sin_two_mul]
    --> ⊢ 2 * Real.sin (Real.pi * ↑l / ↑m) ^ 2 / (8 * (2 * Real.sin (Real.pi / ↑m) ^ 2)) * (1 - ↑m * (2 * Real.sin (Real.pi / ↑m) * Real.cos (Real.pi / ↑m)) / (2 * Real.pi)) = Real.sin (Real.pi * ↑l / ↑m) ^ 2 / (2 * Real.sin (Real.pi / ↑P.m) ^ 2) * (1 - Real.sin (Real.pi / ↑P.m) * Real.cos (Real.pi / ↑P.m) / (Real.pi / ↑P.m)) / 4
    simp only [P]; field_simp; /-> ⊢ … * (Real.pi - ↑m * Real.sin (Real.pi / ↑m) * Real.cos (Real.pi / ↑m)) * 4 = Real.sin (Real.pi * ↑l / ↑m) ^ 2 * 8 * (Real.pi - ↑m * Real.sin (Real.pi / ↑m) * Real.cos (Real.pi / ↑m)) -/ ring
  rw [hv]
  --> ⊢ (∀ b < P.value / 4, Claim b) ∧ ∀ (b : ℝ), P.value / 4 < b → ¬Claim b
  refine ⟨fun b hb T hT => ?_, fun b hb hC => ?_⟩
  --> b : ℝ;  hb : b < P.value / 4;  T : ℝ;  hT : 0 < T
  --> ⊢ ∀ᶠ (L : ℕ) in atTop, ∀ [inst : NeZero L], b ≤ (∫ (s : ℝ) (t : ℝ) in 0..T, autocorrelation L (t - s)) / T ^ 2
  · rw [← map_add_atTop_eq_nat 3, eventually_map]
    --> ⊢ ∀ᶠ (a : ℕ) in atTop, ∀ [inst : NeZero (a + 3)], b ≤ (∫ (s : ℝ) (t : ℝ) in 0..T, autocorrelation (a + 3) (t - s)) / T ^ 2
    refine mem_iff_ultrafilter.2 fun U hU => ?_
    --> U : Ultrafilter ℕ;  hU : ↑U ≤ atTop  ⊢ {x | (fun a => …) x} ∈ U
    obtain ⟨d, -, h⟩ := meanSq_limit P hP U hU
    --> d : ℝ → ℝ
    --> h : ∀ (T : ℝ), P.value / 4 ≤ d T ∧ Tendsto (fun n => meanSq (n + 3) (Real.exp T)) (↑U) (𝓝 (d T))
    obtain ⟨h1, h2⟩ := h (Real.log T)
    --> h1 : P.value / 4 ≤ d (Real.log T)
    --> h2 : Tendsto (fun n => meanSq (n + 3) (Real.exp (Real.log T))) (↑U) (𝓝 (d (Real.log T)))
    rw [Real.exp_log hT] at h2
    --> h2 : Tendsto (fun n => meanSq (n + 3) T) (↑U) (𝓝 (d (Real.log T)))
    exact (h2.eventually_const_le (hb.trans_le h1)).mono fun n h _ => h
  --> b : ℝ;  hb : P.value / 4 < b;  hC : Claim b  ⊢ False
  · obtain ⟨d, h1, h2⟩ := meanSq_limit P hP _ (Ultrafilter.of_le _)
    --> d : ℝ → ℝ;  h1 : Tendsto d atTop (𝓝 (P.value / 4))
    --> h2 : ∀ (T : ℝ), P.value / 4 ≤ d T ∧ Tendsto (fun n => meanSq (n + 3) (Real.exp T)) (↑(Ultrafilter.of atTop)) (𝓝 (d T))
    obtain ⟨T, hT⟩ := (h1.eventually_lt_const hb).exists
    --> T : ℝ;  hT : d T < b
    obtain ⟨n, a, b⟩ := (((h2 T).2.eventually_lt_const hT).and
      (((tendsto_add_atTop_nat 3).eventually (hC _ (Real.exp_pos T))).filter_mono (Ultrafilter.of_le _))).exists
    --> hb : P.value / 4 < b✝;  hC : Claim b✝;  hT : d T < b✝;  n : ℕ;  a : meanSq (n + 3) (Real.exp T) < b✝
    --> b : ∀ [inst : NeZero (n + 3)], b✝ ≤ (∫ (s : ℝ) (t : ℝ) in 0..Real.exp T, autocorrelation (n + 3) (t - s)) / Real.exp T ^ 2
    exact a.not_ge b

end XXZ
end
/-! ## Evaluating the closed form to many digits, with whole numbers only -/
noncomputable section
namespace XXZ.Digits
open Finset

/-- Make the kernel evaluate a number before it is used. -/
def fN {α : Type} (n : ℕ) (k : ℕ → α) : α := Nat.rec (k 0) (fun p _ => k p) (Nat.succ n)
@[simp] lemma fN_eq {α : Type} (n : ℕ) (k : ℕ → α) : fN n k = k n := rfl
def fZ {α : Type} (n : ℤ) (k : ℤ → α) : α :=
  Int.rec (fun a => fN a fun a => k (Int.ofNat a)) (fun a => fN a fun a => k (Int.negSucc a)) n
@[simp] lemma fZ_eq {α : Type} (n : ℤ) (k : ℤ → α) : fZ n k = k n := by cases n <;> rfl
def fP {γ : Type} (p : ℤ × ℤ) (k : ℤ → ℤ → γ) : γ := Prod.rec (fun x y => fZ x fun x => fZ y (k x)) p
@[simp] lemma fP_eq {γ : Type} (p) (k : ℤ → ℤ → γ) : fP p k = k p.1 p.2 := by cases p; /-> fst✝ snd✝ : ℤ  ⊢ fP (fst✝, snd✝) k = k (fst✝, snd✝).1 (fst✝, snd✝).2 -/ simp [fP]

/-! ### Machin's formula, by binary splitting -/

/-- `n` pairs of terms of the series of the arctangent, from the one with the denominator `a` on. -/
def ser (y : ℝ) (a n : ℕ) : ℝ := ∑ i ∈ range n, (y / (a + 4 * i) - 1 / (a + 4 * i + 2)) / (y ^ 2) ^ (i + 1)
def Sums (y a n : ℕ) (p : ℕ × ℕ) : Prop := 0 < p.2 ∧ ser y a n = p.1 / (p.2 * (y ^ 2) ^ n)
lemma Sums.add {y a n k p p'} (y0 : 0 < y) (h : Sums y a n p) (h' : Sums y (a + 4 * n) k p') :
    Sums y a (n + k) (p.1 * (p'.2 * (y ^ 2) ^ k) + p'.1 * p.2, p.2 * p'.2) := by
  have e : ser y a (n + k) = ser y a n + ser y (a + 4 * n) k / (y ^ 2) ^ n := by
    simp only [ser, sum_range_add, sum_div]; congr 1
    --> ⊢ ∑ x ∈ range k, (↑y / (↑a + 4 * ↑(n + x)) - 1 / (↑a + 4 * ↑(n + x) + 2)) / (↑y ^ 2) ^ (n + x + 1) = ∑ i ∈ range k, (↑y / (↑(a + 4 * n) + 4 * ↑i) - 1 / (↑(a + 4 * n) + 4 * ↑i + 2)) / (↑y ^ 2) ^ (i + 1) / (↑y ^ 2) ^ n
    refine sum_congr rfl fun i _ => ?_
    --> i : ℕ;  x✝ : i ∈ range k
    --> ⊢ (↑y / (↑a + 4 * ↑(n + i)) - 1 / (↑a + 4 * ↑(n + i) + 2)) / (↑y ^ 2) ^ (n + i + 1) = …
    rw [div_div, ← pow_add]; push_cast; /-> ⊢ (↑y / (↑a + 4 * (↑n + ↑i)) - 1 / (↑a + 4 * (↑n + ↑i) + 2)) / (↑y ^ 2) ^ (n + i + 1) = (↑y / (↑a + 4 * ↑n + 4 * ↑i) - 1 / (↑a + 4 * ↑n + 4 * ↑i + 2)) / (↑y ^ 2) ^ (i + 1 + n) -/ ring_nf
  have := h.1
  --> this : 0 < p.2
  have := h'.1
  --> this : 0 < p'.2
  exact ⟨by positivity, by rw [e, h.2, h'.2]; push_cast; field_simp; /-> ⊢ (↑p.1 * ↑p'.2 * (↑y ^ 2) ^ k + ↑p.2 * ↑p'.1) * (↑y ^ 2) ^ (n + k) = (↑y ^ 2) ^ n * (↑y ^ 2) ^ k * (↑p.1 * ↑p'.2 * (↑y ^ 2) ^ k + ↑p.2 * ↑p'.1) -/ ring⟩

def join (w : ℕ) (p p' : ℕ × ℕ) : ℕ × ℕ :=
  Prod.rec (fun t q => Prod.rec (fun t' q' => (Nat.add (Nat.mul t (Nat.mul q' w)) (Nat.mul t' q), Nat.mul q q')) p') p
/-- A block of `2 ^ d` pairs of terms. -/
def block (y d : ℕ) : ℕ → ℕ × ℕ :=
  Nat.rec (fun a => (Nat.sub (Nat.mul y (Nat.add a (nat_lit 2))) a, Nat.mul a (Nat.add a (nat_lit 2))))
    (fun d r a => join ((y ^ 2) ^ 2 ^ d) (r a) (r (Nat.add a (4 * 2 ^ d)))) d
lemma block_ok {y} (y0 : 0 < y) (d) : ∀ a, 0 < a → Sums y a (2 ^ d) (block y d a) := by
  induction d with
  | zero =>
    --> ⊢ ∀ (a : ℕ), 0 < a → Sums y a (2 ^ 0) (block y 0 a)
    intro a a0
    --> a : ℕ;  a0 : 0 < a
    change Sums y a 1 (y * (a + 2) - a, a * (a + 2))
    refine ⟨by positivity, ?_⟩
    --> ⊢ ser (↑y) a 1 = ↑(y * (a + 2) - a, a * (a + 2)).1 / (↑(y * (a + 2) - a, a * (a + 2)).2 * (↑y ^ 2) ^ 1)
    rw [Nat.cast_sub (by nlinarith)]; simp [ser]; /-> ⊢ (↑y / ↑a - (↑a + 2)⁻¹) / ↑y ^ 2 = (↑y * (↑a + 2) - ↑a) / (↑a * (↑a + 2) * ↑y ^ 2) -/ field_simp
  --> ih : ∀ (a : ℕ), 0 < a → Sums y a (2 ^ d) (block y d a)
  --> ⊢ ∀ (a : ℕ), 0 < a → Sums y a (2 ^ (d + 1)) (block y (d + 1) a)
  | succ d ih => intro a a0; rw [pow_succ, mul_two]; /-> a : ℕ;  a0 : 0 < a  ⊢ Sums y a (2 ^ d + 2 ^ d) (block y (d + 1) a) -/ exact (ih a a0).add y0 (ih _ (by omega))
/-- Blocks of the given depths, one after the other. -/
def blocks (y : ℕ) (l : List ℕ) : ℕ → ℕ × ℕ :=
  List.rec (fun _ => (0, 1)) (fun d l r a => join ((y ^ 2) ^ (l.map (2 ^ ·)).sum) (block y d a) (r (a + 4 * 2 ^ d))) l
lemma blocks_ok {y} (y0 : 0 < y) (l : List ℕ) : ∀ a, 0 < a → Sums y a (l.map (2 ^ ·)).sum (blocks y l a) := by
  induction l with
  --> ⊢ ∀ (a : ℕ), 0 < a → Sums y a (List.map (fun x => 2 ^ x) []).sum (blocks y [] a)
  | nil => exact fun a _ => ⟨one_pos, by simp [ser, blocks]⟩
  --> d : ℕ;  ih : ∀ (a : ℕ), 0 < a → Sums y a (List.map (fun x => 2 ^ x) l).sum (blocks y l a)
  --> ⊢ ∀ (a : ℕ), 0 < a → Sums y a (List.map (fun x => 2 ^ x) (d :: l)).sum (blocks y (d :: l) a)
  | cons d l ih => exact fun a a0 => (block_ok y0 d a a0).add y0 (ih _ (by omega))
def atan (x B : ℕ) (l : List ℕ) : ℕ :=
  Prod.rec (fun t q => (x * t) <<< B / (q * ((x ^ 2) ^ 2) ^ (l.map (2 ^ ·)).sum)) (fN (x ^ 2) fun y => blocks y l 1)
lemma div_err (a : ℤ) (b : ℕ) : |((a / b : ℤ) : ℝ) - a / b| ≤ 1 := by
  rw [show a / b = ⌊(a / b : ℝ)⌋ by rw [Int.floor_div_natCast, Int.floor_intCast], abs_le]
  --> ⊢ -1 ≤ ↑⌊↑a / ↑b⌋ - ↑a / ↑b ∧ ↑⌊↑a / ↑b⌋ - ↑a / ↑b ≤ 1
  constructor <;> linarith [Int.floor_le (a / b : ℝ), Int.lt_floor_add_one (a / b : ℝ)]
lemma atan_ok {x B : ℕ} {l : List ℕ} (hx : 2 ≤ x) (h : 2 ^ B ≤ x ^ (4 * (l.map (2 ^ ·)).sum)) :
    |atan x B l - Real.arctan (x : ℝ)⁻¹ * 2 ^ B| ≤ 3 := by
  have x2 : (2 : ℝ) ≤ x := by exact_mod_cast hx
  have x1 : (x : ℝ)⁻¹ ≤ 2⁻¹ := by gcongr
  obtain ⟨q0, e⟩ := blocks_ok (y := x ^ 2) (by positivity) l 1 one_pos
  --> q0 : 0 < (blocks (x ^ 2) l 1).2
  --> e : ser (↑(x ^ 2)) 1 (List.map (fun x => 2 ^ x) l).sum = ↑(blocks (x ^ 2) l 1).1 / (↑(blocks (x ^ 2) l 1).2 * (↑(x ^ 2) ^ 2) ^ (List.map (fun x => 2 ^ x) l).sum)
  simp only [atan, fN_eq]
  --> ⊢ |↑((x * (blocks (x ^ 2) l 1).1) <<< B / ((blocks (x ^ 2) l 1).2 * ((x ^ 2) ^ 2) ^ (List.map (fun x => 2 ^ x) l).sum)) - Real.arctan (↑x)⁻¹ * 2 ^ B| ≤ 3
  generalize (l.map (2 ^ ·)).sum = n at *
  --> n : ℕ;  h : 2 ^ B ≤ x ^ (4 * n)
  --> e : ser (↑(x ^ 2)) 1 n = ↑(blocks (x ^ 2) l 1).1 / (↑(blocks (x ^ 2) l 1).2 * (↑(x ^ 2) ^ 2) ^ n)
  --> ⊢ |↑((x * (blocks (x ^ 2) l 1).1) <<< B / ((blocks (x ^ 2) l 1).2 * ((x ^ 2) ^ 2) ^ n)) - Real.arctan (↑x)⁻¹ * 2 ^ B| ≤ 3
  generalize blocks (x ^ 2) l 1 = p at *
  --> p : ℕ × ℕ;  q0 : 0 < p.2;  e : ser (↑(x ^ 2)) 1 n = ↑p.1 / (↑p.2 * (↑(x ^ 2) ^ 2) ^ n)
  --> ⊢ |↑((x * p.1) <<< B / (p.2 * ((x ^ 2) ^ 2) ^ n)) - Real.arctan (↑x)⁻¹ * 2 ^ B| ≤ 3
  obtain ⟨t, q⟩ := p
  --> t q : ℕ;  q0 : 0 < (t, q).2;  e : ser (↑(x ^ 2)) 1 n = ↑(t, q).1 / (↑(t, q).2 * (↑(x ^ 2) ^ 2) ^ n)
  --> ⊢ |↑((x * (t, q).1) <<< B / ((t, q).2 * ((x ^ 2) ^ 2) ^ n)) - Real.arctan (↑x)⁻¹ * 2 ^ B| ≤ 3
  have h1 : |((x * t) <<< B / (q * ((x ^ 2) ^ 2) ^ n) : ℕ) - x * ser (x ^ 2 : ℕ) 1 n * 2 ^ B| ≤ 1 := by
    refine le_of_eq_of_le ?_ (div_err (x * t * 2 ^ B : ℕ) (q * ((x ^ 2) ^ 2) ^ n))
    --> ⊢ … = |↑(↑(x * t * 2 ^ B) / ↑(q * ((x ^ 2) ^ 2) ^ n)) - ↑↑(x * t * 2 ^ B) / ↑(q * ((x ^ 2) ^ 2) ^ n)|
    rw [e, Nat.shiftLeft_eq, ← Int.natCast_div, Int.cast_natCast]; push_cast; congr 2; /-> ⊢ ↑x * (↑t / (↑q * ((↑x ^ 2) ^ 2) ^ n)) * 2 ^ B = ↑x * ↑t * 2 ^ B / (↑q * ((↑x ^ 2) ^ 2) ^ n) -/ ring
  have h2 := norm_sub_le_of_geometric_bound_of_hasSum (r := (x : ℝ)⁻¹ ^ 2) (C := 1) (by grw [x1]; norm_num) (fun k => by
    --> k : ℕ  ⊢ ‖(-1) ^ k * (↑x)⁻¹ ^ (2 * k + 1) / ↑(2 * k + 1)‖ ≤ 1 * ((↑x)⁻¹ ^ 2) ^ k
    rw [← pow_mul, norm_div, norm_mul, norm_pow, norm_neg, norm_one, one_pow, one_mul, one_mul, Real.norm_natCast,
      Real.norm_of_nonneg (by positivity)]
    --> ⊢ (↑x)⁻¹ ^ (2 * k + 1) / ↑(2 * k + 1) ≤ (↑x)⁻¹ ^ (2 * k)
    exact (div_le_self (by positivity) (by simp)).trans (pow_le_pow_of_le_one (by positivity) (by linarith) (by omega)))
    (Real.hasSum_arctan (x := (x : ℝ)⁻¹) (by simp; linarith)) (2 * n)
  --> h2 : ‖∑ x_1 ∈ range (2 * n), (-1) ^ x_1 * (↑x)⁻¹ ^ (2 * x_1 + 1) / ↑(2 * x_1 + 1) - Real.arctan (↑x)⁻¹‖ ≤ 1 * ((↑x)⁻¹ ^ 2) ^ (2 * n) / (1 - (↑x)⁻¹ ^ 2)
  have h3 (n) : ∑ k ∈ range (2 * n), (-1) ^ k * (x : ℝ)⁻¹ ^ (2 * k + 1) / (2 * k + 1 : ℕ) = x * ser (x ^ 2 : ℕ) 1 n := by
    induction n with
    --> h : 2 ^ B ≤ x ^ (4 * n);  e : ser (↑(x ^ 2)) 1 n = ↑(t, q).1 / (↑(t, q).2 * (↑(x ^ 2) ^ 2) ^ n)
    --> h1 : |↑((x * t) <<< B / (q * ((x ^ 2) ^ 2) ^ n)) - ↑x * ser (↑(x ^ 2)) 1 n * 2 ^ B| ≤ 1
    --> h2 : ‖∑ x_1 ∈ range (2 * n), … - Real.arctan (↑x)⁻¹‖ ≤ 1 * ((↑x)⁻¹ ^ 2) ^ (2 * n) / (1 - (↑x)⁻¹ ^ 2)
    --> ⊢ ∑ k ∈ range (2 * 0), (-1) ^ k * (↑x)⁻¹ ^ (2 * k + 1) / ↑(2 * k + 1) = ↑x * ser (↑(x ^ 2)) 1 0
    | zero => simp [ser]
    | succ n ih =>
      --> ih : ∑ k ∈ range (2 * n), (-1) ^ k * (↑x)⁻¹ ^ (2 * k + 1) / ↑(2 * k + 1) = ↑x * ser (↑(x ^ 2)) 1 n
      --> ⊢ ∑ k ∈ range (2 * (n + 1)), (-1) ^ k * (↑x)⁻¹ ^ (2 * k + 1) / ↑(2 * k + 1) = ↑x * ser (↑(x ^ 2)) 1 (n + 1)
      rw [Nat.mul_succ, sum_range_succ, sum_range_succ, ih, ser, ser, sum_range_succ, mul_add (x : ℝ), add_assoc]
      congr 1
      --> ⊢ (-1) ^ (2 * n) * (↑x)⁻¹ ^ (2 * (2 * n) + 1) / ↑(2 * (2 * n) + 1) + (-1) ^ (2 * n + 1) * (↑x)⁻¹ ^ (2 * (2 * n + 1) + 1) / ↑(2 * (2 * n + 1) + 1) = ↑x * ((↑(x ^ 2) / (↑1 + 4 * ↑n) - 1 / (↑1 + 4 * ↑n + 2)) / (↑(x ^ 2) ^ 2) ^ (n + 1))
      simp [pow_succ (-1 : ℝ)]; field_simp; /-> ⊢ (↑x ^ (2 * (2 * n + 1) + 1) * (2 * (2 * ↑n + 1) + 1) + -(↑x ^ (2 * (2 * n) + 1) * (2 ^ 2 * ↑n + 1))) * (1 + ↑n * 4) * (1 + ↑n * 4 + 2) * (↑x ^ 4) ^ (n + 1) = ↑x ^ (2 * (2 * n) + 1) * (2 ^ 2 * ↑n + 1) * ↑x ^ (2 * (2 * n + 1) + 1) * (2 * (2 * ↑n + 1) + 1) * ↑x * (↑x ^ 2 * (1 + ↑n * 4 + 2) - (1 + ↑n * 4)) -/ ring
  rw [h3, Real.norm_eq_abs] at h2
  --> h2 : |↑x * ser (↑(x ^ 2)) 1 n - Real.arctan (↑x)⁻¹| ≤ 1 * ((↑x)⁻¹ ^ 2) ^ (2 * n) / (1 - (↑x)⁻¹ ^ 2)
  have h4 : |x * ser (x ^ 2 : ℕ) 1 n * 2 ^ B - Real.arctan (x : ℝ)⁻¹ * 2 ^ B| ≤ 2 := by
    have h : (2 : ℝ) ^ B ≤ x ^ (4 * n) := by exact_mod_cast h
    have h5 : 1 / 2 ≤ 1 - (x : ℝ)⁻¹ ^ 2 := by grw [x1]; /-> ⊢ 1 / 2 ≤ 1 - 2⁻¹ ^ 2 -/ norm_num
    rw [← sub_mul, abs_mul, abs_pow, abs_two]
    --> ⊢ |↑x * ser (↑(x ^ 2)) 1 n - Real.arctan (↑x)⁻¹| * 2 ^ B ≤ 2
    grw [h, h2, ← h5]
    --> ⊢ 1 * ((↑x)⁻¹ ^ 2) ^ (2 * n) / (1 / 2) * ↑x ^ (4 * n) ≤ 2
    simp only [inv_pow]; apply le_of_eq; field_simp; /-> ⊢ ↑x ^ (4 * n) = (↑x ^ 2) ^ (2 * n) -/ ring
  exact (abs_sub_le _ _ _).trans ((add_le_add h1 h4).trans (by norm_num))

/-! ### A root of unity, by Newton's method -/

def cx (B : ℕ) (p : ℤ × ℤ) : ℂ := ⟨p.1 / 2 ^ B, p.2 / 2 ^ B⟩
def mul (B : ℕ) (p p' : ℤ × ℤ) : ℤ × ℤ :=
  fP p fun x y => fP p' fun u v => (Int.shiftRight (x * u - y * v) B, Int.shiftRight (x * v + y * u) B)
def pow (B : ℕ) (p : ℤ × ℤ) (k : ℕ) : ℤ × ℤ := Nat.rec p (fun _ r => mul B r p) k
lemma mul_ok (B p p') : ‖cx B (mul B p p') - cx B p * cx B p'‖ ≤ 2 / 2 ^ B := by
  have h (a : ℤ) (x : ℝ) (e : x = a / 2 ^ B / 2 ^ B) : |(a.shiftRight B : ℝ) / 2 ^ B - x| ≤ 1 / 2 ^ B := by
    rw [e, ← sub_div, abs_div, abs_pow, abs_two, ← Int.shiftRight_eq, Int.shiftRight_eq_div_pow]
    --> ⊢ |↑(a / ↑(2 ^ B)) - ↑a / 2 ^ B| / 2 ^ B ≤ 1 / 2 ^ B
    gcongr; /-> ⊢ |↑(a / ↑(2 ^ B)) - ↑a / 2 ^ B| ≤ 1 -/ simpa using div_err a (2 ^ B)
  simp only [mul, fP_eq]
  --> ⊢ ‖cx B ((p.1 * p'.1 - p.2 * p'.2).shiftRight B, (p.1 * p'.2 + p.2 * p'.1).shiftRight B) - cx B p * cx B p'‖ ≤ 2 / 2 ^ B
  exact (Complex.norm_le_abs_re_add_abs_im _).trans ((add_le_add (h _ _ (by simp [cx]; /-> ⊢ ↑p.1 / 2 ^ B * (↑p'.1 / 2 ^ B) - ↑p.2 / 2 ^ B * (↑p'.2 / 2 ^ B) = (↑p.1 * ↑p'.1 - ↑p.2 * ↑p'.2) / 2 ^ B / 2 ^ B -/ ring))
    (h _ _ (by simp [cx]; ring))).trans_eq (by ring))
lemma pow_ok {B p} {a : ℂ} {ε : ℝ} (h1 : ‖cx B p‖ ≤ 2) (h2 : ‖a‖ ≤ 2) (h3 : ‖cx B p - a‖ ≤ ε) (h4 : 2 / 2 ^ B ≤ ε) (k) :
    ‖cx B (pow B p k) - a ^ (k + 1)‖ ≤ 5 ^ k * ε := by
  induction k with
  --> ⊢ ‖cx B (pow B p 0) - a ^ (0 + 1)‖ ≤ 5 ^ 0 * ε
  | zero => simpa [pow]
  | succ k ih =>
    --> ih : ‖cx B (pow B p k) - a ^ (k + 1)‖ ≤ 5 ^ k * ε
    --> ⊢ ‖cx B (pow B p (k + 1)) - a ^ (k + 1 + 1)‖ ≤ 5 ^ (k + 1) * ε
    have e0 := (norm_nonneg _).trans h3
    --> e0 : 0 ≤ ε
    have a1 : ‖a ^ (k + 1)‖ ≤ 5 ^ k * 2 := by rw [norm_pow, pow_succ]; gcongr; /-> ⊢ ‖a‖ ≤ 5 -/ linarith
    refine le_of_eq_of_le (congrArg _ ?_) ((norm_add_le_of_le (norm_add_le_of_le ((mul_ok B (pow B p k) p).trans h4)
      (norm_mul_le_of_le ih h1)) (norm_mul_le_of_le a1 h3)).trans ?_)
    --> ⊢ … = cx B (mul B (pow B p k) p) - cx B (pow B p k) * cx B p + (cx B (pow B p k) - a ^ (k + 1)) * cx B p + a ^ (k + 1) * (cx B p - a)
    · change cx B (mul B (pow B p k) p) - _ = _; /-> ⊢ cx B (mul B (pow B p k) p) - a ^ (k + 1 + 1) = … -/ ring
    --> ⊢ ε + 5 ^ k * ε * 2 + 5 ^ k * 2 * ε ≤ 5 ^ (k + 1) * ε
    · rw [pow_succ]; /-> ⊢ ε + 5 ^ k * ε * 2 + 5 ^ k * 2 * ε ≤ 5 ^ k * 5 * ε -/ nlinarith [one_le_pow₀ (n := k) (by norm_num : (1 : ℝ) ≤ 5)]
/-- Newton steps for `z ^ m = 1`, from the precisions in the list. Nothing is proved about this. -/
def newton (m : ℕ) (p : ℤ × ℤ) (l : List ℕ) : ℕ → ℤ × ℤ :=
  List.rec (fun _ => p) (fun b _ r B => fP (r b) fun x y =>
    fZ (x.shiftLeft (B - b)) fun x => fZ (y.shiftLeft (B - b)) fun y =>
    fP (pow B (x, y) m) fun u v => (x + (x - u) / m, y + (y - v) / m)) l
lemma root_near {m : ℕ} (h2 : 2 ≤ m) {z a : ℂ} (ha : ‖a‖ = 1) (hm : a ^ m = 1) (hz : ‖z‖ ≤ 2)
    (h : 2 ^ m * ‖z - a‖ ≤ 1) : ‖z - a‖ ≤ ‖z ^ m - 1‖ := by
  obtain ⟨v, rfl⟩ : ∃ v, z = v * a := ⟨z / a, (div_mul_cancel₀ _ fun e => by simp [e] at ha).symm⟩
  --> ⊢ ‖v * a - a‖ ≤ ‖(v * a) ^ m - 1‖
  simp only [← sub_one_mul, norm_mul, ha, mul_one, mul_pow, hm] at h hz ⊢
  --> h : 2 ^ m * ‖v - 1‖ ≤ 1;  hz : ‖v‖ ≤ 2  ⊢ ‖v - 1‖ ≤ ‖v ^ m - 1‖
  have key (k : ℕ) : ‖v ^ k - 1 - k * (v - 1)‖ ≤ (2 ^ k - k - 1) * ‖v - 1‖ ^ 2 := by
    induction k with
    --> ⊢ ‖v ^ 0 - 1 - ↑0 * (v - 1)‖ ≤ (2 ^ 0 - ↑0 - 1) * ‖v - 1‖ ^ 2
    | zero => simp
    | succ k ih =>
      --> ih : ‖v ^ k - 1 - ↑k * (v - 1)‖ ≤ (2 ^ k - ↑k - 1) * ‖v - 1‖ ^ 2
      --> ⊢ ‖v ^ (k + 1) - 1 - ↑(k + 1) * (v - 1)‖ ≤ (2 ^ (k + 1) - ↑(k + 1) - 1) * ‖v - 1‖ ^ 2
      refine le_of_eq_of_le (congrArg _ ?_) ((norm_add_le_of_le (norm_mul_le_of_le hz ih)
        (le_refl ‖k * (v - 1) ^ 2‖)).trans_eq ?_) <;> simp <;> ring
  have t := norm_sub_le (v ^ m - 1) (v ^ m - 1 - m * (v - 1))
  --> t : ‖v ^ m - 1 - (v ^ m - 1 - ↑m * (v - 1))‖ ≤ ‖v ^ m - 1‖ + ‖v ^ m - 1 - ↑m * (v - 1)‖
  rw [sub_sub_cancel, norm_mul, Complex.norm_natCast] at t
  --> t : ↑m * ‖v - 1‖ ≤ ‖v ^ m - 1‖ + ‖v ^ m - 1 - ↑m * (v - 1)‖
  have : (2 : ℝ) ≤ m := by exact_mod_cast h2
  nlinarith [key m, norm_nonneg (v - 1), mul_nonneg m.cast_nonneg (sq_nonneg ‖v - 1‖)]

/-! ### The closed form -/

def close (x y : ℤ) (e : ℕ) : Bool := (x - y).natAbs.ble e
lemma close_ok {B e : ℕ} {p : ℤ × ℤ} {x y} (h : close p.1 x e) (h' : close p.2 y e) :
    ‖cx B p - cx B (x, y)‖ ≤ 2 * e / 2 ^ B := by
  have k {x y : ℤ} (h : close x y e) : |(x : ℝ) / 2 ^ B - y / 2 ^ B| ≤ e / 2 ^ B := by
    rw [← sub_div, abs_div, abs_pow, abs_two]; gcongr
    --> ⊢ |↑x - ↑y| ≤ ↑e
    simpa using (Nat.cast_le (α := ℝ)).2 (Nat.le_of_ble_eq_true h)
  exact (Complex.norm_le_abs_re_add_abs_im _).trans ((add_le_add (k h) (k h')).trans_eq (by ring))
def between (lo hi N E : ℕ) (a u b p : ℤ) : Bool :=
  decide (E < a) && decide (E < u) && decide (E < b) && decide (E < p) &&
  decide (lo * (16 * (b + E) * (p + E)) < (a - E) * (u - E) * (10 ^ N : ℕ)) &&
  decide ((a + E) * (u + E) * (10 ^ N : ℕ) < hi * (16 * (b - E) * (p - E)))
lemma between_ok {lo hi N E : ℕ} {a u b p : ℤ} {a' u' b' p' : ℝ} (h : between lo hi N E a u b p)
    (ha : |a - a'| ≤ E) (hu : |u - u'| ≤ E) (hb : |b - b'| ≤ E) (hp : |p - p'| ≤ E) :
    lo / 10 ^ N < a' * u' / (16 * b' * p') ∧ a' * u' / (16 * b' * p') < hi / 10 ^ N := by
  simp only [between, Bool.and_eq_true, decide_eq_true_eq] at h
  --> h : ((((↑E < a ∧ ↑E < u) ∧ ↑E < b) ∧ ↑E < p) ∧ ↑lo * (16 * (b + ↑E) * (p + ↑E)) < (a - ↑E) * (u - ↑E) * ↑(10 ^ N)) ∧ (a + ↑E) * (u + ↑E) * ↑(10 ^ N) < ↑hi * (16 * (b - ↑E) * (p - ↑E))
  simp only [← Int.cast_lt (R := ℝ)] at h
  --> h : ((((↑↑E < ↑a ∧ ↑↑E < ↑u) ∧ ↑↑E < ↑b) ∧ ↑↑E < ↑p) ∧ ↑(↑lo * (16 * (b + ↑E) * (p + ↑E))) < ↑((a - ↑E) * (u - ↑E) * ↑(10 ^ N))) ∧ ↑((a + ↑E) * (u + ↑E) * ↑(10 ^ N)) < ↑(↑hi * (16 * (b - ↑E) * (p - ↑E)))
  push_cast at h
  --> h : ((((↑E < ↑a ∧ ↑E < ↑u) ∧ ↑E < ↑b) ∧ ↑E < ↑p) ∧ ↑lo * (16 * (↑b + ↑E) * (↑p + ↑E)) < (↑a - ↑E) * (↑u - ↑E) * 10 ^ N) ∧ (↑a + ↑E) * (↑u + ↑E) * 10 ^ N < ↑hi * (16 * (↑b - ↑E) * (↑p - ↑E))
  obtain ⟨⟨⟨⟨⟨a0, u0⟩, b0⟩, p0⟩, h1⟩, h2⟩ := h
  --> h2 : (↑a + ↑E) * (↑u + ↑E) * 10 ^ N < ↑hi * (16 * (↑b - ↑E) * (↑p - ↑E))
  --> h1 : ↑lo * (16 * (↑b + ↑E) * (↑p + ↑E)) < (↑a - ↑E) * (↑u - ↑E) * 10 ^ N;  p0 : ↑E < ↑p;  b0 : ↑E < ↑b
  --> a0 : ↑E < ↑a;  u0 : ↑E < ↑u
  rw [abs_le] at *
  --> ha : -↑E ≤ ↑a - a' ∧ ↑a - a' ≤ ↑E;  hu : -↑E ≤ ↑u - u' ∧ ↑u - u' ≤ ↑E
  --> hb : -↑E ≤ ↑b - b' ∧ ↑b - b' ≤ ↑E;  hp : -↑E ≤ ↑p - p' ∧ ↑p - p' ≤ ↑E
  have : 0 < a' ∧ 0 < u' ∧ 0 < b' ∧ 0 < p' := by refine ⟨?_, ?_, ?_, ?_⟩ <;> linarith
  obtain ⟨_, _, _, _⟩ := this
  --> left✝² : 0 < a';  left✝¹ : 0 < u';  left✝ : 0 < b';  right✝ : 0 < p'
  constructor <;> rw [div_lt_div_iff₀ (by positivity) (by positivity)]
  --> ⊢ ↑lo * (16 * b' * p') < a' * u' * 10 ^ N
  · refine lt_of_le_of_lt ?_ (h1.trans_le ?_) <;> gcongr <;> linarith
  --> ⊢ a' * u' * 10 ^ N < ↑hi * (16 * b' * p')
  · refine lt_of_le_of_lt ?_ (h2.trans_le ?_) <;> gcongr <;> linarith

/-- The whole computation, with `B + 256` bits, from `x + i y ≈ 2 ^ 256 exp (2 π i / m)`. -/
def check (l m lo hi N B : ℕ) (x y : ℤ) (steps l5 l239 : List ℕ) : Bool :=
  fN (B + 256) fun W => fN (1 <<< W) fun S => fP (newton m (x, y) steps W) fun c s =>
  (0 < l && 2 ≤ m && m ≤ 250) && (S.ble (5 ^ (4 * (l5.map (2 ^ ·)).sum)) && S.ble (239 ^ (4 * (l239.map (2 ^ ·)).sum))) &&
  (close c (x * (1 <<< B : ℕ)) (2 <<< B) && close s (y * (1 <<< B : ℕ)) (2 <<< B)) &&
  (fP (pow W (c, s) (m - 1)) fun u v => close u S (5 ^ m) && close v 0 (5 ^ m)) &&
  fP (pow W (c, s) (l - 1)) fun cl _ => fZ (16 * atan 5 W l5 - 4 * atan 239 W l239) fun p =>
    between lo hi N (120 + m * (5 ^ (l - 1) * (4 * 5 ^ m))) (S - cl) (2 * p - m * s) (S - c) p

def drude (l m : ℕ) : ℝ := (1 - Real.cos (l * (2 * Real.pi / m))) / (8 * (1 - Real.cos (2 * Real.pi / m))) *
  (1 - m * Real.sin (2 * Real.pi / m) / (2 * Real.pi))

theorem check_ok {l m lo hi N : ℕ} (B : ℕ) (x y : ℤ) (steps l5 l239 : List ℕ)
    (hx : |x / 2 ^ 256 - Real.cos (2 * Real.pi / m)| ≤ 1 / 2 ^ 256)
    (hy : |y / 2 ^ 256 - Real.sin (2 * Real.pi / m)| ≤ 1 / 2 ^ 256) (h : check l m lo hi N B x y steps l5 l239) :
    OfScientific.ofScientific lo true N < drude l m ∧ drude l m < OfScientific.ofScientific hi true N := by
  have sci (a : ℕ) : (OfScientific.ofScientific a true N : ℝ) = a / 10 ^ N := by
    rw [NNRatCast.ofScientific_eq_ite]; /-> ⊢ ↑(if true = true then NNRat.divNat a (10 ^ N) else ↑(a * 10 ^ N)) = ↑a / 10 ^ N -/ simp
  simp only [check, fN_eq, fP_eq, fZ_eq, Bool.and_eq_true, decide_eq_true_eq, Nat.ble_eq, Nat.shiftLeft_eq, one_mul] at h
  have hW : (2 : ℝ) ^ (B + 256) = 2 ^ B * 2 ^ 256 := pow_add _ _ _
  generalize B + 256 = W at h hW
  --> W : ℕ;  hW : 2 ^ W = 2 ^ B * 2 ^ 256
  generalize newton m (x, y) steps W = z at h
  --> z : ℤ × ℤ
  obtain ⟨⟨⟨⟨⟨⟨l0, m2⟩, m3⟩, n1, n2⟩, c1, c2⟩, r1, r2⟩, h⟩ := h
  --> h : between lo hi N (120 + m * (5 ^ (l - 1) * (4 * 5 ^ m))) (↑(2 ^ W) - (pow W (z.1, z.2) (l - 1)).1) (2 * (16 * ↑(atan 5 W l5) - 4 * ↑(atan 239 W l239)) - ↑m * z.2) (↑(2 ^ W) - z.1) (16 * ↑(atan 5 W l5) - 4 * ↑(atan 239 W l239)) = true
  --> m3 : m ≤ 250;  l0 : 0 < l;  m2 : 2 ≤ m;  n1 : 2 ^ W ≤ 5 ^ (4 * (List.map (fun x => 2 ^ x) l5).sum)
  --> n2 : 2 ^ W ≤ 239 ^ (4 * (List.map (fun x => 2 ^ x) l239).sum)
  --> c1 : close z.1 (x * ↑(2 ^ B)) (2 * 2 ^ B) = true;  c2 : close z.2 (y * ↑(2 ^ B)) (2 * 2 ^ B) = true
  --> r1 : close (pow W (z.1, z.2) (m - 1)).1 (↑(2 ^ W)) (5 ^ m) = true
  --> r2 : close (pow W (z.1, z.2) (m - 1)).2 0 (5 ^ m) = true
  obtain ⟨a, ha⟩ : ∃ a, a = Complex.exp ((2 * Real.pi / m : ℝ) * Complex.I) := ⟨_, rfl⟩
  have a1 : ‖a‖ = 1 := by rw [ha, Complex.norm_exp_ofReal_mul_I]
  have ap (k : ℕ) : a ^ k = Complex.exp ((k * (2 * Real.pi / m) : ℝ) * Complex.I) := by
    rw [ha, ← Complex.exp_nat_mul, ← mul_assoc]; push_cast; /-> ⊢ Complex.exp (↑k * (2 * ↑Real.pi / ↑m) * Complex.I) = Complex.exp (↑k * (2 * ↑Real.pi / ↑m) * Complex.I) -/ rfl
  have am : a ^ m = 1 := by rw [ap, mul_div_cancel₀ _ (by positivity)]; /-> ⊢ Complex.exp (↑(2 * Real.pi) * Complex.I) = 1 -/ simp
  have d0 : ‖cx W z - a‖ ≤ 6 / 2 ^ 256 := by
    have e : cx W (x * (2 ^ B : ℕ), y * (2 ^ B : ℕ)) = cx 256 (x, y) := by simp only [cx, hW]; push_cast; /-> ⊢ { re := ↑x * 2 ^ B / (2 ^ B * 2 ^ 256), im := ↑y * 2 ^ B / (2 ^ B * 2 ^ 256) } = { re := ↑x / 2 ^ 256, im := ↑y / 2 ^ 256 } -/ congr 1 <;> field_simp
    have : ‖cx 256 (x, y) - a‖ ≤ 1 / 2 ^ 256 + 1 / 2 ^ 256 := (Complex.norm_le_abs_re_add_abs_im (cx 256 (x, y) - a)).trans (add_le_add
      (by rw [ha, Complex.sub_re, Complex.exp_ofReal_mul_I_re]; /-> ⊢ |(cx 256 (x, y)).re - Real.cos (2 * Real.pi / ↑m)| ≤ 1 / 2 ^ 256 -/ exact hx)
      (by rw [ha, Complex.sub_im, Complex.exp_ofReal_mul_I_im]; /-> ⊢ |(cx 256 (x, y)).im - Real.sin (2 * Real.pi / ↑m)| ≤ 1 / 2 ^ 256 -/ exact hy))
    refine (norm_sub_le_norm_sub_add_norm_sub _ _ _).trans ((add_le_add (e ▸ close_ok c1 c2) this).trans_eq ?_)
    --> ⊢ 2 * ↑(2 * 2 ^ B) / 2 ^ W + (1 / 2 ^ 256 + 1 / 2 ^ 256) = 6 / 2 ^ 256
    rw [hW]; push_cast; field_simp; /-> ⊢ 2 ^ 2 + (1 + 1) = 6 -/ norm_num
  have z2 : ‖cx W z‖ ≤ 2 := by linarith [norm_sub_norm_le (cx W z) a]
  have d1 : ‖cx W z - a‖ ≤ 4 * 5 ^ m / 2 ^ W := by
    refine (root_near m2 a1 am z2 (by grw [d0, m3] <;> norm_num)).trans ?_
    --> ⊢ ‖cx W z ^ m - 1‖ ≤ 4 * 5 ^ m / 2 ^ W
    have e1 := pow_ok z2 z2 (by simp; positivity) le_rfl (m - 1)
    --> e1 : ‖cx W (pow W z (m - 1)) - cx W z ^ (m - 1 + 1)‖ ≤ 5 ^ (m - 1) * (2 / 2 ^ W)
    have e2 := close_ok (B := W) r1 r2
    --> e2 : ‖cx W (pow W (z.1, z.2) (m - 1)) - cx W (↑(2 ^ W), 0)‖ ≤ 2 * ↑(5 ^ m) / 2 ^ W
    rw [show cx W ((2 ^ W : ℕ), 0) = 1 by simp [cx, Complex.ext_iff]] at e2
    --> e2 : ‖cx W (pow W (z.1, z.2) (m - 1)) - 1‖ ≤ 2 * ↑(5 ^ m) / 2 ^ W
    rw [Nat.sub_add_cancel (by omega), norm_sub_rev] at e1
    --> e1 : ‖cx W z ^ m - cx W (pow W z (m - 1))‖ ≤ 5 ^ (m - 1) * (2 / 2 ^ W)
    refine (norm_sub_le_norm_sub_add_norm_sub _ _ _).trans ((add_le_add e1 e2).trans ?_)
    --> ⊢ 5 ^ (m - 1) * (2 / 2 ^ W) + 2 * ↑(5 ^ m) / 2 ^ W ≤ 4 * 5 ^ m / 2 ^ W
    grw [pow_le_pow_right₀ (by norm_num : (1 : ℝ) ≤ 5) (m.sub_le 1)]; apply le_of_eq; push_cast; /-> ⊢ 5 ^ m * (2 / 2 ^ W) + 2 * 5 ^ m / 2 ^ W = 4 * 5 ^ m / 2 ^ W -/ ring
  have d2 := pow_ok z2 (by linarith) d1 (by gcongr; linarith [one_le_pow₀ (n := m) (by norm_num : (1 : ℝ) ≤ 5)]) (l - 1)
  --> d2 : ‖cx W (pow W z (l - 1)) - a ^ (l - 1 + 1)‖ ≤ 5 ^ (l - 1) * (4 * 5 ^ m / 2 ^ W)
  have d1 := d1.trans (le_mul_of_one_le_left (by positivity) (one_le_pow₀ (n := l - 1) (by norm_num : (1 : ℝ) ≤ 5)))
  --> d1 : ‖cx W z - a‖ ≤ 5 ^ (l - 1) * (4 * 5 ^ m / 2 ^ W)
  rw [Nat.sub_add_cancel l0, ap] at d2
  --> d2 : ‖cx W (pow W z (l - 1)) - Complex.exp (↑(↑l * (2 * Real.pi / ↑m)) * Complex.I)‖ ≤ 5 ^ (l - 1) * (4 * 5 ^ m / 2 ^ W)
  have sc {u v : ℝ} (h : |u / 2 ^ W - v| ≤ 5 ^ (l - 1) * (4 * 5 ^ m / 2 ^ W)) : |u - v * 2 ^ W| ≤ 5 ^ (l - 1) * (4 * 5 ^ m) := by
    rwa [div_sub' (by positivity), abs_div, abs_pow, abs_two, ← mul_div_assoc, div_le_div_iff_of_pos_right (by positivity),
      mul_comm _ v] at h
  have ec := (Complex.abs_re_le_norm _).trans d1
  --> ec : |(cx W z - a).re| ≤ 5 ^ (l - 1) * (4 * 5 ^ m / 2 ^ W)
  have es := (Complex.abs_im_le_norm _).trans d1
  --> es : |(cx W z - a).im| ≤ 5 ^ (l - 1) * (4 * 5 ^ m / 2 ^ W)
  have el := (Complex.abs_re_le_norm _).trans d2
  --> el : |(cx W (pow W z (l - 1)) - Complex.exp (↑(↑l * (2 * Real.pi / ↑m)) * Complex.I)).re| ≤ 5 ^ (l - 1) * (4 * 5 ^ m / 2 ^ W)
  simp only [ha, Complex.sub_re, Complex.sub_im, Complex.exp_ofReal_mul_I_re, Complex.exp_ofReal_mul_I_im, cx] at ec es el
  --> ec : |↑z.1 / 2 ^ W - Real.cos (2 * Real.pi / ↑m)| ≤ 5 ^ (l - 1) * (4 * 5 ^ m / 2 ^ W)
  --> es : |↑z.2 / 2 ^ W - Real.sin (2 * Real.pi / ↑m)| ≤ 5 ^ (l - 1) * (4 * 5 ^ m / 2 ^ W)
  --> el : |↑(pow W z (l - 1)).1 / 2 ^ W - Real.cos (↑l * (2 * Real.pi / ↑m))| ≤ 5 ^ (l - 1) * (4 * 5 ^ m / 2 ^ W)
  have ec := abs_le.1 (sc ec)
  --> ec : -(5 ^ (l - 1) * (4 * 5 ^ m)) ≤ ↑z.1 - Real.cos (2 * Real.pi / ↑m) * 2 ^ W ∧ ↑z.1 - Real.cos (2 * Real.pi / ↑m) * 2 ^ W ≤ 5 ^ (l - 1) * (4 * 5 ^ m)
  have es := abs_le.1 (sc es)
  --> es : -(5 ^ (l - 1) * (4 * 5 ^ m)) ≤ ↑z.2 - Real.sin (2 * Real.pi / ↑m) * 2 ^ W ∧ ↑z.2 - Real.sin (2 * Real.pi / ↑m) * 2 ^ W ≤ 5 ^ (l - 1) * (4 * 5 ^ m)
  have el := abs_le.1 (sc el)
  --> el : -(5 ^ (l - 1) * (4 * 5 ^ m)) ≤ ↑(pow W z (l - 1)).1 - Real.cos (↑l * (2 * Real.pi / ↑m)) * 2 ^ W ∧ ↑(pow W z (l - 1)).1 - Real.cos (↑l * (2 * Real.pi / ↑m)) * 2 ^ W ≤ 5 ^ (l - 1) * (4 * 5 ^ m)
  have p1 := abs_le.1 (atan_ok (by norm_num) n1)
  --> p1 : -3 ≤ ↑(atan 5 W l5) - Real.arctan (↑5)⁻¹ * 2 ^ W ∧ ↑(atan 5 W l5) - Real.arctan (↑5)⁻¹ * 2 ^ W ≤ 3
  have p2 := abs_le.1 (atan_ok (by norm_num) n2)
  --> p2 : -3 ≤ ↑(atan 239 W l239) - Real.arctan (↑239)⁻¹ * 2 ^ W ∧ ↑(atan 239 W l239) - Real.arctan (↑239)⁻¹ * 2 ^ W ≤ 3
  have p3 := congrArg (· * (2 : ℝ) ^ W) Real.four_mul_arctan_inv_5_sub_arctan_inv_239
  --> p3 : (4 * Real.arctan 5⁻¹ - Real.arctan 239⁻¹) * 2 ^ W = Real.pi / 4 * 2 ^ W
  have m2 : (2 : ℝ) ≤ m := by exact_mod_cast m2
  have E0 : (0 : ℝ) ≤ 5 ^ (l - 1) * (4 * 5 ^ m) := by positivity
  have E1 := mul_le_mul_of_nonneg_right m2 E0
  --> E1 : 2 * (5 ^ (l - 1) * (4 * 5 ^ m)) ≤ ↑m * (5 ^ (l - 1) * (4 * 5 ^ m))
  have E2 := mul_le_mul_of_nonneg_left es.1 m.cast_nonneg
  --> E2 : ↑m * -(5 ^ (l - 1) * (4 * 5 ^ m)) ≤ ↑m * (↑z.2 - Real.sin (2 * Real.pi / ↑m) * 2 ^ W)
  have E3 := mul_le_mul_of_nonneg_left es.2 m.cast_nonneg
  --> E3 : ↑m * (↑z.2 - Real.sin (2 * Real.pi / ↑m) * 2 ^ W) ≤ ↑m * (5 ^ (l - 1) * (4 * 5 ^ m))
  push_cast at p1 p2
  --> p1 : -3 ≤ ↑(atan 5 W l5) - Real.arctan 5⁻¹ * 2 ^ W ∧ ↑(atan 5 W l5) - Real.arctan 5⁻¹ * 2 ^ W ≤ 3
  --> p2 : -3 ≤ ↑(atan 239 W l239) - Real.arctan 239⁻¹ * 2 ^ W ∧ ↑(atan 239 W l239) - Real.arctan 239⁻¹ * 2 ^ W ≤ 3
  rw [sci, sci, show drude l m = (1 - Real.cos (l * (2 * Real.pi / m))) * 2 ^ W * ((2 * Real.pi - m * Real.sin (2 * Real.pi / m)) * 2 ^ W) /
    (16 * ((1 - Real.cos (2 * Real.pi / m)) * 2 ^ W) * (Real.pi * 2 ^ W)) by rw [drude]; field_simp; /-> ⊢ (1 - Real.cos (↑l * 2 * Real.pi / ↑m)) * … * 16 / (1 - Real.cos (2 * Real.pi / ↑m)) = 2 * (1 - Real.cos (↑l * 2 * Real.pi / ↑m)) * 8 * (2 * Real.pi - ↑m * Real.sin (2 * Real.pi / ↑m)) / (1 - Real.cos (2 * Real.pi / ↑m)) -/ ring]
  --> ⊢ ↑lo / 10 ^ N < (1 - Real.cos (↑l * (2 * Real.pi / ↑m))) * 2 ^ W * ((2 * Real.pi - ↑m * Real.sin (2 * Real.pi / ↑m)) * 2 ^ W) / (16 * ((1 - Real.cos (2 * Real.pi / ↑m)) * 2 ^ W) * (Real.pi * 2 ^ W)) ∧ (1 - Real.cos (↑l * (2 * Real.pi / ↑m))) * 2 ^ W * ((2 * Real.pi - ↑m * Real.sin (2 * Real.pi / ↑m)) * 2 ^ W) / (16 * ((1 - Real.cos (2 * Real.pi / ↑m)) * 2 ^ W) * (Real.pi * 2 ^ W)) < ↑hi / 10 ^ N
  refine between_ok h ?_ ?_ ?_ ?_ <;> rw [abs_le] <;> push_cast <;> constructor <;> linarith

end XXZ.Digits
end

theorem XXZ.finish {lo hi N : ℕ}
    (c : XXZ.Digits.check 2 5 lo hi N 3318627 (35781723388511148928263063171375329196250653127332474941666743431503116552011) (110124821004579486771135949735167008104627882066688963087558142878611465630746)
      [1659457, 829744, 414888, 207460, 103746, 51889, 25960, 12996, 6514, 3273, 1652, 842, 437, 256] [18, 16, 14, 13, 12, 9, 8, 7, 6, 4, 3, 2, 1, 0] [16, 15, 12, 11, 9, 5, 4, 3, 1] = true) :
    Facts → Claim (OfScientific.ofScientific lo true N) ∧ ¬Claim (OfScientific.ofScientific hi true N) := fun h =>
  have e := (XXZ.exact_value 2 5 (by decide) (by decide) (by decide) (by decide))
  have d := XXZ.Digits.check_ok _ _ _ _ _ _ (by push_cast; exact h.1) (by push_cast; exact h.2.1) c
  ⟨e.1 _ d.1, e.2 _ d.2⟩

theorem main : Facts → Claim (0.079579486196782671641558…(999000 characters)) ∧ ¬Claim (0.079579486196782671641558…(999000 characters)) :=
  XXZ.finish (by decide +kernel)
```
